# BeLi₂N in a plasma: bounds proved in Lean

## Problem

I want rigorous lower and upper bounds on the ground-state energy of the cluster BeLi₂N in a plasma, in hartree. Between every two charges, 1/r becomes exp(−μr)/r, as in Debye's theory, with μ = 0.13 per bohr. Otherwise the Hamiltonian is the nonrelativistic Coulomb one, with fixed point nuclei, and the energy includes their repulsion. The Lean file below gives their positions in bohr.

## Result

The exact value is between -80.395 and -78.124. The bounds differ by 2.8% of the size of the lower one.

## The claim in Lean 4

```lean
import Mathlib

open MeasureTheory

abbrev Space := EuclideanSpace ℝ (Fin 3)

/-- `N` quantum particles: their masses, their potential energy, and a condition on their wave function. -/
structure Particles (N : ℕ) where
  mass : Fin N → ℝ
  potential : (Fin N → Space) → ℝ
  Allowed : ((Fin N → Space) → ℝ) → Prop

def Particles.IsState {N : ℕ} (S : Particles N) (ψ : (Fin N → Space) → ℝ) : Prop :=
  ContDiff ℝ (⊤ : ℕ∞) ψ ∧ HasCompactSupport ψ ∧ S.Allowed ψ ∧ ∫ x, ψ x ^ 2 = 1

noncomputable def kinetic {N : ℕ} (mass : Fin N → ℝ) (ψ : (Fin N → Space) → ℝ)
    (x : Fin N → Space) : ℝ :=
  ∑ i, ∑ k, fderiv ℝ ψ x (Pi.single i (EuclideanSpace.single k 1)) ^ 2 / (2 * mass i)

noncomputable def Particles.energy {N : ℕ} (S : Particles N) (ψ : (Fin N → Space) → ℝ) : ℝ :=
  ∫ x, (kinetic S.mass ψ x + S.potential x * ψ x ^ 2)

noncomputable def Particles.groundEnergy {N : ℕ} (S : Particles N) : ℝ :=
  sInf (S.energy '' {ψ | S.IsState ψ})

/-- The Pauli principle for electrons, of which the first `up` have spin up and the rest spin down. -/
def Pauli {N : ℕ} (up : ℕ) (ψ : (Fin N → Space) → ℝ) : Prop :=
  ∀ i j : Fin N, i ≠ j → (i.val < up ↔ j.val < up) → ∀ x, ψ (x ∘ Equiv.swap i j) = -ψ x

/-- The Coulomb energy of electrons at `x`, among nuclei given as (charge, position). -/
noncomputable def coulomb {N : ℕ} (nuclei : List (ℝ × Space)) (x : Fin N → Space) : ℝ :=
  ∑ i, ((∑ j ∈ Finset.Iio i, 1 / ‖x i - x j‖) - (nuclei.map fun n => n.1 / ‖x i - n.2‖).sum)

/-- The Coulomb repulsion of the nuclei, with each pair counted once. -/
noncomputable def nuclearRepulsion : List (ℝ × Space) → ℝ
  | [] => 0
  | n :: rest => (rest.map fun m => n.1 * m.1 / ‖n.2 - m.2‖).sum + nuclearRepulsion rest

/-- `N` electrons, `up` of them with spin up, among fixed nuclei. -/
noncomputable def molecule (N up : ℕ) (nuclei : List (ℝ × Space)) : Particles N where
  mass _ := 1
  potential x := coulomb nuclei x + nuclearRepulsion nuclei
  Allowed := Pauli up

/-- The same particles, with a further condition on their wave function. -/
def Particles.restrict {N : ℕ} (S : Particles N) (P : ((Fin N → Space) → ℝ) → Prop) : Particles N :=
  { S with Allowed := fun ψ => S.Allowed ψ ∧ P ψ }

/-- The same particles, with `V` added to their potential energy. -/
def Particles.perturb {N : ℕ} (S : Particles N) (V : (Fin N → Space) → ℝ) : Particles N :=
  { S with potential := fun x => S.potential x + V x }

/-- The energy levels, by the min-max principle. They are counted from 0, with multiplicity. -/
noncomputable def Particles.level {N : ℕ} (S : Particles N) (k : ℕ) : ℝ :=
  sInf {E | ∃ ψ : Fin (k + 1) → (Fin N → Space) → ℝ, ∀ c : Fin (k + 1) → ℝ, ∑ a, c a ^ 2 = 1 →
    S.IsState (∑ a, c a • ψ a) ∧ S.energy (∑ a, c a • ψ a) ≤ E}

noncomputable def mean {N : ℕ} (f ψ : (Fin N → Space) → ℝ) : ℝ :=
  ∫ x, f x * ψ x ^ 2

/-- The value of `A` in the ground state, or its least value if there are several: the lower limit of
`A ψ` as the energy of `ψ` tends to the lowest. -/
noncomputable def Particles.groundValue {N : ℕ} (S : Particles N) (A : ((Fin N → Space) → ℝ) → ℝ) : ℝ :=
  sSup {a | ∃ ε > 0, ∀ ψ, S.IsState ψ → S.energy ψ ≤ S.groundEnergy + ε → a ≤ A ψ}

/-- The repulsion of the nuclei, if two unit charges a distance `r` apart have the energy `v r`. -/
noncomputable def screenedRepulsion (v : ℝ → ℝ) : List (ℝ × Space) → ℝ
  | [] => 0
  | n :: rest => (rest.map fun m => n.1 * m.1 * v ‖n.2 - m.2‖).sum + screenedRepulsion v rest

/-- `molecule`, with `v r` in place of every `1 / r`. -/
noncomputable def screened (v : ℝ → ℝ) (N up : ℕ) (nuclei : List (ℝ × Space)) : Particles N where
  mass _ := 1
  potential x := screenedRepulsion v nuclei +
    ∑ i, ((∑ j ∈ Finset.Iio i, v ‖x i - x j‖) - (nuclei.map fun n => n.1 * v ‖x i - n.2‖).sum)
  Allowed := Pauli up

noncomputable def nuclei : List (ℝ × Space) :=
  [(7, !₂[-0.022, 0.253, 0]), (4, !₂[0.011, -2.519, 0]), (3, !₂[0.019, 1.384, -3.121]),
   (3, !₂[0.019, 1.384, 3.121])]

noncomputable def quantity : ℝ :=
  (screened (fun r => Real.exp (-0.13 * r) / r) 17 9 nuclei).groundEnergy

def Claim (bound : ℝ) : Prop :=
  bound ≤ quantity
```

## Numerical facts

These assertions were checked in ball arithmetic. The proof assumes them, as the proposition `Facts` about exact real numbers, with their definitions in the namespace `Numerics`. A body of `...` stands for an array in the certificate.

```python
# Left out here: 63 repetitive lines, which define qm_gauss_derivative, qm_gauss_coefficient, qm_boys_down, qm_hermite_coulomb, qm_expansion, qm_product, qm_overlap, qm_slopes, qm_triple, sx.

def cxy(c: Nat, k: Nat) -> Real: ...
def kco(w: Nat, t: Nat) -> Real: ...
def kea(w: Nat, t: Nat) -> Real: ...
def nshell() -> Nat: ...
def sct(s: Nat) -> Nat: ...
def sL(s: Nat) -> Nat: ...
def so1(s: Nat) -> Nat: ...
def sh1(k: Nat) -> Nat: ...
def pw1(k: Nat) -> Nat: ...
def n1d() -> Nat: ...
def kn(w: Nat) -> Nat: ...
def cen(c: Nat, k: Nat) -> Real:
    return (real(-0.022) if k == 0 else 0.253 if k == 1 else 0) if c == 0 else (0.011 if k == 0 else -2.519 if k == 1 else 0) if c == 1 else (0.019 if k == 0 else 1.384 if k == 1 else -3.121) if c == 2 else (0.019 if k == 0 else 1.384 if k == 1 else 3.121) if c == 3 else cxy(c, k)
def chg(b: Nat) -> Real:
    return real(7) if b == 0 else real(4) if b == 1 else real(3)
@table(nshell())
def ex(s: Nat) -> Real:
    return sx(s) if 0 < sx(s) else 1
@table(nshell(), 3)
def sC(s: Nat, k: Nat) -> Real:
    return cen(sct(s), k)
@table(8, 40)
def kex(w: Nat, t: Nat) -> Real:
    return abs(kea(w, t))
def kdn(i: Nat, j: Nat) -> Real:
    return real(1) if i == j else real(0)
@table(201)
def trN(s: Nat) -> Nat:
    return 0 if s == 0 else trN(s - 1) + s
@table(19000)
def thi(u: Nat) -> Nat:
    return 0 if u == 0 else thi(u - 1) + 1 if trN(thi(u - 1) + 1) <= u else thi(u - 1)
@table(19000)
def tlo(u: Nat) -> Nat:
    return u - trN(thi(u))
def tri(i: Nat, j: Nat) -> Nat:
    return trN(max(i, j)) + min(i, j)
@table(n1d(), n1d(), 3, 14)
def Et(k: Nat, m: Nat, d: Nat, t: Nat) -> Real:
    a = ex(sh1(k))
    b = ex(sh1(m))
    return 0 if pw1(k) + pw1(m) < t else ((0 if t == 0 else 1 / (2 * (a + b)) * Et(k - 1, m, d, t - 1)) + b * (sC(sh1(m), d) - sC(sh1(k), d)) / (a + b) * Et(k - 1, m, d, t) + (t + 1) * Et(k - 1, m, d, t + 1)) if 0 < k and sh1(k - 1) == sh1(k) and pw1(k) == pw1(k - 1) + 1 else ((0 if t == 0 else 1 / (2 * (a + b)) * Et(k, m - 1, d, t - 1)) + a * (sC(sh1(k), d) - sC(sh1(m), d)) / (a + b) * Et(k, m - 1, d, t) + (t + 1) * Et(k, m - 1, d, t + 1)) if 0 < m and pw1(k) == 0 and sh1(m - 1) == sh1(m) and pw1(m) == pw1(m - 1) + 1 else qm_product(a, sC(sh1(k), d), pw1(k), b, sC(sh1(m), d), pw1(m), t)
def EH(a: Nat, i: Nat, b: Nat, j: Nat, d: Nat, t: Nat) -> Real:
    k = so1(a) + i
    m = so1(b) + j
    return Et(k, m, d, t) if sh1(k) == a and pw1(k) == i and sh1(m) == b and pw1(m) == j else qm_product(ex(a), sC(a, d), i, ex(b), sC(b, d), j, t)
@table(nshell(), nshell(), 3)
def PC(a: Nat, b: Nat, k: Nat) -> Real:
    return (ex(a) * sC(a, k) + ex(b) * sC(b, k)) / (ex(a) + ex(b))
@table(nshell(), nshell())
def vol(a: Nat, b: Nat) -> Real:
    return sqrt(pi / (ex(a) + ex(b))) ** 3
def cl(c: Nat, k: Nat) -> Nat:
    return c % 8 if k == 0 else c // 8 % 8 if k == 1 else c // 64 % 8
def OV(a: Nat, l0: Nat, l1: Nat, l2: Nat, b: Nat, m0: Nat, m1: Nat, m2: Nat) -> Real:
    return vol(a, b) * EH(a, l0, b, m0, 0, 0) * EH(a, l1, b, m1, 1, 0) * EH(a, l2, b, m2, 2, 0)
def OVc(a: Nat, b: Nat) -> Real:
    return OV(a // 512, cl(a, 0), cl(a, 1), cl(a, 2), b // 512, cl(b, 0), cl(b, 1), cl(b, 2))
mtwo = -real(2)
def gd2(t: Nat, p: Real, x: Real) -> Real:
    q = mtwo * p
    y = q * x
    w = y * x
    return q * (w + 1) if t == 2 else q * y * (w + 3) if t == 3 else q * q * ((w + 6) * w + 3) if t == 4 else q * q * y * ((w + 10) * w + 15) if t == 5 else q * q * q * (((w + 15) * w + 45) * w + 15) if t == 6 else q * q * q * y * (((w + 21) * w + 105) * w + 105) if t == 7 else q ** 4 * ((((w + 28) * w + 210) * w + 420) * w + 105) if t == 8 else qm_gauss_derivative(t, p, x)
def gd(t: Nat, p: Real, x: Real) -> Real:
    return 1 if t == 0 else mtwo * p * x if t == 1 else gd2(t, p, x)
pi32 = sqrt(pi) ** 3
def WT(c: Real, s: Real, nu: Real, x: Real, y: Real, z: Real) -> Real:
    return c * pi32 / (s * sqrt(s)) * exp(-nu * (x * x + y * y + z * z))
def R1(t: Nat, u: Nat, v: Nat, c: Real, s: Real, nu: Real, x: Real, y: Real, z: Real) -> Real:
    return WT(c, s, nu, x, y, z) * gd(t, nu, x) * gd(u, nu, y) * gd(v, nu, z)
@table(17, 17)
def gcc(t: Nat, n: Nat) -> Real:
    return qm_gauss_coefficient(t, n, 1)
def Ec(a: Nat, b: Nat, d: Nat, t: Nat) -> Real:
    return EH(a // 512, cl(a, d), b // 512, cl(b, d), d, t)
def conv(a: Nat, b: Nat, c: Nat, e: Nat, d: Nat, u: Nat) -> Real:
    return sum((Ec(a, b, d, t) * (Ec(c, e, d, u - t) if (u - t) % 2 == 0 else -Ec(c, e, d, u - t))) if t <= u and u - t <= cl(c, d) + cl(e, d) else 0 for t in range(cl(a, d) + cl(b, d) + 1))
def FT(n: Nat, c: Real, al: Real, m: Real, s: Real, r: Real) -> Real:
    D = m + al * s
    nu = m * al / D
    return c / (D * sqrt(D)) * exp(-nu * r) * (mtwo * nu) ** n
def FS(w: Nat, a: Nat, b: Nat, c: Nat, d: Nat, n: Nat) -> Real:
    m = (ex(a) + ex(b)) * (ex(c) + ex(d))
    s = (ex(a) + ex(b)) + (ex(c) + ex(d))
    r = sum((PC(a, b, k) - PC(c, d, k)) ** 2 for k in range(3))
    return pi32 * pi32 * sum(FT(n, kco(w, t), kex(w, t), m, s, r) for t in range(kn(w)))

@table(12)
def hl(l: Nat) -> Real:
    return real(l) * (real(l) - 1) / 2
def pmix(g: Real, h: Real) -> Real:
    return 0 if g + h == 0 else h / (g + h)
def cd2(a: Nat, b: Nat) -> Real:
    return sum((cen(a, k) - cen(b, k)) ** 2 for k in range(3))
def KE(a: Nat, l0: Nat, l1: Nat, l2: Nat, b: Nat, m0: Nat, m1: Nat, m2: Nat) -> Real:
    return (ex(b) * (2 * real(m0 + m1 + m2) + 3) * OV(a, l0, l1, l2, b, m0, m1, m2) - 2 * ex(b) ** 2 * (OV(a, l0, l1, l2, b, m0 + 2, m1, m2) + OV(a, l0, l1, l2, b, m0, m1 + 2, m2) + OV(a, l0, l1, l2, b, m0, m1, m2 + 2)) - (hl(m0) * OV(a, l0, l1, l2, b, m0 - 2, m1, m2) + hl(m1) * OV(a, l0, l1, l2, b, m0, m1 - 2, m2) + hl(m2) * OV(a, l0, l1, l2, b, m0, m1, m2 - 2)))
def G1d(a: Nat, b: Nat, d: Nat, nu: Real, x: Real) -> Real:
    return sum(Ec(a, b, d, t) * gd(t, nu, x) for t in range(cl(a, d) + cl(b, d) + 1))
def GI(a: Nat, b: Nat, c: Real, g: Real, x: Real, y: Real, z: Real) -> Real:
    p = ex(a // 512) + ex(b // 512)
    nu = p * g / (p + g)
    X = PC(a // 512, b // 512, 0) - x
    Y = PC(a // 512, b // 512, 1) - y
    Z = PC(a // 512, b // 512, 2) - z
    return WT(c, p + g, nu, X, Y, Z) * (G1d(a, b, 0, nu, X) * (G1d(a, b, 1, nu, Y) * G1d(a, b, 2, nu, Z)))
tiny = 1 / real(10) ** 60

def meshO(w: Nat) -> Real: ...
def meshA(w: Nat) -> Real: ...
def meshH(w: Nat) -> Real: ...
def rm(b: Nat, l: Nat, i: Nat) -> Real: ...
def ry(b: Nat, l: Nat, i: Nat) -> Real: ...
def meshn(w: Nat) -> Nat: ...
def rn(b: Nat, l: Nat) -> Nat: ...
def nP(b: Nat) -> Nat: ...
def mesh(w: Nat, i: Nat) -> Real:
    return 0 if i == 0 or meshn(w) < i else abs(meshO(w) + meshA(w) * (exp(meshH(w) * i) - 1))
def yk(r: Real) -> Real:
    return exp(-0.13 * r) / r
def glow(c: Real, g: Real, a: Real, b: Real, z: Nat) -> Real:
    return (c * exp(-g * a ** 2) if z == 0 else c * exp(-g * a ** 2) * (1 - g * (b ** 2 - a ** 2)) if 0 <= c else c * exp(-g * b ** 2)) if a < b else c if g == 0 else min(0, c * exp(-g * a ** 2))
def klow(w: Nat, c: Real, a: Real, b: Real, z: Nat) -> Real:
    return sum(glow(c * kco(w, t), kex(w, t), a, b, z) for t in range(kn(w)))
def ypos(a: Real, b: Real, z: Nat) -> Real:
    return (yk(b) if a == 0 else yk(a) if z == 0 else yk(a) + -yk(a) * ((0.13 + 1 / a) / (2 * a)) * (b ** 2 - a ** 2)) if a < b else 0
def yneg(e: Real, a: Real, b: Real, z: Nat) -> Real:
    return (0 if a < b and b <= e else -1 / (4 * e)) if a == 0 else (e / a ** 2 - yk(a) if z == 0 else e / a ** 2 - e / a ** 4 * (b ** 2 - a ** 2) - yk(b)) if a < b else -yk(a)
def ric(w: Nat, l: Nat, i: Nat) -> Real:
    a = rm(w, l, i)
    b = rm(w, l, i + 1)
    p = ry(w, l, i)
    q = ry(w, l, i + 1)
    v = min(klow(w, 1, a, b, 0), klow(w, 1, a, b, 1))
    s = (q - p) / (b - a)
    return real(l) * (real(l) + 1) + 2 * min(a ** 2 * v, b ** 2 * v) - max(p + a * s + p ** 2, q + b * s + q ** 2)
def nodes(w: Nat, l: Nat) -> Nat:
    return sum(1 if rm(w, l, i) == rm(w, l, i + 1) else 0 for i in range(rn(w, l)))
assert all(rm(w, l, 0) == 0 and 0 <= ry(w, l, rn(w, l)) and 0 <= min(klow(w, 1, rm(w, l, rn(w, l)), 0, 0), klow(w, 1, rm(w, l, rn(w, l)), 0, 1)) and all(rm(w, l, i) == rm(w, l, i + 1) or rm(w, l, i) < rm(w, l, i + 1) and 0 <= ric(w, l, i) for i in range(rn(w, l))) for w in range(4) for l in range(6))
assert all(nodes(w, 5) == 0 and sum((2 * l + 1) * nodes(w, l) for l in range(5)) <= nP(w) for w in range(4))

def mok(a: Nat, b: Nat) -> Nat:
    return 1 if (sct(a // 512) == 0 and sct(b // 512) == 0 or sct(a // 512) == 1 and sct(b // 512) == 1 or sct(a // 512) == 2 and sct(b // 512) == 3 or sct(a // 512) == 3 and sct(b // 512) == 2) and cl(b, 0) == cl(a, 0) and cl(b, 1) == cl(a, 1) and cl(b, 2) == cl(a, 2) and sx(b // 512) == sx(a // 512) else 0
def sgn(n: Nat, x: Real) -> Real:
    return x if n % 2 == 0 else -x
def utr(a: Nat, b: Nat, i: Nat, j: Nat) -> Real: ...
def uep() -> Real: ...
def uoi(i: Nat, t: Nat) -> Nat: ...
def unsh() -> Nat: ...
def uoff() -> Nat: ...
def uLm(u: Nat, v: Nat) -> Nat: ...
def uov(i: Nat, t: Nat) -> Real: ...
def umv(i: Nat, t: Nat) -> Real: ...
def uC(i: Nat, p: Nat) -> Real: ...
def uoc(i: Nat) -> Nat: ...
def umc(i: Nat) -> Nat: ...
def umi(i: Nat, t: Nat) -> Nat: ...
def unao() -> Nat: ...
def uMr() -> Nat: ...
uM = uMr()
def uS1(c: Nat, j: Nat) -> Real:
    return sum(uov(j, tt) * OVc(c, uoi(j, tt)) for tt in range(uoc(j)))
@table(unao(), unao())
def uS2(i: Nat, j: Nat) -> Real:
    return sum(uov(i, tt) * uS1(uoi(i, tt), j) for tt in range(uoc(i)))
@table(unao(), uM)
def uS3(i: Nat, j: Nat) -> Real:
    return sum(umv(j, tt) * uS2(i, umi(j, tt)) for tt in range(umc(j)))
@table(uM, uM)
def uS4(i: Nat, j: Nat) -> Real:
    return sum(umv(i, tt) * uS3(umi(i, tt), j) for tt in range(umc(i)))
@table(uM, uM)
def uW(i: Nat, j: Nat) -> Real:
    return 0 if j < i else sum(uC(j, p) * sum(uS4(p, q) * uC(i, q) for q in range(uM)) for p in range(uM)) - sum(uW(k, j) * uW(k, i) / uW(k, k) for k in range(i))
@table(uM, uM)
def uU(i: Nat, p: Nat) -> Real:
    return (uC(i, p) - sum(uW(k, i) / sqrt(uW(k, k)) * uU(k, p) for k in range(i))) / sqrt(uW(i, i))
def uzm(p: Nat) -> Nat: ...
@table(unao())
def uzp(p: Nat) -> Nat:
    return cl(uoi(p, 0), 2)
@table(unao())
def uzb(p: Nat) -> Nat:
    return sum(0 if mok(uoi(uzm(p), t), uoi(p, t)) == 1 and uov(uzm(p), t) == uov(p, t) and cl(uoi(uzm(p), t), 2) == uzp(p) else 1 for t in range(uoc(p))) if uoc(uzm(p)) == uoc(p) else 1
@table(trN(unao()))
def uzu(u: Nat) -> Nat:
    return tri(uzm(thi(u)), uzm(tlo(u)))
def uzk(u: Nat, v: Nat) -> Nat:
    return 1 if max(uzu(u), uzu(v)) * 20000 + min(uzu(u), uzu(v)) < max(u, v) * 20000 + min(u, v) else 0
def ugc(i: Nat) -> Nat:
    return uM
def ugi(i: Nat, t: Nat) -> Nat:
    return t
@table(uM, uM)
def ugv(i: Nat, t: Nat) -> Real:
    return uU(i, t)
unv = 2 * uM - 17
uka = 1 + 128 * uep()
def uh0(x: Nat, y: Nat) -> Real:
    a = x // 512
    b = y // 512
    def R(t: Nat, u: Nat, v: Nat) -> Real:
        return sum(R1(t, u, v, -(chg(e // kn(6)) * kco(6, e % kn(6))), ex(a) + ex(b) + kex(6, e % kn(6)), (ex(a) + ex(b)) * kex(6, e % kn(6)) / (ex(a) + ex(b) + kex(6, e % kn(6))), PC(a, b, 0) - cen(e // kn(6), 0), PC(a, b, 1) - cen(e // kn(6), 1), PC(a, b, 2) - cen(e // kn(6), 2)) for e in range(4 * kn(6)))
    def I(l0: Nat, l1: Nat, l2: Nat, m0: Nat, m1: Nat, m2: Nat) -> Real:
        return KE(a, l0, l1, l2, b, m0, m1, m2) + sum(EH(a, l0, b, m0, 0, t) * sum(EH(a, l1, b, m1, 1, u) * sum(EH(a, l2, b, m2, 2, v) * R(t, u, v) for v in range(l2 + m2 + 1)) for u in range(l1 + m1 + 1)) for t in range(l0 + m0 + 1))
    return I(cl(x, 0), cl(x, 1), cl(x, 2), cl(y, 0), cl(y, 1), cl(y, 2))
def uh1(c: Nat, j: Nat) -> Real:
    return sum(uov(j, tt) * uh0(c, uoi(j, tt)) for tt in range(uoc(j)))
@table(unao(), unao())
def uh2(i: Nat, j: Nat) -> Real:
    return sum(uov(i, tt) * uh1(uoi(i, tt), j) for tt in range(uoc(i)))
@table(unao(), uM)
def uh3(i: Nat, j: Nat) -> Real:
    return sum(umv(j, tt) * uh2(i, umi(j, tt)) for tt in range(umc(j)))
@table(uM, uM)
def uh4(i: Nat, j: Nat) -> Real:
    return sum(umv(i, tt) * uh3(umi(i, tt), j) for tt in range(umc(i)))
@table(uM, uM)
def uh5(i: Nat, j: Nat) -> Real:
    return sum(ugv(j, tt) * uh4(i, ugi(j, tt)) for tt in range(ugc(j)))
@table(uM, uM)
def uh(i: Nat, j: Nat) -> Real:
    return sum(ugv(i, tt) * uh5(ugi(i, tt), j) for tt in range(ugc(i)))
def uFt(u: Nat, v: Nat, n: Nat) -> Real:
    return FS(7, uoff() + thi(u), uoff() + tlo(u), uoff() + thi(v), uoff() + tlo(v), n) if v <= u and n < uLm(u, v) else 0
def uFl(a: Nat, b: Nat, c: Nat, d: Nat, n: Nat) -> Real:
    u = tri(a - uoff(), b - uoff())
    v = tri(c - uoff(), d - uoff())
    return uFt(max(u, v), min(u, v), n) if uoff() <= a and uoff() <= b and uoff() <= c and uoff() <= d and n < uLm(max(u, v), min(u, v)) else FS(7, a, b, c, d, n)
def uerj(a: Nat, b: Nat, c: Nat, e: Nat) -> Real:
    m0 = cl(a, 0) + cl(b, 0) + (cl(c, 0) + cl(e, 0))
    @table(m0 + 1)
    def e0(u: Nat) -> Real:
        return conv(a, b, c, e, 0, u)
    X0 = PC(a // 512, b // 512, 0) - PC(c // 512, e // 512, 0)
    @table(m0 + 1)
    def c0(n: Nat) -> Real:
        return sum(0 if u < n else e0(u) * gcc(u, n) * X0 ** (2 * n - u) for u in range(min(m0, 2 * n) + 1))
    m1 = cl(a, 1) + cl(b, 1) + (cl(c, 1) + cl(e, 1))
    @table(m1 + 1)
    def e1(u: Nat) -> Real:
        return conv(a, b, c, e, 1, u)
    X1 = PC(a // 512, b // 512, 1) - PC(c // 512, e // 512, 1)
    @table(m1 + 1)
    def c1(n: Nat) -> Real:
        return sum(0 if u < n else e1(u) * gcc(u, n) * X1 ** (2 * n - u) for u in range(min(m1, 2 * n) + 1))
    m2 = cl(a, 2) + cl(b, 2) + (cl(c, 2) + cl(e, 2))
    @table(m2 + 1)
    def e2(u: Nat) -> Real:
        return conv(a, b, c, e, 2, u)
    X2 = PC(a // 512, b // 512, 2) - PC(c // 512, e // 512, 2)
    @table(m2 + 1)
    def c2(n: Nat) -> Real:
        return sum(0 if u < n else e2(u) * gcc(u, n) * X2 ** (2 * n - u) for u in range(min(m2, 2 * n) + 1))
    @table(m0 + m1 + m2 + 1)
    def F(n: Nat) -> Real:
        return uFl(a // 512, b // 512, c // 512, e // 512, n)
    @table(m0 + m1 + 1)
    def Z(n: Nat) -> Real:
        return sum(c2(k) * F(n + k) for k in range(m2 + 1))
    return sum(c0(i) * sum(c1(j) * Z(i + j) for j in range(m1 + 1)) for i in range(m0 + 1))
def ueri(a: Nat, b: Nat, c: Nat, e: Nat) -> Real:
    return 0 if (cl(a, 2) + cl(b, 2) + cl(c, 2) + cl(e, 2)) % 2 == 1 and mok(a, a) == 1 and mok(b, b) == 1 and mok(c, c) == 1 and mok(e, e) == 1 else uerj(a, b, c, e)
def ue1(a: Nat, b: Nat, c: Nat, l: Nat) -> Real:
    return sum(uov(l, tt) * ueri(a, b, c, uoi(l, tt)) for tt in range(uoc(l)))
def ue2(a: Nat, b: Nat, k: Nat, l: Nat) -> Real:
    return sum(uov(k, tt) * ue1(a, b, uoi(k, tt), l) for tt in range(uoc(k)))
def ue3(a: Nat, j: Nat, k: Nat, l: Nat) -> Real:
    return sum(uov(j, tt) * ue2(a, uoi(j, tt), k, l) for tt in range(uoc(j)))
def ue4(u: Nat, v: Nat) -> Real:
    return sum(uov(thi(u), tt) * ue3(uoi(thi(u), tt), tlo(u), thi(v), tlo(v)) for tt in range(uoc(thi(u)))) if v <= u else 0
def ue6(u: Nat, v: Nat) -> Real:
    return ue4(u, v) if uzk(u, v) == 0 else 0
def ue7(u: Nat, v: Nat) -> Real:
    return ue6(max(u, v), min(u, v)) if uzk(max(u, v), min(u, v)) == 0 else ue4(max(u, v), min(u, v))
def ue5(u: Nat, v: Nat) -> Real:
    return sgn(uzp(thi(u)) + uzp(tlo(u)) + uzp(thi(v)) + uzp(tlo(v)), ue7(uzu(u), uzu(v))) if uzk(u, v) == 1 and uzb(thi(u)) == 0 and uzb(tlo(u)) == 0 and uzb(thi(v)) == 0 and uzb(tlo(v)) == 0 else ue7(u, v)
def ue8(u: Nat, v: Nat) -> Real:
    return ue5(u, v)
def up1(u: Nat, k: Nat, r: Nat) -> Real:
    return sum(umv(k, tt) * ue8(u, tri(r, umi(k, tt))) for tt in range(umc(k)))
def up2(z: Nat, u: Nat) -> Real:
    return sum(umv(thi(z), tt) * up1(u, tlo(z), umi(thi(z), tt)) for tt in range(umc(thi(z))))
def up3(u: Nat, k: Nat, r: Nat) -> Real:
    return sum(umv(k, tt) * up2(u, tri(r, umi(k, tt))) for tt in range(umc(k)))
def up4(z: Nat, u: Nat) -> Real:
    return sum(umv(thi(z), tt) * up3(u, tlo(z), umi(thi(z), tt)) for tt in range(umc(thi(z))))
def uq1(u: Nat, k: Nat, r: Nat) -> Real:
    return sum(ugv(k, tt) * up4(u, tri(r, ugi(k, tt))) for tt in range(ugc(k)))
def uq2(z: Nat, u: Nat) -> Real:
    return sum(ugv(thi(z), tt) * uq1(u, tlo(z), ugi(thi(z), tt)) for tt in range(ugc(thi(z))))
def uq3(u: Nat, k: Nat, r: Nat) -> Real:
    return sum(ugv(k, tt) * uq2(u, tri(r, ugi(k, tt))) for tt in range(ugc(k)))
def uq4(z: Nat, u: Nat) -> Real:
    return sum(ugv(thi(z), tt) * uq3(u, tlo(z), ugi(thi(z), tt)) for tt in range(ugc(thi(z))))
def ut(a: Nat, b: Nat, i: Nat, j: Nat) -> Real:
    return utr(a, b, i, j) - utr(b, a, i, j) - utr(a, b, j, i) + utr(b, a, j, i) if (17 + a) % 2 + (17 + b) % 2 == i % 2 + j % 2 else 0
def upp(a: Nat, b: Nat, c: Nat, d: Nat) -> Real:
    return sum(ut(a, b, i, j) * ut(c, d, i, j) for i in range(17) for j in range(i))
def unr(z: Nat) -> Real:
    return 1 + real(1) / 2 * sum(upp(a, b, a, b) for a in range(unv) for b in range(unv))
def upa(a: Nat, c: Nat) -> Real:
    return sum(upp(a, b, c, b) for b in range(unv))
def uph(a: Nat, i: Nat, c: Nat, k: Nat) -> Real:
    return sum(ut(a, b, i, j) * ut(c, b, k, j) for b in range(unv) for j in range(17))
def uho(i: Nat, k: Nat) -> Real:
    return real(1) / 2 * sum(uph(a, i, a, k) for a in range(unv))
def uhh(i: Nat, j: Nat, k: Nat, l: Nat) -> Real:
    return real(1) / 2 * sum(ut(a, b, i, j) * ut(a, b, k, l) for a in range(unv) for b in range(unv))
def ur1(p: Nat, q: Nat) -> Real:
    return (kdn(p, q) * unr(0) - uho(q, p) if q < 17 else 0) if p < 17 else 0 if q < 17 else upa(p - 17, q - 17)
def ur2(p: Nat, r: Nat, q: Nat, s: Nat) -> Real:
    return ((kdn(p, q) * kdn(r, s) - kdn(p, s) * kdn(r, q)) * unr(0) - kdn(r, s) * uho(q, p) - kdn(p, q) * uho(s, r) + kdn(p, s) * uho(q, r) + kdn(r, q) * uho(s, p) + uhh(s, q, r, p) if q < 17 else 0 if s < 17 else ut(q - 17, s - 17, r, p)) if p < 17 else (0 if q < 17 else kdn(r, s) * upa(p - 17, q - 17) - uph(p - 17, s, q - 17, r) if s < 17 else 0) if r < 17 else ut(p - 17, r - 17, s, q) if q < 17 else 0 if s < 17 else upp(p - 17, r - 17, q - 17, s - 17)
def ug(p: Nat, q: Nat, r: Nat, s: Nat) -> Real:
    return uq4(tri(p // 2, q // 2), tri(r // 2, s // 2)) if p % 2 == q % 2 and r % 2 == s % 2 else 0
def urow(p: Nat, r: Nat) -> Real:
    return sum((ug(p, q, r, s) - ug(p, s, r, q)) * ur2(p, r, q, s) if p % 2 + r % 2 == q % 2 + s % 2 else 0 for q in range(17 + unv) for s in range(q)) if r < p else 0
def uval(z: Nat) -> Real:
    return (sum((uh(p // 2, q // 2) if p % 2 == q % 2 else 0) * ur1(p, q) for p in range(17 + unv) for q in range(17 + unv)) + sum(urow(p, r) for p in range(17 + unv) for r in range(p))) / unr(0)
def uall(zz: Nat) -> Real:
    @table(trN(unsh()), trN(unsh()), 13)
    def uiFt(u: Nat, v: Nat, n: Nat) -> Real:
        return FS(7, uoff() + thi(u), uoff() + tlo(u), uoff() + thi(v), uoff() + tlo(v), n) if v <= u and n < uLm(u, v) else 0
    def uiFl(a: Nat, b: Nat, c: Nat, d: Nat, n: Nat) -> Real:
        u = tri(a - uoff(), b - uoff())
        v = tri(c - uoff(), d - uoff())
        return uiFt(max(u, v), min(u, v), n) if uoff() <= a and uoff() <= b and uoff() <= c and uoff() <= d and n < uLm(max(u, v), min(u, v)) else FS(7, a, b, c, d, n)
    def uierj(a: Nat, b: Nat, c: Nat, e: Nat) -> Real:
        m0 = cl(a, 0) + cl(b, 0) + (cl(c, 0) + cl(e, 0))
        @table(m0 + 1)
        def e0(u: Nat) -> Real:
            return conv(a, b, c, e, 0, u)
        X0 = PC(a // 512, b // 512, 0) - PC(c // 512, e // 512, 0)
        @table(m0 + 1)
        def c0(n: Nat) -> Real:
            return sum(0 if u < n else e0(u) * gcc(u, n) * X0 ** (2 * n - u) for u in range(min(m0, 2 * n) + 1))
        m1 = cl(a, 1) + cl(b, 1) + (cl(c, 1) + cl(e, 1))
        @table(m1 + 1)
        def e1(u: Nat) -> Real:
            return conv(a, b, c, e, 1, u)
        X1 = PC(a // 512, b // 512, 1) - PC(c // 512, e // 512, 1)
        @table(m1 + 1)
        def c1(n: Nat) -> Real:
            return sum(0 if u < n else e1(u) * gcc(u, n) * X1 ** (2 * n - u) for u in range(min(m1, 2 * n) + 1))
        m2 = cl(a, 2) + cl(b, 2) + (cl(c, 2) + cl(e, 2))
        @table(m2 + 1)
        def e2(u: Nat) -> Real:
            return conv(a, b, c, e, 2, u)
        X2 = PC(a // 512, b // 512, 2) - PC(c // 512, e // 512, 2)
        @table(m2 + 1)
        def c2(n: Nat) -> Real:
            return sum(0 if u < n else e2(u) * gcc(u, n) * X2 ** (2 * n - u) for u in range(min(m2, 2 * n) + 1))
        @table(m0 + m1 + m2 + 1)
        def F(n: Nat) -> Real:
            return uiFl(a // 512, b // 512, c // 512, e // 512, n)
        @table(m0 + m1 + 1)
        def Z(n: Nat) -> Real:
            return sum(c2(k) * F(n + k) for k in range(m2 + 1))
        return sum(c0(i) * sum(c1(j) * Z(i + j) for j in range(m1 + 1)) for i in range(m0 + 1))
    def uieri(a: Nat, b: Nat, c: Nat, e: Nat) -> Real:
        return 0 if (cl(a, 2) + cl(b, 2) + cl(c, 2) + cl(e, 2)) % 2 == 1 and mok(a, a) == 1 and mok(b, b) == 1 and mok(c, c) == 1 and mok(e, e) == 1 else uierj(a, b, c, e)
    def uie1(a: Nat, b: Nat, c: Nat, l: Nat) -> Real:
        return sum(uov(l, tt) * uieri(a, b, c, uoi(l, tt)) for tt in range(uoc(l)))
    def uie2(a: Nat, b: Nat, k: Nat, l: Nat) -> Real:
        return sum(uov(k, tt) * uie1(a, b, uoi(k, tt), l) for tt in range(uoc(k)))
    def uie3(a: Nat, j: Nat, k: Nat, l: Nat) -> Real:
        return sum(uov(j, tt) * uie2(a, uoi(j, tt), k, l) for tt in range(uoc(j)))
    def uie4(u: Nat, v: Nat) -> Real:
        return sum(uov(thi(u), tt) * uie3(uoi(thi(u), tt), tlo(u), thi(v), tlo(v)) for tt in range(uoc(thi(u)))) if v <= u else 0
    @table(trN(unao()), trN(unao()))
    def uie6(u: Nat, v: Nat) -> Real:
        return uie4(u, v) if uzk(u, v) == 0 else 0
    def uie7(u: Nat, v: Nat) -> Real:
        return uie6(max(u, v), min(u, v)) if uzk(max(u, v), min(u, v)) == 0 else uie4(max(u, v), min(u, v))
    def uie5(u: Nat, v: Nat) -> Real:
        return sgn(uzp(thi(u)) + uzp(tlo(u)) + uzp(thi(v)) + uzp(tlo(v)), uie7(uzu(u), uzu(v))) if uzk(u, v) == 1 and uzb(thi(u)) == 0 and uzb(tlo(u)) == 0 and uzb(thi(v)) == 0 and uzb(tlo(v)) == 0 else uie7(u, v)
    @table(trN(unao()), trN(unao()))
    def uie8(u: Nat, v: Nat) -> Real:
        return uie5(u, v)
    @table(trN(unao()), uM, unao())
    def uip1(u: Nat, k: Nat, r: Nat) -> Real:
        return sum(umv(k, tt) * uie8(u, tri(r, umi(k, tt))) for tt in range(umc(k)))
    @table(trN(uM), trN(unao()))
    def uip2(z: Nat, u: Nat) -> Real:
        return sum(umv(thi(z), tt) * uip1(u, tlo(z), umi(thi(z), tt)) for tt in range(umc(thi(z))))
    @table(trN(uM), uM, unao())
    def uip3(u: Nat, k: Nat, r: Nat) -> Real:
        return sum(umv(k, tt) * uip2(u, tri(r, umi(k, tt))) for tt in range(umc(k)))
    @table(trN(uM), trN(uM))
    def uip4(z: Nat, u: Nat) -> Real:
        return sum(umv(thi(z), tt) * uip3(u, tlo(z), umi(thi(z), tt)) for tt in range(umc(thi(z))))
    @table(trN(uM), uM, uM)
    def uiq1(u: Nat, k: Nat, r: Nat) -> Real:
        return sum(ugv(k, tt) * uip4(u, tri(r, ugi(k, tt))) for tt in range(ugc(k)))
    @table(trN(uM), trN(uM))
    def uiq2(z: Nat, u: Nat) -> Real:
        return sum(ugv(thi(z), tt) * uiq1(u, tlo(z), ugi(thi(z), tt)) for tt in range(ugc(thi(z))))
    @table(trN(uM), uM, uM)
    def uiq3(u: Nat, k: Nat, r: Nat) -> Real:
        return sum(ugv(k, tt) * uiq2(u, tri(r, ugi(k, tt))) for tt in range(ugc(k)))
    @table(trN(uM), trN(uM))
    def uiq4(z: Nat, u: Nat) -> Real:
        return sum(ugv(thi(z), tt) * uiq3(u, tlo(z), ugi(thi(z), tt)) for tt in range(ugc(thi(z))))
    @table(unv, unv, 17, 17)
    def uit(a: Nat, b: Nat, i: Nat, j: Nat) -> Real:
        return utr(a, b, i, j) - utr(b, a, i, j) - utr(a, b, j, i) + utr(b, a, j, i) if (17 + a) % 2 + (17 + b) % 2 == i % 2 + j % 2 else 0
    def uipp(a: Nat, b: Nat, c: Nat, d: Nat) -> Real:
        return sum(uit(a, b, i, j) * uit(c, d, i, j) for i in range(17) for j in range(i))
    @table(1)
    def uinr(z: Nat) -> Real:
        return 1 + real(1) / 2 * sum(uipp(a, b, a, b) for a in range(unv) for b in range(unv))
    @table(unv, unv)
    def uipa(a: Nat, c: Nat) -> Real:
        return sum(uipp(a, b, c, b) for b in range(unv))
    def uiph(a: Nat, i: Nat, c: Nat, k: Nat) -> Real:
        return sum(uit(a, b, i, j) * uit(c, b, k, j) for b in range(unv) for j in range(17))
    @table(17, 17)
    def uiho(i: Nat, k: Nat) -> Real:
        return real(1) / 2 * sum(uiph(a, i, a, k) for a in range(unv))
    def uihh(i: Nat, j: Nat, k: Nat, l: Nat) -> Real:
        return real(1) / 2 * sum(uit(a, b, i, j) * uit(a, b, k, l) for a in range(unv) for b in range(unv))
    def uir1(p: Nat, q: Nat) -> Real:
        return (kdn(p, q) * uinr(0) - uiho(q, p) if q < 17 else 0) if p < 17 else 0 if q < 17 else uipa(p - 17, q - 17)
    def uir2(p: Nat, r: Nat, q: Nat, s: Nat) -> Real:
        return ((kdn(p, q) * kdn(r, s) - kdn(p, s) * kdn(r, q)) * uinr(0) - kdn(r, s) * uiho(q, p) - kdn(p, q) * uiho(s, r) + kdn(p, s) * uiho(q, r) + kdn(r, q) * uiho(s, p) + uihh(s, q, r, p) if q < 17 else 0 if s < 17 else uit(q - 17, s - 17, r, p)) if p < 17 else (0 if q < 17 else kdn(r, s) * uipa(p - 17, q - 17) - uiph(p - 17, s, q - 17, r) if s < 17 else 0) if r < 17 else uit(p - 17, r - 17, s, q) if q < 17 else 0 if s < 17 else uipp(p - 17, r - 17, q - 17, s - 17)
    def uig(p: Nat, q: Nat, r: Nat, s: Nat) -> Real:
        return uiq4(tri(p // 2, q // 2), tri(r // 2, s // 2)) if p % 2 == q % 2 and r % 2 == s % 2 else 0
    @table(17 + unv, 17 + unv)
    def uirow(p: Nat, r: Nat) -> Real:
        return sum((uig(p, q, r, s) - uig(p, s, r, q)) * uir2(p, r, q, s) if p % 2 + r % 2 == q % 2 + s % 2 else 0 for q in range(17 + unv) for s in range(q)) if r < p else 0
    def uival(z: Nat) -> Real:
        return (sum((uh(p // 2, q // 2) if p % 2 == q % 2 else 0) * uir1(p, q) for p in range(17 + unv) for q in range(17 + unv)) + sum(uirow(p, r) for p in range(17 + unv) for r in range(p))) / uinr(0)
    return uival(0)
Eup = show(uka * uall(0))
def lamr(b: Nat) -> Real: ...
def dP() -> Real: ...
def dM() -> Real: ...
def fvr(i: Nat, t: Nat) -> Real: ...
def hn0() -> Nat: ...
def hcode(i: Nat) -> Nat: ...
def aidx(t: Nat) -> Nat: ...
def nap0() -> Nat: ...
def lor(i: Nat, t: Nat) -> Nat: ...
def fcr(i: Nat) -> Nat: ...
def fir(i: Nat, t: Nat) -> Nat: ...
def oP() -> Nat: ...
epsH = 1 / real(10) ** 14
def lam(b: Nat) -> Real:
    return 1 - lamr(1) - lamr(2) - lamr(3) if b == 0 else lamr(b)
def acode(t: Nat) -> Nat:
    return hcode(min(aidx(t), hn0()))
def loi(i: Nat, t: Nat) -> Nat:
    return acode(min(lor(i, t), nap0()))
def lov(i: Nat, t: Nat) -> Real: ...
def lmv(i: Nat, t: Nat) -> Real: ...
def lC(i: Nat, p: Nat) -> Real: ...
def loc(i: Nat) -> Nat: ...
def lmc(i: Nat) -> Nat: ...
def lmi(i: Nat, t: Nat) -> Nat: ...
def lnao() -> Nat: ...
def lMr() -> Nat: ...
lM = lMr()
def lS1(c: Nat, j: Nat) -> Real:
    return sum(lov(j, tt) * OVc(c, loi(j, tt)) for tt in range(loc(j)))
@table(lnao(), lnao())
def lS2(i: Nat, j: Nat) -> Real:
    return sum(lov(i, tt) * lS1(loi(i, tt), j) for tt in range(loc(i)))
@table(lnao(), lM)
def lS3(i: Nat, j: Nat) -> Real:
    return sum(lmv(j, tt) * lS2(i, lmi(j, tt)) for tt in range(lmc(j)))
@table(lM, lM)
def lS4(i: Nat, j: Nat) -> Real:
    return sum(lmv(i, tt) * lS3(lmi(i, tt), j) for tt in range(lmc(i)))
@table(lM, lM)
def lW(i: Nat, j: Nat) -> Real:
    return 0 if j < i else sum(lC(j, p) * sum(lS4(p, q) * lC(i, q) for q in range(lM)) for p in range(lM)) - sum(lW(k, j) * lW(k, i) / lW(k, k) for k in range(i))
@table(lM, lM)
def lU(i: Nat, p: Nat) -> Real:
    return (lC(i, p) - sum(lW(k, i) / sqrt(lW(k, k)) * lU(k, p) for k in range(i))) / sqrt(lW(i, i))
assert all(0 < lW(i, i) for i in range(lM))
@table(lnao(), nap0() + 1)
def Cd1(i: Nat, p: Nat) -> Real:
    return sum(lov(i, t) * kdn(p, min(lor(i, t), nap0())) for t in range(loc(i)))
@table(lM, nap0() + 1)
def Cd2(i: Nat, p: Nat) -> Real:
    return sum(lmv(i, tt) * Cd1(lmi(i, tt), p) for tt in range(lmc(i)))
@table(lM, nap0() + 1)
def Cd(i: Nat, p: Nat) -> Real:
    return sum(lU(i, t) * Cd2(t, p) for t in range(lM))
def hfc(i: Nat) -> Nat:
    return nap0() + 1 if i < lM else fcr(i)
def hfi(i: Nat, t: Nat) -> Nat:
    return min(aidx(t) if i < lM else fir(i, t), hn0())
def hfv(i: Nat, t: Nat) -> Real:
    return Cd(i, t) if i < lM else fvr(i, t)
def pof(b: Nat) -> Nat:
    return sum(nP(c) for c in range(b))
assert 0 < dP() and 0 < dM() and all(0 < lam(b) for b in range(4))
def a0n0() -> Nat: ...
def a0code(i: Nat) -> Nat: ...
def a0fr(i: Nat, t: Nat) -> Nat: ...
a0vn = kn(0)
def a0vc(e: Nat) -> Real:
    return kco(0, e)
def a0vg(e: Nat) -> Real:
    return kex(0, e)
def a0va(e: Nat) -> Nat:
    return 0
a0de = dP()
a0nf = nP(0)
def a0fc(i: Nat) -> Nat:
    return hfc(oP() + (pof(0) + i))
def a0fv(i: Nat, t: Nat) -> Real:
    return hfv(oP() + (pof(0) + i), t)
def a0fi(i: Nat, t: Nat) -> Nat:
    return min(a0fr(i, t), a0n0())
def a0r1(i: Nat, j: Nat) -> Real: ...
def a0r2(i: Nat, j: Nat) -> Real: ...
def a0ms(i: Nat) -> Real: ...
def a0sc(i: Nat) -> Real: ...
def a0wr(i: Nat) -> Real: ...
def a0av(i: Nat, t: Nat) -> Real: ...
def a0bv(i: Nat, t: Nat) -> Real: ...
def a0cv(i: Nat, t: Nat) -> Real: ...
def a0mi(i: Nat) -> Nat: ...
def a0nsh() -> Nat: ...
def a0sid(a: Nat) -> Nat: ...
def a0st(a: Nat) -> Nat: ...
def a0ct(a: Nat) -> Nat: ...
def a0own(i: Nat) -> Nat: ...
def a0nsr() -> Nat: ...
def a0nxr() -> Nat: ...
def a0ac(i: Nat) -> Nat: ...
def a0ar(i: Nat, t: Nat) -> Nat: ...
def a0bc(i: Nat) -> Nat: ...
def a0bo(i: Nat) -> Nat: ...
def a0cc(i: Nat) -> Nat: ...
def a0ci(i: Nat, t: Nat) -> Nat: ...
a0n = a0n0() + 1
a0ns = a0nsr()
a0nx = a0nxr()
def a0ai(i: Nat, t: Nat) -> Nat:
    return min(a0ar(i, t), a0n0())
def a0bi(i: Nat, t: Nat) -> Nat:
    return a0bo(i) + t
def a0w(i: Nat) -> Real:
    return a0wr(i) * a0sc(i)
def a0d1(i: Nat, j: Nat) -> Real:
    return (a0r1(max(i, j), min(i, j)) + a0ms(i) * a0ms(j) * a0r1(max(a0mi(i), a0mi(j)), min(a0mi(i), a0mi(j)))) * (a0sc(i) * a0sc(j))
def a0d2(i: Nat, j: Nat) -> Real:
    return (a0r2(max(i, j), min(i, j)) + a0ms(i) * a0ms(j) * a0r2(max(a0mi(i), a0mi(j)), min(a0mi(i), a0mi(j)))) * (a0sc(i) * a0sc(j))
@table(a0vn, 3)
def a0vC(e: Nat, k: Nat) -> Real:
    return cen(a0va(e), k)
@table(trN(a0vn))
def a0wc(e: Nat) -> Real:
    return real(1 if thi(e) == tlo(e) else 2) * (a0vc(thi(e)) * a0vc(tlo(e))) * exp(-a0vg(thi(e)) * pmix(a0vg(thi(e)), a0vg(tlo(e))) * cd2(a0va(thi(e)), a0va(tlo(e))))
@table(trN(a0vn))
def a0wg(e: Nat) -> Real:
    return a0vg(thi(e)) + a0vg(tlo(e))
@table(trN(a0vn), 3)
def a0wC(e: Nat, k: Nat) -> Real:
    return cen(a0va(thi(e)), k) + pmix(a0vg(thi(e)), a0vg(tlo(e))) * (cen(a0va(tlo(e)), k) - cen(a0va(thi(e)), k))
def a0bad(a: Nat, b: Nat, i0: Nat, ni: Nat, j0: Nat, nj: Nat) -> Nat:
    @table(a0vn)
    def jvnu(e: Nat) -> Real:
        return (ex(a) + ex(b)) * a0vg(e) / (ex(a) + ex(b) + a0vg(e))
    @table(3, a0vn)
    def jvX(k: Nat, e: Nat) -> Real:
        return PC(a, b, k) - a0vC(e, k)
    @table(a0vn)
    def jvW(e: Nat) -> Real:
        return WT(a0vc(e), ex(a) + ex(b) + a0vg(e), jvnu(e), jvX(0, e), jvX(1, e), jvX(2, e))
    @table(sL(a) + sL(b) + 2 + 1, a0vn)
    def jvD0(t: Nat, e: Nat) -> Real:
        return jvW(e) * gd(t, jvnu(e), jvX(0, e))
    @table(sL(a) + sL(b) + 2 + 1, a0vn)
    def jvD1(t: Nat, e: Nat) -> Real:
        return gd(t, jvnu(e), jvX(1, e))
    @table(sL(a) + sL(b) + 2 + 1, a0vn)
    def jvD2(t: Nat, e: Nat) -> Real:
        return gd(t, jvnu(e), jvX(2, e))
    @table(sL(a) + sL(b) + 2 + 1, sL(a) + sL(b) + 2 + 1, a0vn)
    def jvXY(t: Nat, u: Nat, e: Nat) -> Real:
        return jvD0(t, e) * jvD1(u, e) if t + u <= sL(a) + sL(b) + 2 else 0
    @table(sL(a) + sL(b) + 2 + 1, sL(a) + sL(b) + 2 + 1, sL(a) + sL(b) + 2 + 1)
    def jvRt(t: Nat, u: Nat, v: Nat) -> Real:
        return sum(jvXY(t, u, e) * jvD2(v, e) for e in range(a0vn)) if t + u + v <= sL(a) + sL(b) + 2 else 0
    def jvR(t: Nat, u: Nat, v: Nat) -> Real:
        return jvRt(t, u, v) if t + u + v <= sL(a) + sL(b) + 2 else sum(R1(t, u, v, a0vc(e), ex(a) + ex(b) + a0vg(e), jvnu(e), jvX(0, e), jvX(1, e), jvX(2, e)) for e in range(a0vn))
    def jvI(l0: Nat, l1: Nat, l2: Nat, m0: Nat, m1: Nat, m2: Nat) -> Real:
        return sum(EH(a, l0, b, m0, 0, t) * sum(EH(a, l1, b, m1, 1, u) * sum(EH(a, l2, b, m2, 2, v) * jvR(t, u, v) for v in range(l2 + m2 + 1)) for u in range(l1 + m1 + 1)) for t in range(l0 + m0 + 1))
    @table(trN(a0vn))
    def jwnu(e: Nat) -> Real:
        return (ex(a) + ex(b)) * a0wg(e) / (ex(a) + ex(b) + a0wg(e))
    @table(3, trN(a0vn))
    def jwX(k: Nat, e: Nat) -> Real:
        return PC(a, b, k) - a0wC(e, k)
    @table(trN(a0vn))
    def jwW(e: Nat) -> Real:
        return WT(a0wc(e), ex(a) + ex(b) + a0wg(e), jwnu(e), jwX(0, e), jwX(1, e), jwX(2, e))
    @table(sL(a) + sL(b) + 1, trN(a0vn))
    def jwD0(t: Nat, e: Nat) -> Real:
        return jwW(e) * gd(t, jwnu(e), jwX(0, e))
    @table(sL(a) + sL(b) + 1, trN(a0vn))
    def jwD1(t: Nat, e: Nat) -> Real:
        return gd(t, jwnu(e), jwX(1, e))
    @table(sL(a) + sL(b) + 1, trN(a0vn))
    def jwD2(t: Nat, e: Nat) -> Real:
        return gd(t, jwnu(e), jwX(2, e))
    @table(sL(a) + sL(b) + 1, sL(a) + sL(b) + 1, trN(a0vn))
    def jwXY(t: Nat, u: Nat, e: Nat) -> Real:
        return jwD0(t, e) * jwD1(u, e) if t + u <= sL(a) + sL(b) else 0
    @table(sL(a) + sL(b) + 1, sL(a) + sL(b) + 1, sL(a) + sL(b) + 1)
    def jwRt(t: Nat, u: Nat, v: Nat) -> Real:
        return sum(jwXY(t, u, e) * jwD2(v, e) for e in range(trN(a0vn))) if t + u + v <= sL(a) + sL(b) else 0
    def jwR(t: Nat, u: Nat, v: Nat) -> Real:
        return jwRt(t, u, v) if t + u + v <= sL(a) + sL(b) else sum(R1(t, u, v, a0wc(e), ex(a) + ex(b) + a0wg(e), jwnu(e), jwX(0, e), jwX(1, e), jwX(2, e)) for e in range(trN(a0vn)))
    def jwI(l0: Nat, l1: Nat, l2: Nat, m0: Nat, m1: Nat, m2: Nat) -> Real:
        return sum(EH(a, l0, b, m0, 0, t) * sum(EH(a, l1, b, m1, 1, u) * sum(EH(a, l2, b, m2, 2, v) * jwR(t, u, v) for v in range(l2 + m2 + 1)) for u in range(l1 + m1 + 1)) for t in range(l0 + m0 + 1))
    def jH(l0: Nat, l1: Nat, l2: Nat, m0: Nat, m1: Nat, m2: Nat) -> Real:
        return KE(a, l0, l1, l2, b, m0, m1, m2) + jvI(l0, l1, l2, m0, m1, m2)
    def jK(l0: Nat, l1: Nat, l2: Nat, m0: Nat, m1: Nat, m2: Nat) -> Real:
        return (ex(a) * (2 * real(l0 + l1 + l2) + 3) * jH(l0, l1, l2, m0, m1, m2) - 2 * ex(a) ** 2 * (jH(l0 + 2, l1, l2, m0, m1, m2) + jH(l0, l1 + 2, l2, m0, m1, m2) + jH(l0, l1, l2 + 2, m0, m1, m2)) - (hl(l0) * jH(l0 - 2, l1, l2, m0, m1, m2) + hl(l1) * jH(l0, l1 - 2, l2, m0, m1, m2) + hl(l2) * jH(l0, l1, l2 - 2, m0, m1, m2))) + ((ex(b) * (2 * real(m0 + m1 + m2) + 3) * jvI(l0, l1, l2, m0, m1, m2) - 2 * ex(b) ** 2 * (jvI(l0, l1, l2, m0 + 2, m1, m2) + jvI(l0, l1, l2, m0, m1 + 2, m2) + jvI(l0, l1, l2, m0, m1, m2 + 2)) - (hl(m0) * jvI(l0, l1, l2, m0 - 2, m1, m2) + hl(m1) * jvI(l0, l1, l2, m0, m1 - 2, m2) + hl(m2) * jvI(l0, l1, l2, m0, m1, m2 - 2))) + jwI(l0, l1, l2, m0, m1, m2))
    def jB(i: Nat, j: Nat) -> Nat:
        return 0 if abs(jK(cl(a0code(i), 0), cl(a0code(i), 1), cl(a0code(i), 2), cl(a0code(j), 0), cl(a0code(j), 1), cl(a0code(j), 2)) - a0d2(i, j)) <= epsH * (a0w(i) * a0w(j)) and abs(jH(cl(a0code(i), 0), cl(a0code(i), 1), cl(a0code(i), 2), cl(a0code(j), 0), cl(a0code(j), 1), cl(a0code(j), 2)) - a0d1(i, j)) <= min(epsH * (a0w(i) * a0sc(j)), epsH * (a0w(j) * a0sc(i))) else 1
    return sum(jB(i0 + i, j0 + j) for i in range(ni) for j in range(nj))
assert all(a0own(i) < a0nsh() and a0st(a0own(i)) <= i and i < a0st(a0own(i)) + a0ct(a0own(i)) and a0sid(a0own(i)) == a0code(i) // 512 for i in range(a0n)) and all(a0bad(a0sid(a), a0sid(b), a0st(a), a0ct(a), a0st(b), a0ct(b)) == 0 for a in range(a0nsh()) for b in range(a + 1))
@table(a0n, a0n)
def a0S(i: Nat, j: Nat) -> Real:
    return OVc(a0code(i), a0code(j))
@table(a0n, a0n)
def a0D(i: Nat, j: Nat) -> Real:
    return a0d1(i, j)
def a0A(i: Nat, j: Nat) -> Real:
    return 1 / a0de * a0d2(i, j) + 1 * a0d1(i, j) + epsH * a0n * (2 * (1 / a0de) + 2) * (a0w(i) ** 2 + a0de * a0sc(i) ** 2 if i == j else 0)
@table(a0n, a0n)
def a0Sr(i: Nat, j: Nat) -> Real:
    return a0S(i, j) + epsH * a0n * (a0sc(i) ** 2 if i == j else 0)
@table(a0nf, a0n)
def a0Sf(j: Nat, i: Nat) -> Real:
    return sum(a0fv(j, tt) * a0S(i, a0fi(j, tt)) for tt in range(a0fc(j)))
@table(a0nf, a0n)
def a0Rf(j: Nat, i: Nat) -> Real:
    return sum(a0fv(j, tt) * a0Sr(i, a0fi(j, tt)) for tt in range(a0fc(j)))
@table(a0nf, a0n)
def a0Df(j: Nat, i: Nat) -> Real:
    return sum(a0fv(j, tt) * a0D(i, a0fi(j, tt)) for tt in range(a0fc(j)))
@table(a0nf, a0nf)
def a0FF(i: Nat, j: Nat) -> Real:
    return sum(a0fv(i, tt) * a0Rf(j, a0fi(i, tt)) for tt in range(a0fc(i)))
@table(a0nf, a0nf)
def a0FO(i: Nat, j: Nat) -> Real:
    return sum(a0fv(i, tt) * a0Sf(j, a0fi(i, tt)) for tt in range(a0fc(i)))
@table(a0nf, a0ns)
def a0XS1(j: Nat, i: Nat) -> Real:
    return sum(a0av(i, tt) * a0Sf(j, a0ai(i, tt)) for tt in range(a0ac(i)))
@table(a0nf, a0nx)
def a0XS2(j: Nat, i: Nat) -> Real:
    return sum(a0bv(i, tt) * a0XS1(j, a0bi(i, tt)) for tt in range(a0bc(i)))
@table(a0nf, a0nf)
def a0XS(i: Nat, j: Nat) -> Real:
    return sum(a0cv(i, tt) * a0XS2(j, a0ci(i, tt)) for tt in range(a0cc(i)))
@table(a0nf, a0ns)
def a0XH1(j: Nat, i: Nat) -> Real:
    return sum(a0av(i, tt) * a0Df(j, a0ai(i, tt)) for tt in range(a0ac(i)))
@table(a0nf, a0nx)
def a0XH2(j: Nat, i: Nat) -> Real:
    return sum(a0bv(i, tt) * a0XH1(j, a0bi(i, tt)) for tt in range(a0bc(i)))
@table(a0nf, a0nf)
def a0XH(i: Nat, j: Nat) -> Real:
    return sum(a0cv(i, tt) * a0XH2(j, a0ci(i, tt)) for tt in range(a0cc(i)))
def a0A1(j: Nat, i: Nat) -> Real:
    return sum(a0av(j, tt) * a0A(i, a0ai(j, tt)) for tt in range(a0ac(j)))
@table(a0ns, a0ns)
def a0A2(i: Nat, j: Nat) -> Real:
    return sum(a0av(i, tt) * a0A1(j, a0ai(i, tt)) for tt in range(a0ac(i)))
@table(a0nx, a0ns)
def a0A3(j: Nat, i: Nat) -> Real:
    return sum(a0bv(j, tt) * a0A2(i, a0bi(j, tt)) for tt in range(a0bc(j)))
@table(a0nx, a0nx)
def a0A4(j: Nat, i: Nat) -> Real:
    return sum(a0bv(i, tt) * a0A3(j, a0bi(i, tt)) for tt in range(a0bc(i)))
def a0A5(j: Nat, i: Nat) -> Real:
    return sum(a0cv(j, tt) * a0A4(a0ci(j, tt), i) for tt in range(a0cc(j)))
@table(a0nf, a0nf)
def a0XX(i: Nat, j: Nat) -> Real:
    return sum(a0cv(i, tt) * a0A5(j, a0ci(i, tt)) for tt in range(a0cc(i)))
assert all(a0code(a0fi(i, t)) == hcode(hfi(oP() + (pof(0) + i), t)) for i in range(a0nf) for t in range(a0fc(i))) and psd(a0nf, lambda i, j: -(a0XX(i, j) + 1 / a0de * (a0FF(i, j) - 2 * a0XH(i, j))) - (lam(0) + tiny if i == j else 0))
# Left out here: 573 repetitive lines, which define a1n0, a1code, a1fr, a1vc, a1vg, a1va, a1fc, a1fv, a1fi, a1r1, a1r2, a1ms and more.

hvn = kn(0) + (kn(1) + (kn(2) + (kn(3) + 1)))
@table(hvn)
def hvc(e: Nat) -> Real:
    return lam(0) * kco(0, e) if e < kn(0) else lam(1) * kco(1, e - kn(0)) if e - kn(0) < kn(1) else lam(2) * kco(2, e - kn(0) - kn(1)) if e - kn(0) - kn(1) < kn(2) else lam(3) * kco(3, e - kn(0) - kn(1) - kn(2)) if e - kn(0) - kn(1) - kn(2) < kn(3) else dP() + dM()
@table(hvn)
def hvg(e: Nat) -> Real:
    return kex(0, e) if e < kn(0) else kex(1, e - kn(0)) if e - kn(0) < kn(1) else kex(2, e - kn(0) - kn(1)) if e - kn(0) - kn(1) < kn(2) else kex(3, e - kn(0) - kn(1) - kn(2)) if e - kn(0) - kn(1) - kn(2) < kn(3) else 0
def hva(e: Nat) -> Nat:
    return 0 if e < kn(0) else 1 if e - kn(0) < kn(1) else 2 if e - kn(0) - kn(1) < kn(2) else 3 if e - kn(0) - kn(1) - kn(2) < kn(3) else 0
hde = dM()
hnf = oP() + pof(4)
def hr1(i: Nat, j: Nat) -> Real: ...
def hr2(i: Nat, j: Nat) -> Real: ...
def hms(i: Nat) -> Real: ...
def hsc(i: Nat) -> Real: ...
def hwr(i: Nat) -> Real: ...
def hav(i: Nat, t: Nat) -> Real: ...
def hbv(i: Nat, t: Nat) -> Real: ...
def hcv(i: Nat, t: Nat) -> Real: ...
def hmi(i: Nat) -> Nat: ...
def hnsh() -> Nat: ...
def hsid(a: Nat) -> Nat: ...
def hst(a: Nat) -> Nat: ...
def hct(a: Nat) -> Nat: ...
def hown(i: Nat) -> Nat: ...
def hnsr() -> Nat: ...
def hnxr() -> Nat: ...
def hac(i: Nat) -> Nat: ...
def har(i: Nat, t: Nat) -> Nat: ...
def hbc(i: Nat) -> Nat: ...
def hbo(i: Nat) -> Nat: ...
def hcc(i: Nat) -> Nat: ...
def hci(i: Nat, t: Nat) -> Nat: ...
hn = hn0() + 1
hns = hnsr()
hnx = hnxr()
def hai(i: Nat, t: Nat) -> Nat:
    return min(har(i, t), hn0())
def hbi(i: Nat, t: Nat) -> Nat:
    return hbo(i) + t
def hw(i: Nat) -> Real:
    return hwr(i) * hsc(i)
def hd1(i: Nat, j: Nat) -> Real:
    return (hr1(max(i, j), min(i, j)) + hms(i) * hms(j) * hr1(max(hmi(i), hmi(j)), min(hmi(i), hmi(j)))) * (hsc(i) * hsc(j))
def hd2(i: Nat, j: Nat) -> Real:
    return (hr2(max(i, j), min(i, j)) + hms(i) * hms(j) * hr2(max(hmi(i), hmi(j)), min(hmi(i), hmi(j)))) * (hsc(i) * hsc(j))
@table(hvn, 3)
def hvC(e: Nat, k: Nat) -> Real:
    return cen(hva(e), k)
@table(trN(hvn))
def hwc(e: Nat) -> Real:
    return real(1 if thi(e) == tlo(e) else 2) * (hvc(thi(e)) * hvc(tlo(e))) * exp(-hvg(thi(e)) * pmix(hvg(thi(e)), hvg(tlo(e))) * cd2(hva(thi(e)), hva(tlo(e))))
@table(trN(hvn))
def hwg(e: Nat) -> Real:
    return hvg(thi(e)) + hvg(tlo(e))
@table(trN(hvn), 3)
def hwC(e: Nat, k: Nat) -> Real:
    return cen(hva(thi(e)), k) + pmix(hvg(thi(e)), hvg(tlo(e))) * (cen(hva(tlo(e)), k) - cen(hva(thi(e)), k))
def hbad(a: Nat, b: Nat, i0: Nat, ni: Nat, j0: Nat, nj: Nat) -> Nat:
    @table(hvn)
    def jvnu(e: Nat) -> Real:
        return (ex(a) + ex(b)) * hvg(e) / (ex(a) + ex(b) + hvg(e))
    @table(3, hvn)
    def jvX(k: Nat, e: Nat) -> Real:
        return PC(a, b, k) - hvC(e, k)
    @table(hvn)
    def jvW(e: Nat) -> Real:
        return WT(hvc(e), ex(a) + ex(b) + hvg(e), jvnu(e), jvX(0, e), jvX(1, e), jvX(2, e))
    @table(sL(a) + sL(b) + 2 + 1, hvn)
    def jvD0(t: Nat, e: Nat) -> Real:
        return jvW(e) * gd(t, jvnu(e), jvX(0, e))
    @table(sL(a) + sL(b) + 2 + 1, hvn)
    def jvD1(t: Nat, e: Nat) -> Real:
        return gd(t, jvnu(e), jvX(1, e))
    @table(sL(a) + sL(b) + 2 + 1, hvn)
    def jvD2(t: Nat, e: Nat) -> Real:
        return gd(t, jvnu(e), jvX(2, e))
    @table(sL(a) + sL(b) + 2 + 1, sL(a) + sL(b) + 2 + 1, hvn)
    def jvXY(t: Nat, u: Nat, e: Nat) -> Real:
        return jvD0(t, e) * jvD1(u, e) if t + u <= sL(a) + sL(b) + 2 else 0
    @table(sL(a) + sL(b) + 2 + 1, sL(a) + sL(b) + 2 + 1, sL(a) + sL(b) + 2 + 1)
    def jvRt(t: Nat, u: Nat, v: Nat) -> Real:
        return sum(jvXY(t, u, e) * jvD2(v, e) for e in range(hvn)) if t + u + v <= sL(a) + sL(b) + 2 else 0
    def jvR(t: Nat, u: Nat, v: Nat) -> Real:
        return jvRt(t, u, v) if t + u + v <= sL(a) + sL(b) + 2 else sum(R1(t, u, v, hvc(e), ex(a) + ex(b) + hvg(e), jvnu(e), jvX(0, e), jvX(1, e), jvX(2, e)) for e in range(hvn))
    def jvI(l0: Nat, l1: Nat, l2: Nat, m0: Nat, m1: Nat, m2: Nat) -> Real:
        return sum(EH(a, l0, b, m0, 0, t) * sum(EH(a, l1, b, m1, 1, u) * sum(EH(a, l2, b, m2, 2, v) * jvR(t, u, v) for v in range(l2 + m2 + 1)) for u in range(l1 + m1 + 1)) for t in range(l0 + m0 + 1))
    @table(trN(hvn))
    def jwnu(e: Nat) -> Real:
        return (ex(a) + ex(b)) * hwg(e) / (ex(a) + ex(b) + hwg(e))
    @table(3, trN(hvn))
    def jwX(k: Nat, e: Nat) -> Real:
        return PC(a, b, k) - hwC(e, k)
    @table(trN(hvn))
    def jwW(e: Nat) -> Real:
        return WT(hwc(e), ex(a) + ex(b) + hwg(e), jwnu(e), jwX(0, e), jwX(1, e), jwX(2, e))
    @table(sL(a) + sL(b) + 1, trN(hvn))
    def jwD0(t: Nat, e: Nat) -> Real:
        return jwW(e) * gd(t, jwnu(e), jwX(0, e))
    @table(sL(a) + sL(b) + 1, trN(hvn))
    def jwD1(t: Nat, e: Nat) -> Real:
        return gd(t, jwnu(e), jwX(1, e))
    @table(sL(a) + sL(b) + 1, trN(hvn))
    def jwD2(t: Nat, e: Nat) -> Real:
        return gd(t, jwnu(e), jwX(2, e))
    @table(sL(a) + sL(b) + 1, sL(a) + sL(b) + 1, trN(hvn))
    def jwXY(t: Nat, u: Nat, e: Nat) -> Real:
        return jwD0(t, e) * jwD1(u, e) if t + u <= sL(a) + sL(b) else 0
    @table(sL(a) + sL(b) + 1, sL(a) + sL(b) + 1, sL(a) + sL(b) + 1)
    def jwRt(t: Nat, u: Nat, v: Nat) -> Real:
        return sum(jwXY(t, u, e) * jwD2(v, e) for e in range(trN(hvn))) if t + u + v <= sL(a) + sL(b) else 0
    def jwR(t: Nat, u: Nat, v: Nat) -> Real:
        return jwRt(t, u, v) if t + u + v <= sL(a) + sL(b) else sum(R1(t, u, v, hwc(e), ex(a) + ex(b) + hwg(e), jwnu(e), jwX(0, e), jwX(1, e), jwX(2, e)) for e in range(trN(hvn)))
    def jwI(l0: Nat, l1: Nat, l2: Nat, m0: Nat, m1: Nat, m2: Nat) -> Real:
        return sum(EH(a, l0, b, m0, 0, t) * sum(EH(a, l1, b, m1, 1, u) * sum(EH(a, l2, b, m2, 2, v) * jwR(t, u, v) for v in range(l2 + m2 + 1)) for u in range(l1 + m1 + 1)) for t in range(l0 + m0 + 1))
    def jH(l0: Nat, l1: Nat, l2: Nat, m0: Nat, m1: Nat, m2: Nat) -> Real:
        return KE(a, l0, l1, l2, b, m0, m1, m2) + jvI(l0, l1, l2, m0, m1, m2)
    def jK(l0: Nat, l1: Nat, l2: Nat, m0: Nat, m1: Nat, m2: Nat) -> Real:
        return (ex(a) * (2 * real(l0 + l1 + l2) + 3) * jH(l0, l1, l2, m0, m1, m2) - 2 * ex(a) ** 2 * (jH(l0 + 2, l1, l2, m0, m1, m2) + jH(l0, l1 + 2, l2, m0, m1, m2) + jH(l0, l1, l2 + 2, m0, m1, m2)) - (hl(l0) * jH(l0 - 2, l1, l2, m0, m1, m2) + hl(l1) * jH(l0, l1 - 2, l2, m0, m1, m2) + hl(l2) * jH(l0, l1, l2 - 2, m0, m1, m2))) + ((ex(b) * (2 * real(m0 + m1 + m2) + 3) * jvI(l0, l1, l2, m0, m1, m2) - 2 * ex(b) ** 2 * (jvI(l0, l1, l2, m0 + 2, m1, m2) + jvI(l0, l1, l2, m0, m1 + 2, m2) + jvI(l0, l1, l2, m0, m1, m2 + 2)) - (hl(m0) * jvI(l0, l1, l2, m0 - 2, m1, m2) + hl(m1) * jvI(l0, l1, l2, m0, m1 - 2, m2) + hl(m2) * jvI(l0, l1, l2, m0, m1, m2 - 2))) + jwI(l0, l1, l2, m0, m1, m2))
    def jB(i: Nat, j: Nat) -> Nat:
        return 0 if abs(jK(cl(hcode(i), 0), cl(hcode(i), 1), cl(hcode(i), 2), cl(hcode(j), 0), cl(hcode(j), 1), cl(hcode(j), 2)) - hd2(i, j)) <= epsH * (hw(i) * hw(j)) and abs(jH(cl(hcode(i), 0), cl(hcode(i), 1), cl(hcode(i), 2), cl(hcode(j), 0), cl(hcode(j), 1), cl(hcode(j), 2)) - hd1(i, j)) <= min(epsH * (hw(i) * hsc(j)), epsH * (hw(j) * hsc(i))) else 1
    return sum(jB(i0 + i, j0 + j) for i in range(ni) for j in range(nj))
assert all(hown(i) < hnsh() and hst(hown(i)) <= i and i < hst(hown(i)) + hct(hown(i)) and hsid(hown(i)) == hcode(i) // 512 for i in range(hn)) and all(hbad(hsid(a), hsid(b), hst(a), hct(a), hst(b), hct(b)) == 0 for a in range(hnsh()) for b in range(a + 1))
@table(hn, hn)
def hS(i: Nat, j: Nat) -> Real:
    return OVc(hcode(i), hcode(j))
@table(hn, hn)
def hD(i: Nat, j: Nat) -> Real:
    return hd1(i, j)
def hA(i: Nat, j: Nat) -> Real:
    return 1 / hde * hd2(i, j) + -1 * hd1(i, j) + epsH * hn * (2 * (1 / hde) + 2) * (hw(i) ** 2 + hde * hsc(i) ** 2 if i == j else 0)
@table(hn, hn)
def hSr(i: Nat, j: Nat) -> Real:
    return hS(i, j) + epsH * hn * (hsc(i) ** 2 if i == j else 0)
@table(hnf, hn)
def hSf(j: Nat, i: Nat) -> Real:
    return sum(hfv(j, tt) * hS(i, hfi(j, tt)) for tt in range(hfc(j)))
@table(hnf, hn)
def hRf(j: Nat, i: Nat) -> Real:
    return sum(hfv(j, tt) * hSr(i, hfi(j, tt)) for tt in range(hfc(j)))
@table(hnf, hn)
def hDf(j: Nat, i: Nat) -> Real:
    return sum(hfv(j, tt) * hD(i, hfi(j, tt)) for tt in range(hfc(j)))
@table(hnf, hnf)
def hFF(i: Nat, j: Nat) -> Real:
    return sum(hfv(i, tt) * hRf(j, hfi(i, tt)) for tt in range(hfc(i)))
@table(hnf, hnf)
def hFO(i: Nat, j: Nat) -> Real:
    return sum(hfv(i, tt) * hSf(j, hfi(i, tt)) for tt in range(hfc(i)))
@table(hnf, hns)
def hXS1(j: Nat, i: Nat) -> Real:
    return sum(hav(i, tt) * hSf(j, hai(i, tt)) for tt in range(hac(i)))
@table(hnf, hnx)
def hXS2(j: Nat, i: Nat) -> Real:
    return sum(hbv(i, tt) * hXS1(j, hbi(i, tt)) for tt in range(hbc(i)))
@table(hnf, hnf)
def hXS(i: Nat, j: Nat) -> Real:
    return sum(hcv(i, tt) * hXS2(j, hci(i, tt)) for tt in range(hcc(i)))
@table(hnf, hns)
def hXH1(j: Nat, i: Nat) -> Real:
    return sum(hav(i, tt) * hDf(j, hai(i, tt)) for tt in range(hac(i)))
@table(hnf, hnx)
def hXH2(j: Nat, i: Nat) -> Real:
    return sum(hbv(i, tt) * hXH1(j, hbi(i, tt)) for tt in range(hbc(i)))
@table(hnf, hnf)
def hXH(i: Nat, j: Nat) -> Real:
    return sum(hcv(i, tt) * hXH2(j, hci(i, tt)) for tt in range(hcc(i)))
def hA1(j: Nat, i: Nat) -> Real:
    return sum(hav(j, tt) * hA(i, hai(j, tt)) for tt in range(hac(j)))
@table(hns, hns)
def hA2(i: Nat, j: Nat) -> Real:
    return sum(hav(i, tt) * hA1(j, hai(i, tt)) for tt in range(hac(i)))
@table(hnx, hns)
def hA3(j: Nat, i: Nat) -> Real:
    return sum(hbv(j, tt) * hA2(i, hbi(j, tt)) for tt in range(hbc(j)))
@table(hnx, hnx)
def hA4(j: Nat, i: Nat) -> Real:
    return sum(hbv(i, tt) * hA3(j, hbi(i, tt)) for tt in range(hbc(i)))
def hA5(j: Nat, i: Nat) -> Real:
    return sum(hcv(j, tt) * hA4(hci(j, tt), i) for tt in range(hcc(j)))
@table(hnf, hnf)
def hXX(i: Nat, j: Nat) -> Real:
    return sum(hcv(i, tt) * hA5(j, hci(i, tt)) for tt in range(hcc(i)))
def greg(i: Nat) -> Real: ...
@table(hnf, pof(4))
def GZ(j: Nat, p: Nat) -> Real:
    return 1 / hde * (2 * hXH(j, oP() + p) - hFF(j, oP() + p) - hFF(oP() + p, j) + sum(hXS(j, oP() + q) * hFF(oP() + p, oP() + q) for q in range(pof(4)))) - hXS(j, oP() + p)
@table(hnf, hnf)
def GG0(i: Nat, j: Nat) -> Real:
    return hXX(i, j) + 1 / hde * (hFF(i, j) - 2 * hXH(i, j)) + 2 * hXS(i, j) + sum(hXS(i, oP() + p) * GZ(j, p) for p in range(pof(4)))
@table(hnf, hnf)
def GG(i: Nat, j: Nat) -> Real:
    return real(1) / 2 * (GG0(i, j) + GG0(j, i)) + (abs(greg(i)) if i == j else 0)


def tv(m: Nat, t: Nat) -> Real: ...
def Jv(r: Nat, t: Nat) -> Real: ...
def Kv(i: Nat, t: Nat) -> Real: ...
def Jd(r: Nat) -> Real: ...
def epsU() -> Real: ...
def epsW() -> Real: ...
def lnsh() -> Nat: ...
def loff() -> Nat: ...
def lLm(u: Nat, v: Nat) -> Nat: ...
def nd() -> Nat: ...
def dfa(d: Nat) -> Nat: ...
def dfb(d: Nat) -> Nat: ...
def tc(m: Nat) -> Nat: ...
def to(m: Nat) -> Nat: ...
def pw(i: Nat) -> Nat: ...
def Jc(r: Nat) -> Nat: ...
def Ji(r: Nat, t: Nat) -> Nat: ...
def Kc(i: Nat) -> Nat: ...
def Ki(i: Nat, t: Nat) -> Nat: ...
def nB() -> Nat: ...
def lzm(p: Nat) -> Nat: ...
@table(lnao())
def lzp(p: Nat) -> Nat:
    return cl(loi(p, 0), 2)
@table(lnao())
def lzb(p: Nat) -> Nat:
    return sum(0 if mok(loi(lzm(p), t), loi(p, t)) == 1 and lov(lzm(p), t) == lov(p, t) and cl(loi(lzm(p), t), 2) == lzp(p) else 1 for t in range(loc(p))) if loc(lzm(p)) == loc(p) else 1
@table(trN(lnao()))
def lzu(u: Nat) -> Nat:
    return tri(lzm(thi(u)), lzm(tlo(u)))
def lzk(u: Nat, v: Nat) -> Nat:
    return 1 if max(lzu(u), lzu(v)) * 20000 + min(lzu(u), lzu(v)) < max(u, v) * 20000 + min(u, v) else 0
def lgc(i: Nat) -> Nat:
    return lM
def lgi(i: Nat, t: Nat) -> Nat:
    return t
@table(lM, lM)
def lgv(i: Nat, t: Nat) -> Real:
    return lU(i, t)
@table(trN(lnsh()), trN(lnsh()), 17)
def lFt(u: Nat, v: Nat, n: Nat) -> Real:
    return FS(5, loff() + thi(u), loff() + tlo(u), loff() + thi(v), loff() + tlo(v), n) if v <= u and n < lLm(u, v) else 0
def lFl(a: Nat, b: Nat, c: Nat, d: Nat, n: Nat) -> Real:
    u = tri(a - loff(), b - loff())
    v = tri(c - loff(), d - loff())
    return lFt(max(u, v), min(u, v), n) if loff() <= a and loff() <= b and loff() <= c and loff() <= d and n < lLm(max(u, v), min(u, v)) else FS(5, a, b, c, d, n)
# Left out here: 34 repetitive lines, which define lerj, leri.

def le1(a: Nat, b: Nat, c: Nat, l: Nat) -> Real:
    return sum(lov(l, tt) * leri(a, b, c, loi(l, tt)) for tt in range(loc(l)))
def le2(a: Nat, b: Nat, k: Nat, l: Nat) -> Real:
    return sum(lov(k, tt) * le1(a, b, loi(k, tt), l) for tt in range(loc(k)))
def le3(a: Nat, j: Nat, k: Nat, l: Nat) -> Real:
    return sum(lov(j, tt) * le2(a, loi(j, tt), k, l) for tt in range(loc(j)))
def le4(u: Nat, v: Nat) -> Real:
    return sum(lov(thi(u), tt) * le3(loi(thi(u), tt), tlo(u), thi(v), tlo(v)) for tt in range(loc(thi(u)))) if v <= u else 0
@table(trN(lnao()), trN(lnao()))
def le6(u: Nat, v: Nat) -> Real:
    return le4(u, v) if lzk(u, v) == 0 else 0
def le7(u: Nat, v: Nat) -> Real:
    return le6(max(u, v), min(u, v)) if lzk(max(u, v), min(u, v)) == 0 else le4(max(u, v), min(u, v))
def le5(u: Nat, v: Nat) -> Real:
    return sgn(lzp(thi(u)) + lzp(tlo(u)) + lzp(thi(v)) + lzp(tlo(v)), le7(lzu(u), lzu(v))) if lzk(u, v) == 1 and lzb(thi(u)) == 0 and lzb(tlo(u)) == 0 and lzb(thi(v)) == 0 and lzb(tlo(v)) == 0 else le7(u, v)
@table(trN(lnao()), trN(lnao()))
def le8(u: Nat, v: Nat) -> Real:
    return le5(u, v)
@table(trN(lnao()), lM, lnao())
def lp1(u: Nat, k: Nat, r: Nat) -> Real:
    return sum(lmv(k, tt) * le8(u, tri(r, lmi(k, tt))) for tt in range(lmc(k)))
@table(trN(lM), trN(lnao()))
def lp2(z: Nat, u: Nat) -> Real:
    return sum(lmv(thi(z), tt) * lp1(u, tlo(z), lmi(thi(z), tt)) for tt in range(lmc(thi(z))))
@table(trN(lM), lM, lnao())
def lp3(u: Nat, k: Nat, r: Nat) -> Real:
    return sum(lmv(k, tt) * lp2(u, tri(r, lmi(k, tt))) for tt in range(lmc(k)))
@table(trN(lM), trN(lM))
def lp4(z: Nat, u: Nat) -> Real:
    return sum(lmv(thi(z), tt) * lp3(u, tlo(z), lmi(thi(z), tt)) for tt in range(lmc(thi(z))))
@table(trN(lM), lM, lM)
def lq1(u: Nat, k: Nat, r: Nat) -> Real:
    return sum(lgv(k, tt) * lp4(u, tri(r, lgi(k, tt))) for tt in range(lgc(k)))
@table(trN(lM), trN(lM))
def lq2(z: Nat, u: Nat) -> Real:
    return sum(lgv(thi(z), tt) * lq1(u, tlo(z), lgi(thi(z), tt)) for tt in range(lgc(thi(z))))
@table(trN(lM), lM, lM)
def lq3(u: Nat, k: Nat, r: Nat) -> Real:
    return sum(lgv(k, tt) * lq2(u, tri(r, lgi(k, tt))) for tt in range(lgc(k)))
@table(trN(lM), trN(lM))
def lq4(z: Nat, u: Nat) -> Real:
    return sum(lgv(thi(z), tt) * lq3(u, tlo(z), lgi(thi(z), tt)) for tt in range(lgc(thi(z))))
M2 = lM * lM
nT = M2 + 100
def ti(m: Nat, t: Nat) -> Nat:
    return to(m) + t
@table(nd())
def dca(d: Nat) -> Nat:
    return hcode(hfi(dfa(d), 0))
@table(nd())
def dcb(d: Nat) -> Nat:
    return hcode(hfi(dfb(d), 0))
def MX0(d: Nat, c: Nat, q: Nat) -> Real:
    return sum(lov(q, tt) * leri(dca(d), c, dcb(d), loi(q, tt)) for tt in range(loc(q)))
def MXa(p: Nat, q: Nat, d: Nat) -> Real:
    return sum(lov(p, tt) * MX0(d, loi(p, tt), q) for tt in range(loc(p)))
def dzm(d: Nat) -> Nat: ...
@table(nd())
def dzo(d: Nat) -> Nat:
    return 1 if mok(dca(dzm(d)), dca(d)) == 1 and mok(dcb(dzm(d)), dcb(d)) == 1 else 0
def MXk(p: Nat, q: Nat, d: Nat) -> Nat:
    return 1 if (dzm(d) * 1000 + lzm(p)) * 1000 + lzm(q) < (d * 1000 + p) * 1000 + q else 0
@table(lnao(), lnao(), nd())
def MXb(p: Nat, q: Nat, d: Nat) -> Real:
    return MXa(p, q, d) if MXk(p, q, d) == 0 else 0
def MXc(p: Nat, q: Nat, d: Nat) -> Real:
    return MXb(p, q, d) if MXk(p, q, d) == 0 else MXa(p, q, d)
def MX(p: Nat, q: Nat, d: Nat) -> Real:
    return sgn(cl(dca(dzm(d)), 2) + lzp(p) + cl(dcb(dzm(d)), 2) + lzp(q), MXc(lzm(p), lzm(q), dzm(d))) if MXk(p, q, d) == 1 and dzo(d) == 1 and lzb(p) == 0 and lzb(q) == 0 else MXc(p, q, d)
@table(100, nd())
def tz(m: Nat, t: Nat) -> Nat:
    return 1 if t < tc(m) and tv(m, t) == 0 else 0
@table(lnao(), lnao(), 100)
def MX1(p: Nat, q: Nat, m: Nat) -> Real:
    return sum(0 if tz(m, t) == 1 else tv(m, t) * MX(p, q, ti(m, t)) for t in range(tc(m)))
@table(lnao(), lM, 100)
def MX2(p: Nat, q: Nat, m: Nat) -> Real:
    return sum(lmv(q, tt) * MX1(p, lmi(q, tt), m) for tt in range(lmc(q)))
@table(lM, lM, 100)
def MX3(p: Nat, q: Nat, m: Nat) -> Real:
    return sum(lmv(p, tt) * MX2(lmi(p, tt), q, m) for tt in range(lmc(p)))
@table(lM, lM, 100)
def MX4(p: Nat, q: Nat, m: Nat) -> Real:
    return sum(lgv(q, tt) * MX3(p, lgi(q, tt), m) for tt in range(lgc(q)))
@table(lM, lM, 100)
def MX5(p: Nat, q: Nat, m: Nat) -> Real:
    return sum(lgv(p, tt) * MX4(lgi(p, tt), q, m) for tt in range(lgc(p)))
@table(nd(), nd() + 1)
def GDt(d: Nat, e: Nat) -> Real:
    return leri(dca(d), dca(e), dcb(d), dcb(e)) if e <= d else leri(dca(d), dcb(e - 1), dcb(d), dca(e - 1))
@table(nd(), 100)
def GD1(d: Nat, m: Nat) -> Real:
    return sum(tv(m, tt) * GDt(max(d, ti(m, tt)), min(d, ti(m, tt))) for tt in range(tc(m)))
@table(nd(), 100)
def GX1(d: Nat, m: Nat) -> Real:
    return sum(tv(m, tt) * GDt(min(d, ti(m, tt)), max(d, ti(m, tt)) + 1) for tt in range(tc(m)))
@table(100, 100)
def GD2(k: Nat, m: Nat) -> Real:
    return sum(tv(k, tt) * GD1(ti(k, tt), m) for tt in range(tc(k)))
@table(100, 100)
def GX2(k: Nat, m: Nat) -> Real:
    return sum(tv(k, tt) * GX1(ti(k, tt), m) for tt in range(tc(k)))
def UM(i: Nat, j: Nat) -> Real:
    return MX5(j // lM, j % lM, i - M2) + MX5(j % lM, j // lM, pw(i) - M2)
def UE(i: Nat, j: Nat) -> Real:
    return (lq4(tri(i // lM, j // lM), tri(i % lM, j % lM)) if j < M2 else UM(j, i)) if i < M2 else UM(i, j) if j < M2 else GD2(i - M2, j - M2) + GD2(pw(i) - M2, pw(j) - M2) + GX2(i - M2, pw(j) - M2) + GX2(pw(i) - M2, j - M2)
def UJ1(i: Nat, s: Nat) -> Real:
    return sum(Jv(s, tt) * UE(i, Ji(s, tt)) for tt in range(Jc(s)))
@table(4 * nB(), 4 * nB())
def UJ(r: Nat, s: Nat) -> Real:
    return sum(Jv(r, tt) * UJ1(Ji(r, tt), s) for tt in range(Jc(r)))
@table(4, nB(), nB())
def UB(c: Nat, r: Nat, s: Nat) -> Real:
    return real(1) / 2 * (UJ(c * nB() + r, c * nB() + s) + UJ(c * nB() + s, c * nB() + r)) + epsU() * kdn(r, s)
assert all(pw(i) < nT and pw(pw(i)) == i and (i < M2 and pw(i) < M2 and pw(i) // lM == i % lM and pw(i) % lM == i // lM or M2 <= i and M2 <= pw(i)) for i in range(nT))
assert all(Ji(r, t) < nT for r in range(4 * nB()) for t in range(Jc(r))) and all(Ki(i, t) < 4 * nB() for i in range(nT) for t in range(Kc(i))) and all(sum(Jv(r, t) * kdn(i, Ji(r, t)) for t in range(Jc(r))) == sum(Kv(i, t) * kdn(r, Ki(i, t)) for t in range(Kc(i))) for r in range(4 * nB()) for i in range(nT))
assert psd(4 * nB(), lambda r, s: (UB(r // nB(), r % nB(), s % nB()) if r // nB() == s // nB() else 0) - UJ(r, s))
assert all(psd(nB(), lambda r, s: UB(c, r, s) - (tiny if r == s else 0)) for c in range(4))

def g0xAd(c: Nat, a: Nat) -> Real: ...
def g0xLd(a: Nat, c: Nat) -> Real: ...
def g0xR(c: Nat) -> Real: ...
def g0xmb(z: Nat, c: Nat) -> Real: ...
def g0xsg() -> Real: ...
def g0xC(i: Nat, p: Nat) -> Real: ...
def g0xng() -> Nat: ...
def g0xgo() -> Nat: ...
def g0xnd() -> Nat: ...
def g0xdo() -> Nat: ...
def g0xla(d: Nat) -> Nat: ...
def g0xlb(d: Nat) -> Nat: ...
def g0xuse(i: Nat, j: Nat) -> Nat: ...
def g0xpk(i: Nat, j: Nat) -> Nat: ...
def g0xpc(c: Nat) -> Nat: ...
def g0xpa(a: Nat) -> Nat: ...
g0xne = lM + g0xng()
def g0xix(a: Nat) -> Nat:
    return a if a < lM else g0xgo() + a
def g0xiv(i: Nat) -> Nat:
    return i if i < lM else i - g0xgo() if g0xgo() + lM <= i else g0xne
@table(5, 5)
def g0xW(i: Nat, j: Nat) -> Real:
    return 0 if j < i else sum(g0xC(j, p) * sum(hFO(p, q) * g0xC(i, q) for q in range(lM)) for p in range(lM)) - sum(g0xW(k, j) * g0xW(k, i) / g0xW(k, k) for k in range(i))
@table(5, lM)
def g0xU(i: Nat, p: Nat) -> Real:
    return (g0xC(i, p) - sum(g0xW(k, i) / sqrt(g0xW(k, k)) * g0xU(k, p) for k in range(i))) / sqrt(g0xW(i, i))
assert all(0 < g0xW(i, i) for i in range(5))
assert 0 < g0xsg() and all(g0xix(a) < hnf and g0xiv(g0xix(a)) == a for a in range(g0xne)) and all(g0xne <= g0xiv(i) or g0xix(g0xiv(i)) == i for i in range(hnf)) and all(tc(0 + 5 * i + j) == g0xnd() and to(0 + 5 * i + j) == g0xdo() and pw(M2 + (0 + 5 * i + j)) == M2 + (0 + 5 * j + i) for i in range(5) for j in range(5)) and all(g0xla(d) < g0xne and g0xlb(d) < g0xne and dfa(g0xdo() + d) == g0xix(g0xla(d)) and dfb(g0xdo() + d) == g0xix(g0xlb(d)) and hfc(g0xix(g0xla(d))) == 1 and hfc(g0xix(g0xlb(d))) == 1 and hfv(g0xix(g0xla(d)), 0) == 1 and hfv(g0xix(g0xlb(d)), 0) == 1 for d in range(g0xnd()))
@table(5, g0xne)
def g0xUe(i: Nat, a: Nat) -> Real:
    return g0xU(i, a) if a < lM else 0
@table(g0xne, g0xne)
def g0xS(a: Nat, b: Nat) -> Real:
    return hFO(g0xix(a), g0xix(b))
@table(g0xne, g0xne)
def g0xhit(a: Nat, b: Nat) -> Nat:
    return sum(1 if a == g0xla(d) and b == g0xlb(d) else 0 for d in range(g0xnd()))
@table(5, 5, g0xne, g0xne)
def g0xt(i: Nat, j: Nat, a: Nat, b: Nat) -> Real:
    return 0 if g0xhit(a, b) == 0 else sum(tv(0 + 5 * i + j, d) if a == g0xla(d) and b == g0xlb(d) else 0 for d in range(g0xnd()))
@table(g0xne)
def g0xrt(c: Nat) -> Real:
    return sqrt(g0xR(c))
@table(g0xng(), g0xne)
def g0xX(c: Nat, a: Nat) -> Real:
    return g0xrt(lM + c) * g0xLd(a, lM + c)
@table(5, 5, g0xne, g0xng())
def g0xF1(i: Nat, j: Nat, d: Nat, a: Nat) -> Real:
    return 0 if g0xuse(i, j) == 0 or (g0xpk(i, j) + g0xpc(d) + g0xpa(lM + a)) % 2 == 1 else sum((g0xt(i, j, lM + a, lM + b) + g0xt(j, i, lM + b, lM + a)) * g0xAd(d, b) if g0xhit(lM + a, lM + b) + g0xhit(lM + b, lM + a) > 0 else 0 for b in range(g0xng()))
def g0xSm(i: Nat, j: Nat, c: Nat, d: Nat) -> Real:
    return g0xsg() / (1 + 0.1 / (g0xR(lM + c) + g0xR(d))) if i + j == 0 and g0xmb(1, d) < 3 else 0
@table(5, 5, g0xng(), g0xne)
def g0xF2(i: Nat, j: Nat, c: Nat, d: Nat) -> Real:
    return 0 if g0xuse(i, j) == 0 or (g0xpk(i, j) + g0xpc(d) + g0xpc(lM + c)) % 2 == 1 else sum(g0xAd(lM + c, a) * g0xF1(i, j, d, a) for a in range(g0xng())) * g0xrt(lM + c) / g0xmb(min(i + j, 1), d) / (g0xR(lM + c) / g0xmb(min(i + j, 1), d) + g0xR(d) / g0xmb(min(i + j, 1), lM + c) + g0xSm(i, j, c, d))
@table(5, 5, g0xng(), g0xne)
def g0xff(i: Nat, j: Nat, c: Nat, a: Nat) -> Real:
    return 0 if g0xuse(i, j) == 0 or (g0xpk(i, j) + g0xpa(a) + g0xpc(lM + c)) % 2 == 1 else sum(g0xF2(i, j, c, d) * g0xLd(a, d) for d in range(g0xne))
@table(g0xng(), g0xne)
def g0xs0(c: Nat, d: Nat) -> Real:
    return g0xF2(0, 0, c, d) * g0xmb(0, d) * g0xSm(0, 0, c, d) / (g0xR(lM + c) + g0xR(d))
@table(g0xng(), g0xne)
def g0xs(c: Nat, a: Nat) -> Real:
    return sum(g0xs0(c, d) * g0xLd(a, d) for d in range(g0xne))
@table(5, 5, g0xne, g0xne)
def g0xrep(i: Nat, j: Nat, a: Nat, b: Nat) -> Real:
    return 0 if g0xuse(i, j) == 0 else sum(g0xX(c, a) * g0xff(i, j, c, b) for c in range(g0xng()))
@table(5, 5, g0xng(), g0xne)
def g0xfS(i: Nat, j: Nat, c: Nat, a: Nat) -> Real:
    return 0 if g0xuse(i, j) == 0 else sum(g0xff(i, j, c, b) * g0xS(a, b) for b in range(g0xne))
@table(5, 5, 5, 5)
def g0xG(i: Nat, j: Nat, k: Nat, l: Nat) -> Real:
    return sum(g0xff(i, j, c, a) * g0xfS(k, l, c, a) for c in range(g0xng()) for a in range(g0xne))
@table(g0xne, g0xne)
def g0xSF(a: Nat, b: Nat) -> Real:
    return sum(g0xX(c, a) * g0xs(c, b) for c in range(g0xng()))
@table(g0xne, g0xne)
def g0xOm(a: Nat, b: Nat) -> Real:
    return g0xsg() * (g0xUe(0, a) * g0xUe(0, b)) + (g0xSF(a, b) + g0xSF(b, a))
@table(g0xne, g0xne)
def g0xO1(c: Nat, b: Nat) -> Real:
    return sum(g0xS(c, d) * g0xOm(d, b) for d in range(g0xne))
@table(g0xne, g0xne)
def g0xOO(a: Nat, b: Nat) -> Real:
    return sum(g0xOm(c, a) * g0xO1(c, b) for c in range(g0xne))
g0xkap = sum(g0xs(c, a) * sum(g0xs(c, b) * g0xS(a, b) for b in range(g0xne)) for c in range(g0xng()) for a in range(g0xne))
def g0xDm(i: Nat, j: Nat, a: Nat, b: Nat) -> Real:
    return g0xt(i, j, a, b) + g0xt(j, i, b, a) - (g0xrep(i, j, a, b) + g0xrep(j, i, b, a)) - sum(g0xG(i, j, k, l) * (g0xUe(k, a) * g0xUe(l, b)) for k in range(5) for l in range(5)) - kdn(i, 0) * kdn(j, 0) * (g0xsg() / 2 * (g0xUe(0, a) * g0xUe(0, b)) + (g0xSF(a, b) + g0xSF(b, a)))
@table(5, 5, lM, lM)
def g0xY(i: Nat, j: Nat, a: Nat, b: Nat) -> Real:
    return -g0xDm(i, j, a, b)
@table(g0xne)
def g0xnr(a: Nat) -> Real:
    return sqrt(g0xS(a, a))
g0xerr = show(sum(abs(g0xDm(i, j, a, b) + (g0xY(i, j, a, b) if a < lM and b < lM else 0)) * (4 * (g0xnr(a) * g0xnr(b))) for i in range(5) for j in range(5) for a in range(g0xne) for b in range(g0xne)))
g0xc = show(sum(g0xOO(a, b) * g0xS(a, b) for a in range(g0xne) for b in range(g0xne)) / g0xsg() + g0xerr)
def g0xwa(c: Nat, i: Nat, j: Nat) -> Real: ...
def g0xwb(c: Nat, i: Nat, j: Nat) -> Real: ...
def g0xal(c: Nat, i: Nat, j: Nat) -> Real:
    return abs(g0xwa(c, i, j)) + tiny
def g0xbe(c: Nat, i: Nat, j: Nat) -> Real:
    return abs(g0xwb(c, i, j)) + tiny
@table(5, 5, g0xng())
def g0xk1(i: Nat, j: Nat, c: Nat) -> Real:
    return (sum(g0xal(c, i, k) for k in range(5)) + sum(g0xbe(c, i, k) for k in range(5)) + (sum(g0xal(c, k, j) for k in range(5)) + sum(tiny for k in range(5)))) / g0xal(c, i, j) - 1
@table(5, 5, g0xng())
def g0xk2(i: Nat, j: Nat, c: Nat) -> Real:
    return (sum(g0xal(c, i, k) for k in range(5)) + sum(g0xbe(c, i, k) for k in range(5))) / g0xbe(c, i, j) - real(1) / 2
@table(5, 5, g0xne, g0xng())
def g0xf2(i: Nat, j: Nat, b: Nat, c: Nat) -> Real:
    return g0xk1(i, j, c) * g0xff(i, j, c, b) + (g0xk2(i, j, c) + g0xk2(j, i, c)) * (g0xff(i, j, c, b) - g0xff(j, i, c, b))
@table(g0xne, g0xne)
def g0xm(a: Nat, b: Nat) -> Real:
    return (1 + 4 * g0xkap / g0xsg()) * sum(g0xX(c, a) * g0xX(c, b) for c in range(g0xng())) + sum(0 if g0xuse(i, j) == 0 else sum(g0xff(i, j, c, a) * g0xf2(i, j, b, c) for c in range(g0xng())) for i in range(5) for j in range(5)) - g0xOO(a, b) / g0xsg()
def g0xme(i: Nat, j: Nat) -> Real:
    return g0xm(g0xiv(i), g0xiv(j)) if g0xiv(i) < g0xne and g0xiv(j) < g0xne else 0
@table(nT, 5, 5)
def g0xXv(x: Nat, i: Nat, j: Nat) -> Real:
    return g0xU(i, x // lM) * g0xU(j, x % lM) if x < M2 else 0
@table(nT, 5, 5)
def g0xYv(x: Nat, i: Nat, j: Nat) -> Real:
    return kdn(x, M2 + (0 + 5 * i + j)) + (g0xY(i, j, x // lM, x % lM) if x < M2 else 0)
def g0xWe(x: Nat, y: Nat) -> Real:
    return sum(g0xXv(x, i, j) * g0xYv(y, i, j) for i in range(5) for j in range(5))
def g1xAd(c: Nat, a: Nat) -> Real: ...
def g1xLd(a: Nat, c: Nat) -> Real: ...
def g1xR(c: Nat) -> Real: ...
def g1xmb(z: Nat, c: Nat) -> Real: ...
def g1xsg() -> Real: ...
def g1xC(i: Nat, p: Nat) -> Real: ...
def g1xng() -> Nat: ...
def g1xgo() -> Nat: ...
def g1xnd() -> Nat: ...
def g1xdo() -> Nat: ...
def g1xla(d: Nat) -> Nat: ...
def g1xlb(d: Nat) -> Nat: ...
def g1xuse(i: Nat, j: Nat) -> Nat: ...
def g1xpk(i: Nat, j: Nat) -> Nat: ...
def g1xpc(c: Nat) -> Nat: ...
def g1xpa(a: Nat) -> Nat: ...
g1xne = lM + g1xng()
def g1xix(a: Nat) -> Nat:
    return a if a < lM else g1xgo() + a
def g1xiv(i: Nat) -> Nat:
    return i if i < lM else i - g1xgo() if g1xgo() + lM <= i else g1xne
@table(5, 5)
def g1xW(i: Nat, j: Nat) -> Real:
    return 0 if j < i else sum(g1xC(j, p) * sum(hFO(p, q) * g1xC(i, q) for q in range(lM)) for p in range(lM)) - sum(g1xW(k, j) * g1xW(k, i) / g1xW(k, k) for k in range(i))
@table(5, lM)
def g1xU(i: Nat, p: Nat) -> Real:
    return (g1xC(i, p) - sum(g1xW(k, i) / sqrt(g1xW(k, k)) * g1xU(k, p) for k in range(i))) / sqrt(g1xW(i, i))
assert all(0 < g1xW(i, i) for i in range(5))
assert 0 < g1xsg() and all(g1xix(a) < hnf and g1xiv(g1xix(a)) == a for a in range(g1xne)) and all(g1xne <= g1xiv(i) or g1xix(g1xiv(i)) == i for i in range(hnf)) and all(tc(25 + 5 * i + j) == g1xnd() and to(25 + 5 * i + j) == g1xdo() and pw(M2 + (25 + 5 * i + j)) == M2 + (25 + 5 * j + i) for i in range(5) for j in range(5)) and all(g1xla(d) < g1xne and g1xlb(d) < g1xne and dfa(g1xdo() + d) == g1xix(g1xla(d)) and dfb(g1xdo() + d) == g1xix(g1xlb(d)) and hfc(g1xix(g1xla(d))) == 1 and hfc(g1xix(g1xlb(d))) == 1 and hfv(g1xix(g1xla(d)), 0) == 1 and hfv(g1xix(g1xlb(d)), 0) == 1 for d in range(g1xnd()))
@table(5, g1xne)
def g1xUe(i: Nat, a: Nat) -> Real:
    return g1xU(i, a) if a < lM else 0
@table(g1xne, g1xne)
def g1xS(a: Nat, b: Nat) -> Real:
    return hFO(g1xix(a), g1xix(b))
@table(g1xne, g1xne)
def g1xhit(a: Nat, b: Nat) -> Nat:
    return sum(1 if a == g1xla(d) and b == g1xlb(d) else 0 for d in range(g1xnd()))
@table(5, 5, g1xne, g1xne)
def g1xt(i: Nat, j: Nat, a: Nat, b: Nat) -> Real:
    return 0 if g1xhit(a, b) == 0 else sum(tv(25 + 5 * i + j, d) if a == g1xla(d) and b == g1xlb(d) else 0 for d in range(g1xnd()))
@table(g1xne)
def g1xrt(c: Nat) -> Real:
    return sqrt(g1xR(c))
@table(g1xng(), g1xne)
def g1xX(c: Nat, a: Nat) -> Real:
    return g1xrt(lM + c) * g1xLd(a, lM + c)
@table(5, 5, g1xne, g1xng())
def g1xF1(i: Nat, j: Nat, d: Nat, a: Nat) -> Real:
    return 0 if g1xuse(i, j) == 0 or (g1xpk(i, j) + g1xpc(d) + g1xpa(lM + a)) % 2 == 1 else sum((g1xt(i, j, lM + a, lM + b) + g1xt(j, i, lM + b, lM + a)) * g1xAd(d, b) if g1xhit(lM + a, lM + b) + g1xhit(lM + b, lM + a) > 0 else 0 for b in range(g1xng()))
def g1xSm(i: Nat, j: Nat, c: Nat, d: Nat) -> Real:
    return g1xsg() / (1 + 0.1 / (g1xR(lM + c) + g1xR(d))) if i + j == 0 and g1xmb(1, d) < 3 else 0
@table(5, 5, g1xng(), g1xne)
def g1xF2(i: Nat, j: Nat, c: Nat, d: Nat) -> Real:
    return 0 if g1xuse(i, j) == 0 or (g1xpk(i, j) + g1xpc(d) + g1xpc(lM + c)) % 2 == 1 else sum(g1xAd(lM + c, a) * g1xF1(i, j, d, a) for a in range(g1xng())) * g1xrt(lM + c) / g1xmb(min(i + j, 1), d) / (g1xR(lM + c) / g1xmb(min(i + j, 1), d) + g1xR(d) / g1xmb(min(i + j, 1), lM + c) + g1xSm(i, j, c, d))
@table(5, 5, g1xng(), g1xne)
def g1xff(i: Nat, j: Nat, c: Nat, a: Nat) -> Real:
    return 0 if g1xuse(i, j) == 0 or (g1xpk(i, j) + g1xpa(a) + g1xpc(lM + c)) % 2 == 1 else sum(g1xF2(i, j, c, d) * g1xLd(a, d) for d in range(g1xne))
@table(g1xng(), g1xne)
def g1xs0(c: Nat, d: Nat) -> Real:
    return g1xF2(0, 0, c, d) * g1xmb(0, d) * g1xSm(0, 0, c, d) / (g1xR(lM + c) + g1xR(d))
@table(g1xng(), g1xne)
def g1xs(c: Nat, a: Nat) -> Real:
    return sum(g1xs0(c, d) * g1xLd(a, d) for d in range(g1xne))
@table(5, 5, g1xne, g1xne)
def g1xrep(i: Nat, j: Nat, a: Nat, b: Nat) -> Real:
    return 0 if g1xuse(i, j) == 0 else sum(g1xX(c, a) * g1xff(i, j, c, b) for c in range(g1xng()))
@table(5, 5, g1xng(), g1xne)
def g1xfS(i: Nat, j: Nat, c: Nat, a: Nat) -> Real:
    return 0 if g1xuse(i, j) == 0 else sum(g1xff(i, j, c, b) * g1xS(a, b) for b in range(g1xne))
@table(5, 5, 5, 5)
def g1xG(i: Nat, j: Nat, k: Nat, l: Nat) -> Real:
    return sum(g1xff(i, j, c, a) * g1xfS(k, l, c, a) for c in range(g1xng()) for a in range(g1xne))
@table(g1xne, g1xne)
def g1xSF(a: Nat, b: Nat) -> Real:
    return sum(g1xX(c, a) * g1xs(c, b) for c in range(g1xng()))
@table(g1xne, g1xne)
def g1xOm(a: Nat, b: Nat) -> Real:
    return g1xsg() * (g1xUe(0, a) * g1xUe(0, b)) + (g1xSF(a, b) + g1xSF(b, a))
@table(g1xne, g1xne)
def g1xO1(c: Nat, b: Nat) -> Real:
    return sum(g1xS(c, d) * g1xOm(d, b) for d in range(g1xne))
@table(g1xne, g1xne)
def g1xOO(a: Nat, b: Nat) -> Real:
    return sum(g1xOm(c, a) * g1xO1(c, b) for c in range(g1xne))
g1xkap = sum(g1xs(c, a) * sum(g1xs(c, b) * g1xS(a, b) for b in range(g1xne)) for c in range(g1xng()) for a in range(g1xne))
def g1xDm(i: Nat, j: Nat, a: Nat, b: Nat) -> Real:
    return g1xt(i, j, a, b) + g1xt(j, i, b, a) - (g1xrep(i, j, a, b) + g1xrep(j, i, b, a)) - sum(g1xG(i, j, k, l) * (g1xUe(k, a) * g1xUe(l, b)) for k in range(5) for l in range(5)) - kdn(i, 0) * kdn(j, 0) * (g1xsg() / 2 * (g1xUe(0, a) * g1xUe(0, b)) + (g1xSF(a, b) + g1xSF(b, a)))
@table(5, 5, lM, lM)
def g1xY(i: Nat, j: Nat, a: Nat, b: Nat) -> Real:
    return -g1xDm(i, j, a, b)
@table(g1xne)
def g1xnr(a: Nat) -> Real:
    return sqrt(g1xS(a, a))
g1xerr = show(sum(abs(g1xDm(i, j, a, b) + (g1xY(i, j, a, b) if a < lM and b < lM else 0)) * (4 * (g1xnr(a) * g1xnr(b))) for i in range(5) for j in range(5) for a in range(g1xne) for b in range(g1xne)))
g1xc = show(sum(g1xOO(a, b) * g1xS(a, b) for a in range(g1xne) for b in range(g1xne)) / g1xsg() + g1xerr)
def g1xwa(c: Nat, i: Nat, j: Nat) -> Real: ...
def g1xwb(c: Nat, i: Nat, j: Nat) -> Real: ...
def g1xal(c: Nat, i: Nat, j: Nat) -> Real:
    return abs(g1xwa(c, i, j)) + tiny
def g1xbe(c: Nat, i: Nat, j: Nat) -> Real:
    return abs(g1xwb(c, i, j)) + tiny
@table(5, 5, g1xng())
def g1xk1(i: Nat, j: Nat, c: Nat) -> Real:
    return (sum(g1xal(c, i, k) for k in range(5)) + sum(g1xbe(c, i, k) for k in range(5)) + (sum(g1xal(c, k, j) for k in range(5)) + sum(tiny for k in range(5)))) / g1xal(c, i, j) - 1
@table(5, 5, g1xng())
def g1xk2(i: Nat, j: Nat, c: Nat) -> Real:
    return (sum(g1xal(c, i, k) for k in range(5)) + sum(g1xbe(c, i, k) for k in range(5))) / g1xbe(c, i, j) - real(1) / 2
@table(5, 5, g1xne, g1xng())
def g1xf2(i: Nat, j: Nat, b: Nat, c: Nat) -> Real:
    return g1xk1(i, j, c) * g1xff(i, j, c, b) + (g1xk2(i, j, c) + g1xk2(j, i, c)) * (g1xff(i, j, c, b) - g1xff(j, i, c, b))
# Left out here: 262 repetitive lines, which define g1xm, g1xme, g1xXv, g1xYv, g1xWe, g2xAd, g2xLd, g2xR, g2xmb, g2xsg, g2xC, g2xng and more.

Enn = sum(chg(b) * chg(a) * yk(sqrt(cd2(b, a))) for a in range(4) for b in range(a))

def gsh(p: Nat, q: Nat) -> Real: ...
def LY(p: Nat, q: Nat) -> Real: ...
def LZ(p: Nat, q: Nat) -> Real: ...
def swr(j: Nat) -> Real: ...
def sqr(j: Nat) -> Real: ...
def Ar(j: Nat, p: Nat, q: Nat) -> Real: ...
def hep(b: Nat) -> Real: ...
def hof(b: Nat) -> Real: ...
def Del() -> Real: ...
def theta() -> Real: ...
def pcl(i: Nat) -> Nat: ...
def smi(j: Nat) -> Nat: ...
def sce(j: Nat) -> Nat: ...
def nsA() -> Nat: ...
def nsB() -> Nat: ...
def oZ() -> Nat: ...
def sGr(i: Nat, k: Nat) -> Real: ...
def sGs(c: Nat, k: Nat) -> Real: ...
def sGk(c: Nat) -> Nat: ...
def sGj(c: Nat) -> Nat: ...
def sGw(i: Nat) -> Nat: ...
def sGg(i: Nat) -> Nat: ...
@table(M2, max(sGk(0), sGk(1)))
def sGL(i: Nat, k: Nat) -> Real:
    return sGr(sGw(i), k) * (sGs(pcl(i), k) if k < sGj(pcl(i)) or sGg(i) == 0 else -sGs(pcl(i), k))
@table(M2, M2)
def sGT(i: Nat, j: Nat) -> Real:
    return sum(sGL(i, k) * sGL(j, k) for k in range(sGk(pcl(i)))) if j <= i and pcl(i) == pcl(j) else 0
def sGF(p: Nat, q: Nat, r: Nat, s: Nat) -> Real:
    return sGT(max(p * lM + q, r * lM + s), min(p * lM + q, r * lM + s))
def sHr(i: Nat, k: Nat) -> Real: ...
def sHs(c: Nat, k: Nat) -> Real: ...
def sHk(c: Nat) -> Nat: ...
def sHj(c: Nat) -> Nat: ...
def sHw(i: Nat) -> Nat: ...
def sHg(i: Nat) -> Nat: ...
@table(M2, max(sHk(0), sHk(1)))
def sHL(i: Nat, k: Nat) -> Real:
    return sHr(sHw(i), k) * (sHs(pcl(i), k) if k < sHj(pcl(i)) or sHg(i) == 0 else -sHs(pcl(i), k))
@table(M2, M2)
def sHT(i: Nat, j: Nat) -> Real:
    return sum(sHL(i, k) * sHL(j, k) for k in range(sHk(pcl(i)))) if j <= i and pcl(i) == pcl(j) else 0
def sHF(p: Nat, q: Nat, r: Nat, s: Nat) -> Real:
    return sHT(max(p * lM + q, r * lM + s), min(p * lM + q, r * lM + s))
def sQr(i: Nat, k: Nat) -> Real: ...
def sQs(c: Nat, k: Nat) -> Real: ...
def sQk(c: Nat) -> Nat: ...
def sQj(c: Nat) -> Nat: ...
def sQw(i: Nat) -> Nat: ...
def sQg(i: Nat) -> Nat: ...
@table(M2, max(sQk(0), sQk(1)))
def sQL(i: Nat, k: Nat) -> Real:
    return sQr(sQw(i), k) * (sQs(pcl(i), k) if k < sQj(pcl(i)) or sQg(i) == 0 else -sQs(pcl(i), k))
@table(M2, M2)
def sQT(i: Nat, j: Nat) -> Real:
    return sum(sQL(i, k) * sQL(j, k) for k in range(sQk(pcl(i)))) if j <= i and pcl(i) == pcl(j) else 0
def sQF(p: Nat, q: Nat, r: Nat, s: Nat) -> Real:
    return sQT(max(p * lM + q, r * lM + s), min(p * lM + q, r * lM + s))
nS = nsA() + nsB()
def kwd(m: Nat) -> Real:
    return 1 / (2 * kex(4, m))
def swd(j: Nat) -> Real:
    return swr(j) if 0 < swr(j) else 1
def cld(m: Nat, s: Real, d: Real) -> Real:
    return kco(4, m) * sqrt(kwd(m) + kwd(m)) ** 3 * (exp(-d / s) / sqrt(s) ** 3)
@table(nS)
def sgx(j: Nat) -> Real:
    return 1 / (kwd(smi(j)) + swd(j))
@table(nS)
def sfc(j: Nat) -> Real:
    return cld(smi(j), kwd(smi(j)) + swd(j), 0)
@table(nS)
def sqq(j: Nat) -> Real:
    return sqr(j) if sce(j) < 4 else 0
@table(nS, nS)
def sKK(j: Nat, k: Nat) -> Real:
    return cld(smi(j), swd(j) + swd(k), cd2(sce(j), sce(k))) if smi(j) == smi(k) else 0
@table(nS, lM, lM)
def sA(j: Nat, p: Nat, q: Nat) -> Real:
    return Ar(j, p, q) - Ar(j, q, p) if j < nsA() else 0
@table(nS, lM, lM)
def sKA(j: Nat, p: Nat, q: Nat) -> Real:
    return sum(sKK(j, k) * sA(k, p, q) for k in range(nS))
@table(lM, lM, lM, lM)
def sLA(p: Nat, q: Nat, r: Nat, s: Nat) -> Real:
    return sum(sA(j, p, q) * sKA(j, r, s) for j in range(nS))
@table(lM, nsA(), nap0() + 1)
def zY(p: Nat, j: Nat, a: Nat) -> Real:
    return sum(sA(j, p, r) * Cd(r, a) for r in range(lM))
@table(nsA(), nsA())
def zc(j: Nat, k: Nat) -> Real:
    return sfc(j) * sfc(k) * exp(-sgx(j) * pmix(sgx(j), sgx(k)) * cd2(sce(j), sce(k)))
@table(nsA(), nsA(), 3)
def zC(j: Nat, k: Nat, d: Nat) -> Real:
    return cen(sce(j), d) + pmix(sgx(j), sgx(k)) * (cen(sce(k), d) - cen(sce(j), d))
@table(nsA(), nap0() + 1, nsA(), nap0() + 1)
def zI(j: Nat, a: Nat, k: Nat, b: Nat) -> Real:
    return GI(acode(a), acode(b), zc(j, k), sgx(j) + sgx(k), zC(j, k, 0), zC(j, k, 1), zC(j, k, 2))
@table(nsA(), nap0() + 1, hn)
def zJ(j: Nat, a: Nat, i: Nat) -> Real:
    return GI(acode(a), hcode(i), sfc(j), sgx(j), cen(sce(j), 0), cen(sce(j), 1), cen(sce(j), 2))
@table(lM)
def zR(p: Nat) -> Real:
    return sum(zY(p, j, a) * (sum(zY(p, k, b) * zI(j, a, k, b) for k in range(nsA()) for b in range(nap0() + 1)) - 2 * sum(hfv(oZ() + p, tt) * zJ(j, a, hfi(oZ() + p, tt)) for tt in range(hfc(oZ() + p)))) for j in range(nsA()) for a in range(nap0() + 1)) + hFO(oZ() + p, oZ() + p)
zE = show(sum(2 * sqrt(zR(p)) for p in range(lM)))
trZ = sum(LZ(p, q) * kdn(p, q) for p in range(lM) for q in range(lM))
sdc = sum(sGF(p, q, r, s) * gsh(p, q) * gsh(r, s) for p in range(lM) for q in range(lM) for r in range(lM) for s in range(lM)) + 0 + sum(sQF(p, q, r, s) * (4 * (kdn(p, r) * kdn(q, s)) - 2 * (kdn(p, s) * kdn(q, r))) for p in range(lM) for q in range(lM) for r in range(lM) for s in range(lM)) + 0 + 34 * trZ + 0
@table(lM, lM)
def sdh(p: Nat, q: Nat) -> Real:
    return sum(sGF(p, r, q, s) * kdn(r, s) - sGF(p, q, r, s) * gsh(r, s) - sGF(r, s, p, q) * gsh(r, s) for r in range(lM) for s in range(lM)) + sum(sHF(p, r, q, s) * (real(3) / 2 * kdn(r, s)) for r in range(lM) for s in range(lM)) + sum((sQF(r, p, q, s) + sQF(p, r, s, q) - sQF(r, p, s, q) * 2 - sQF(p, r, q, s) * 2) * kdn(r, s) for r in range(lM) for s in range(lM)) + 16 * LY(p, q) + (-16 * LZ(p, q) - 2 * trZ * kdn(p, q)) + sum(sLA(p, r, q, s) * kdn(r, s) for r in range(lM) for s in range(lM))
def sdW(p: Nat, q: Nat, r: Nat, s: Nat) -> Real:
    return sGF(p, r, s, q) + (sHF(p, s, r, q) * -1 - sHF(p, r, s, q) / 2) + sQF(p, q, r, s) + -LY(p, r) * kdn(q, s) + LZ(p, r) * kdn(q, s) + sLA(p, r, s, q)
@table(nT, nT)
def WW(i: Nat, j: Nat) -> Real:
    return (sdW(i // lM, i % lM, j // lM, j % lM) if i < M2 and j < M2 else 0) + 2 * (g0xWe(i, j) + g1xWe(i, j) + g2xWe(i, j) + g3xWe(i, j))
def WS(i: Nat, j: Nat) -> Real:
    return real(1) / 2 * (WW(i, j) + WW(pw(i), pw(j)))
def WJ1(i: Nat, s: Nat) -> Real:
    return sum(Jv(s, tt) * WS(i, Ji(s, tt)) for tt in range(Jc(s)))
def WJ(r: Nat, s: Nat) -> Real:
    return Jd(r) * Jd(s) * sum(Jv(r, tt) * WJ1(Ji(r, tt), s) for tt in range(Jc(r))) + epsW() * Jd(r) * kdn(r, s)
@table(4, nB(), nB())
def WL(c: Nat, r: Nat, s: Nat) -> Real:
    return (WJ(c * nB() + r, c * nB() + s) + WJ(c * nB() + s, c * nB() + r)) / 2
@table(4, nB(), nB())
def WU(c: Nat, j: Nat, k: Nat) -> Real:
    return sum(WL(c, k, l) * UB(c, j, l) for l in range(nB()))
def LH(p: Nat, q: Nat) -> Real: ...
@table(hnf, hnf)
def MM(i: Nat, j: Nat) -> Real:
    return 1 / theta() * (real(1) / 2 * (sdh(i, j) - LH(i, j) if i < lM and j < lM else 0) + (g0xme(i, j) + g1xme(i, j) + g2xme(i, j) + g3xme(i, j)) - (kdn(j, oZ() + i) if i < lM else 0))
@table(hnf, hnf)
def MS(k: Nat, l: Nat) -> Real:
    return real(1) / 2 * (MM(k, l) + MM(l, k)) + ((real(0) if k < oP() else real(1)) if k == l else 0)
@table(hnf, hnf)
def MG(j: Nat, k: Nat) -> Real:
    return sum(MS(k, l) * GG(j, l) for l in range(hnf))
assert all(0 <= kco(4, m) and 0 < kex(4, m) for m in range(kn(4))) and all(smi(j) < kn(4) for j in range(nS)) and all(0 < hep(b) for b in range(4)) and 0 < theta() and theta() + 8 * sum(chg(b) * hep(b) for b in range(4)) <= 1 and oZ() + lM <= hnf and psd(lM, lambda p, q: LY(p, q)) and psd(lM, lambda p, q: LZ(p, q)) and psd(lM, lambda p, q: LH(p, q))
assert all(all(0 <= sum(glow(sqq(j) * sfc(j), sgx(j), mesh(0, i), mesh(0, i + 1), z) if sce(j) == b else 0 for j in range(nS)) + chg(b) * yneg(hep(b), mesh(0, i), mesh(0, i + 1), z) + klow(b, -(theta() * lam(b)), mesh(0, i), mesh(0, i + 1), z) + hof(b) for i in range(meshn(0) + 1) for z in range(2)) for b in range(4))
assert all(0 < klow(5, 1, mesh(1, i), mesh(1, i + 1), z) and 1 <= klow(5, 1, mesh(1, i), mesh(1, i + 1), z) * (ypos(mesh(1, i), mesh(1, i + 1), z) + klow(4, -1, mesh(1, i), mesh(1, i + 1), z) + Del()) for i in range(meshn(1) + 1) for z in range(2))
assert psd(nT, lambda i, j: sum(Kv(i, t) * sum(Kv(j, s) * (WL(Ki(i, t) // nB(), Ki(i, t) % nB(), Ki(j, s) % nB()) if Ki(i, t) // nB() == Ki(j, s) // nB() else 0) for s in range(Kc(j))) for t in range(Kc(i))) - WS(i, j))
assert all(psd(nB(), lambda i, j: real(1 if i == j else 2) * (UB(c, i, j) - sum(UB(c, i, k) * WU(c, j, k) for k in range(nB()))) if j <= i else 0) for c in range(4))
assert psd(hnf, lambda i, j: GG(i, j) - (tiny if i == j else 0))
assert psd(hnf, lambda i, j: real(1 if i == j else 2) * (GG(i, j) - sum(GG(i, k) * MG(j, k) for k in range(hnf))) if j <= i else 0)
rho = -(theta() * (dP() + dM()) + sum(hof(b) for b in range(4)))
Elow = show(17 * rho - 136 * Del() - 17 * sum(kco(4, m) for m in range(kn(4))) / 2 - sum(sKK(j, k) * (sqq(j) * sqq(k)) for j in range(nS) for k in range(nS)) / 2 - zE - sdc / 2 - sum(LH(p, q) * kdn(p, q) for p in range(lM) for q in range(lM)) - (g0xc + g1xc + g2xc + g3xc))

assert all(0 < uW(i, i) for i in range(uM))
assert 0 < uep() and 17 + unv == 2 * uM and all(0 <= ypos(mesh(2, i), mesh(2, i + 1), z) + klow(6, -uka, mesh(2, i), mesh(2, i + 1), z) and 0 <= yneg(uep(), mesh(2, i), mesh(2, i + 1), z) + klow(7, uka, mesh(2, i), mesh(2, i + 1), z) for i in range(meshn(2) + 1) for z in range(2))

assert -80.395 <= show(Elow + Enn) and show(Eup + Enn) < -78.124
```

## Proof

Comments that start with `-->` or `/->` are Lean's own output: what is new in the first goal and its hypotheses before the next tactic, apart from very long entries. In them, … is a subterm that hasn't changed since that goal or hypothesis was last shown.

```lean
-- Left out here: 1332 repetitive declarations (Config, unit, unitOf, …, overlap_wave).
section
noncomputable section
namespace Y
open Finset QM
open Numerics (psd)

def OrbS : Submodule ℝ (Space → ℝ) where
  carrier := {f | Trial f}
  zero_mem' := Trial.zero
  add_mem' a b := Trial.pi_add a b
  smul_mem' c _ h := Trial.pi_smul h c
def Orb : Type := OrbS
instance : AddCommGroup Orb := inferInstanceAs (AddCommGroup OrbS)
instance : Module ℝ Orb := inferInstanceAs (Module ℝ OrbS)
def fn : Orb →ₗ[ℝ] Space → ℝ := OrbS.subtype
def orb (f : Space → ℝ) (h : Trial f) : Orb := (⟨f, h⟩ : OrbS)
@[simp] theorem fn_orb (f h) : fn (orb f h) = f := rfl
theorem tr (f : Orb) : Trial (fn f) := (show OrbS from f).2
theorem fn_inj : Function.Injective fn := Subtype.val_injective

def iform {E X : Type} [AddCommGroup E] [Module ℝ E] [MeasureSpace X] (L : E →ₗ[ℝ] X → ℝ) (V : X → ℝ)
    (h : ∀ f g, Integrable fun x => V x * (L f x * L g x)) : E →ₗ[ℝ] E →ₗ[ℝ] ℝ :=
  LinearMap.mk₂ ℝ (fun f g => ∫ x, V x * (L f x * L g x))
    (fun a b c => by rw [← integral_add (h _ _) (h _ _)]; congr 1; ext; simp; /-> x✝ : X  ⊢ V x✝ * ((L a x✝ + L b x✝) * L c x✝) = V x✝ * (L a x✝ * L c x✝) + V x✝ * (L b x✝ * L c x✝) -/ ring)
    (fun a b c => by rw [← integral_smul]; congr 1; ext; simp; /-> x✝ : X  ⊢ V x✝ * (a * L b x✝ * L c x✝) = a * (V x✝ * (L b x✝ * L c x✝)) -/ ring)
    (fun a b c => by rw [← integral_add (h _ _) (h _ _)]; congr 1; ext; simp; /-> x✝ : X  ⊢ V x✝ * (L a x✝ * (L b x✝ + L c x✝)) = V x✝ * (L a x✝ * L b x✝) + V x✝ * (L a x✝ * L c x✝) -/ ring)
    (fun a b c => by rw [← integral_smul]; congr 1; ext; simp; /-> x✝ : X  ⊢ V x✝ * (L b x✝ * (a * L c x✝)) = a * (V x✝ * (L b x✝ * L c x✝)) -/ ring)
def ov : Orb →ₗ[ℝ] Orb →ₗ[ℝ] ℝ := iform fn (fun _ => 1) fun f g => by
  --> ⊢ Integrable (fun x => 1 * (fn f x * fn g x)) volume
  have := tr f; have := tr g; /-> this✝ : Trial (fn f);  this : Trial (fn g) -/ fun_prop
theorem ov_eq (f g) : ov f g = ∫ x, fn f x * fn g x := by simp [ov, iform]
theorem ov_comm (f g) : ov f g = ov g f := by simp [ov_eq, mul_comm]
theorem ov_nonneg (f) : 0 ≤ ov f f := by rw [ov_eq]; /-> ⊢ 0 ≤ ∫ (x : Space), fn f x * fn f x -/ exact integral_nonneg fun _ => mul_self_nonneg _
def mulO (V : Space → ℝ) (h : Tempered V) : Orb →ₗ[ℝ] Orb where
  toFun f := orb (fun x => V x * fn f x) ((tr f).tempered_mul h)
  map_add' f g := fn_inj (by ext; /-> x✝ : Space  ⊢ fn (orb (fun x => V x * fn (f + g) x) ⋯) x✝ = fn (orb (fun x => V x * fn f x) ⋯ + orb (fun x => V x * fn g x) ⋯) x✝ -/ simp [mul_add])
  map_smul' c f := fn_inj (by ext; /-> x✝ : Space  ⊢ fn (orb (fun x => V x * fn (c • f) x) ⋯) x✝ = fn ((RingHom.id ℝ) c • orb (fun x => V x * fn f x) ⋯) x✝ -/ simp [mul_left_comm])
@[simp] theorem fn_mulO (V h f x) : fn (mulO V h f) x = V x * fn f x := rfl

section
variable {E F ι κ : Type} [AddCommGroup E] [Module ℝ E] [AddCommGroup F] [Module ℝ F]
def sp (cnt : ℕ → ℕ) (idx : ℕ → ℕ → ℕ) (val : ℕ → ℕ → ℝ) (b : ℕ → E) (i : ℕ) : E :=
  ∑ t ∈ range (cnt i), val i t • b (idx i t)
theorem bl (B : E →ₗ[ℝ] F →ₗ[ℝ] ℝ) (s : Finset ι) (x : ι → ℝ) (u : ι → E) (v) :
    B (∑ i ∈ s, x i • u i) v = ∑ i ∈ s, x i * B (u i) v := by simp
theorem br (B : E →ₗ[ℝ] ℝ) (s : Finset ι) (x : ι → ℝ) (u : ι → E) :
    B (∑ i ∈ s, x i • u i) = ∑ i ∈ s, x i * B (u i) := by simp
theorem blr (B : E →ₗ[ℝ] F →ₗ[ℝ] ℝ) (s : Finset ι) (t : Finset κ) (x : ι → ℝ) (y : κ → ℝ) (u : ι → E) (v : κ → F) :
    B (∑ i ∈ s, x i • u i) (∑ i ∈ t, y i • v i) = ∑ i ∈ s, ∑ j ∈ t, x i * B (u i) (v j) * y j := by
  rw [bl]; simp only [br, mul_sum]; congr! 2; ring
theorem spl (B : E →ₗ[ℝ] F →ₗ[ℝ] ℝ) (c x w) (b : ℕ → E) (i v) :
    B (sp c x w b i) v = ∑ t ∈ range (c i), w i t * B (b (x i t)) v := bl ..
theorem spr (B : E →ₗ[ℝ] ℝ) (c x w) (b : ℕ → E) (i) :
    B (sp c x w b i) = ∑ t ∈ range (c i), w i t * B (b (x i t)) := br ..
theorem map_sp (L : E →ₗ[ℝ] F) (c x w) (b : ℕ → E) (i) : L (sp c x w b i) = sp c x w (fun j => L (b j)) i := by
  simp [sp]

def S2 (n : ℕ) (A B : ℕ → ℕ → ℝ) : ℝ := ∑ i ∈ range n, ∑ j ∈ range n, A i j * B i j
theorem S2_add (n) (A A' B : ℕ → ℕ → ℝ) : S2 n (fun i j => A i j + A' i j) B = S2 n A B + S2 n A' B := by
  simp [S2, add_mul, sum_add_distrib]
theorem S2_sub (n) (A A' B : ℕ → ℕ → ℝ) : S2 n (fun i j => A i j - A' i j) B = S2 n A B - S2 n A' B := by
  simp [S2, sub_mul]
theorem S2_mul (n) (c : ℝ) (A B : ℕ → ℕ → ℝ) : S2 n (fun i j => c * A i j) B = c * S2 n A B := by
  simp [S2, mul_sum, mul_assoc]
theorem S2_div (n) (c : ℝ) (A B : ℕ → ℕ → ℝ) : S2 n (fun i j => A i j / c) B = S2 n A B / c := by
  simp only [div_eq_inv_mul, S2_mul]
theorem S2_sum (n) (s : Finset ι) (A : ι → ℕ → ℕ → ℝ) (B) :
    S2 n (fun i j => ∑ k ∈ s, A k i j) B = ∑ k ∈ s, S2 n (A k) B := by
  simp only [S2, sum_mul]; rw [sum_comm (s := s)]; /-> ⊢ ∑ x ∈ range n, ∑ x_1 ∈ range n, ∑ i ∈ s, A i x x_1 * B x x_1 = ∑ y ∈ range n, ∑ x ∈ s, ∑ j ∈ range n, A x y j * B y j -/ exact sum_congr rfl fun _ _ => sum_comm
theorem S2_outer (n) (x y : ℕ → ℝ) (B : E →ₗ[ℝ] E →ₗ[ℝ] ℝ) (e : ℕ → E) :
    S2 n (fun i j => x i * y j) (fun i j => B (e i) (e j)) = B (∑ i ∈ range n, x i • e i) (∑ i ∈ range n, y i • e i) := by
  rw [blr, S2]; congr! 2; /-> a✝¹ : x✝¹ ∈ range n;  a✝ : x✝ ∈ range n  ⊢ x x✝¹ * y x✝ * (B (e x✝¹)) (e x✝) = x x✝¹ * (B (e x✝¹)) (e x✝) * y x✝ -/ ring

def S4 (I : Finset ι) (F : ι → ι → ι → ι → ℝ) : ℝ := ∑ p ∈ I, ∑ q ∈ I, ∑ r ∈ I, ∑ s ∈ I, F p q r s
variable (I : Finset ι) (G H : ι → ι → ι → ι → ℝ)
theorem s12 : S4 I G = S4 I fun p q r s => G q p r s := sum_comm
theorem s23 : S4 I G = S4 I fun p q r s => G p r q s := sum_congr rfl fun _ _ => sum_comm
theorem s34 : S4 I G = S4 I fun p q r s => G p q s r := sum_congr rfl fun _ _ => sum_congr rfl fun _ _ => sum_comm
theorem S4_add : (S4 I fun p q r s => G p q r s + H p q r s) = S4 I G + S4 I H := by simp [S4, sum_add_distrib]
theorem S4_sub : (S4 I fun p q r s => G p q r s - H p q r s) = S4 I G - S4 I H := by simp [S4]
theorem S4_mul (c : ℝ) : (S4 I fun p q r s => c * G p q r s) = c * S4 I G := by simp [S4, mul_sum]
variable {I G H}
theorem S4_congr (h : ∀ p ∈ I, ∀ q ∈ I, ∀ r ∈ I, ∀ s ∈ I, G p q r s = H p q r s) : S4 I G = S4 I H :=
  sum_congr rfl fun p a => sum_congr rfl fun q b => sum_congr rfl fun r c => sum_congr rfl fun s d => h p a q b r c s d
theorem S4_le (h : ∀ p q r s, G p q r s ≤ H p q r s) : S4 I G ≤ S4 I H := by unfold S4; gcongr; /-> p : ι;  a✝³ : p ∈ I;  q : ι;  a✝² : q ∈ I;  r : ι;  a✝¹ : r ∈ I;  s : ι;  a✝ : s ∈ I  ⊢ G p q r s ≤ H p q r s -/ apply h
end

theorem cache {α : Type} (c : Prop) [Decidable c] (x y : α) : (if c then (if c then x else y) else x) = x := by
  split_ifs <;> rfl
theorem flat {E : Type} [AddCommMonoid E] (n m : ℕ) (f : ℕ → ℕ → ℕ → E) :
    ∑ i ∈ range (n * m), f i (i / m) (i % m) = ∑ p ∈ range n, ∑ q ∈ range m, f (p * m + q) p q := by
  rw [← sum_range_div_mod]; /-> ⊢ ∑ i ∈ range (n * m), f i (i / m) (i % m) = ∑ p ∈ range (n * m), f (p / m * m + p % m) (p / m) (p % m) -/ simp only [Nat.div_add_mod']
theorem sum_lt {E : Type} [AddCommMonoid E] {m n : ℕ} (h : m ≤ n) (f : ℕ → E) :
    ∑ i ∈ range n, (if i < m then f i else 0) = ∑ i ∈ range m, f i := by
  rw [← sum_filter]; congr 1; ext; simp; omega

abbrev Pair := TensorProduct ℝ Orb Orb
def sw : Pair →ₗ[ℝ] Pair := (TensorProduct.comm ℝ Orb Orb).toLinearMap
@[simp] theorem sw_t (f g : Orb) : sw (f ⊗ₜ g) = g ⊗ₜ f := rfl
@[simp] theorem sw_sw (F : Pair) : sw (sw F) = F := by induction F using TensorProduct.induction_on <;> simp_all
def fn2 : Pair →ₗ[ℝ] Config 2 → ℝ := TensorProduct.lift <| LinearMap.mk₂ ℝ (fun f g y => fn f (y 0) * fn g (y 1))
  (by intros; ext; simp [add_mul]) (by intros; ext; simp [mul_assoc]) (by intros; ext; /-> m✝ n₁✝ n₂✝ : Orb;  x✝ : Config 2  ⊢ fn m✝ (x✝ 0) * fn (n₁✝ + n₂✝) (x✝ 1) = ((fun y => fn m✝ (y 0) * fn n₁✝ (y 1)) + fun y => fn m✝ (y 0) * fn n₂✝ (y 1)) x✝ -/ simp [mul_add])
  (by intros; ext; /-> c✝ : ℝ;  m✝ n✝ : Orb;  x✝ : Config 2  ⊢ fn m✝ (x✝ 0) * fn (c✝ • n✝) (x✝ 1) = (c✝ • fun y => fn m✝ (y 0) * fn n✝ (y 1)) x✝ -/ simp [mul_left_comm])
theorem fn2_t (f g : Orb) : fn2 (f ⊗ₜ g) = fun y => fn f (y 0) * fn g (y 1) := rfl
theorem tr2 (F : Pair) : Trial (fn2 F) := by
  induction F using TensorProduct.induction_on with
  --> ⊢ Trial (fn2 0)
  | zero => rw [map_zero]; /-> ⊢ Trial 0 -/ exact Trial.zero
  --> f g : Orb  ⊢ Trial (fn2 (f ⊗ₜ[ℝ] g))
  | tmul f g => exact (tr f).pair (tr g)
  --> a b : TensorProduct ℝ Orb Orb;  h : Trial (fn2 a);  k : Trial (fn2 b)  ⊢ Trial (fn2 (a + b))
  | add a b h k => rw [map_add]; /-> ⊢ Trial (fn2 a + fn2 b) -/ exact h.pi_add k

def yuk (r : ℝ) : ℝ := Real.exp (-0.13 * r) / r
def gs (n : ℕ) (c a : ℕ → ℝ) (r : ℝ) : ℝ := ∑ t ∈ range n, c t * Real.exp (-a t * r ^ 2)
end Y
end
end

-- Module Alg
section
noncomputable section
namespace Y
open Finset QM Fock
open Numerics (psd)
local notation "⟪" a ", " b "⟫" => inner ℝ a b

def mkOp (D : (Space → ℝ) → Module.End ℝ Fock)
    (h : ∀ Φ (F : Fin 2 → Space → ℝ), (∀ a ∈ univ, Rapid (F a)) → ∀ c : Fin 2 → ℝ,
      D (fun y => ∑ a, c a * F a y) Φ = ∑ a, c a • D (F a) Φ) : Orb →ₗ[ℝ] Fock →ₗ[ℝ] Fock where
  toFun f := D (fn f)
  map_add' f g := LinearMap.ext fun Φ => by
    --> ⊢ (D (fn (f + g))) Φ = (D (fn f) + D (fn g)) Φ
    have := h Φ (fun a => fn (![f, g] a)) (fun a _ => (tr _).rapid) 1
    --> this : (D fun y => ∑ a, 1 a * fn (![f, g] a) y) Φ = ∑ a, 1 a • (D (fn (![f, g] a))) Φ
    simpa [Pi.add_def] using this
  map_smul' c f := LinearMap.ext fun Φ => by
    --> ⊢ (D (fn (c • f))) Φ = ((RingHom.id ℝ) c • D (fn f)) Φ
    have := h Φ (fun a => fn f) (fun a _ => (tr _).rapid) ![c, 0]
    --> this : (D fun y => ∑ a, ![c, 0] a * fn f y) Φ = ∑ a, ![c, 0] a • (D (fn f)) Φ
    simpa [Pi.smul_def] using this
def an (s : ℕ) := mkOp (destroy s) fun Φ _ h c => destroy_sum s Φ h c
def cr (s : ℕ) := mkOp (create s) fun Φ _ h c => create_sum s Φ h c
theorem adj (s f) (u v : Fock) : ⟪cr s f u, v⟫ = ⟪u, an s f v⟫ := inner_create ..
theorem adj' (s f) (u v : Fock) : ⟪u, cr s f v⟫ = ⟪an s f u, v⟫ := (inner_destroy ..).symm
theorem aa (s t f g u) : an s f (an t g u) = -an t g (an s f u) := destroy_destroy ..
theorem ac (s t f g u) : an s f (cr t g u) = (if s = t then ov f g else 0) • u - cr t g (an s f u) := by
  rw [ov_eq]; /-> ⊢ ((an s) f) (((cr t) g) u) = (if s = t then ∫ (x : Space), fn f x * fn g x else 0) • u - ((cr t) g) (((an s) f) u) -/ exact destroy_create _ _ _ (tr f).rapid (tr g).rapid
def dl (s : ℕ) (f : Orb) (t : ℕ) (g : Orb) : ℝ := if s = t then ov f g else 0
theorem icc (s t f g) (u v : Fock) : ⟪cr s f u, cr t g v⟫ = dl s f t g * ⟪u, v⟫ - ⟪an t g u, an s f v⟫ := by
  rw [adj, ac, inner_sub_right, real_inner_smul_right, adj', dl]
theorem icc2 (p q r s f g h k) (u v : Fock) : ⟪cr p f (cr q g u), cr r h (cr s k v)⟫ =
    (dl p f r h * dl q g s k - dl p f s k * dl q g r h) * ⟪u, v⟫ - dl p f r h * ⟪an s k u, an q g v⟫
    - dl q g s k * ⟪an r h u, an p f v⟫ + dl p f s k * ⟪an r h u, an q g v⟫ + dl q g r h * ⟪an s k u, an p f v⟫
    + ⟪an s k (an r h u), an q g (an p f v)⟫ := by
  have e : dl r h q g = dl q g r h := by simp [dl, eq_comm, ov_comm]
  rw [icc, icc, ac, ac, ← dl, ← dl, e]
  --> ⊢ dl p f r h * (dl q g s k * ⟪u, v⟫ - ⟪((an s) k) u, ((an q) g) v⟫) - ⟪dl q g r h • u - ((cr q) g) (((an r) h) u), dl p f s k • v - ((cr s) k) (((an p) f) v)⟫ = …
  simp only [inner_sub_left, inner_sub_right, real_inner_smul_left, real_inner_smul_right]
  --> ⊢ … - (dl p f s k * (dl q g r h * ⟪u, v⟫) - dl p f s k * ⟪((cr q) g) (((an r) h) u), v⟫ - (dl q g r h * ⟪u, ((cr s) k) (((an p) f) v)⟫ - ⟪((cr q) g) (((an r) h) u), ((cr s) k) (((an p) f) v)⟫)) = …
  rw [icc, adj, adj']; /-> ⊢ … - (dl p f s k * (dl q g r h * ⟪u, v⟫) - … - (… - (dl q g s k * ⟪((an r) h) u, ((an p) f) v⟫ - …))) = (dl p f r h * dl q g s k - dl p f s k * dl q g r h) * ⟪u, v⟫ - dl p f r h * ⟪((an s) k) u, ((an q) g) v⟫ - dl q g s k * ⟪((an r) h) u, ((an p) f) v⟫ + dl p f s k * ⟪((an r) h) u, ((an q) g) v⟫ + dl q g r h * ⟪((an s) k) u, ((an p) f) v⟫ + ⟪((an s) k) (((an r) h) u), ((an q) g) (((an p) f) v)⟫ -/ ring
theorem an_le (s f) (u : Fock) : ⟪an s f u, an s f u⟫ ≤ ov f f * ⟪u, u⟫ := by
  have := real_inner_self_nonneg (x := cr s f u)
  --> this : 0 ≤ ⟪((cr s) f) u, ((cr s) f) u⟫
  rw [icc, dl, if_pos rfl] at this; /-> this : 0 ≤ (ov f) f * ⟪u, u⟫ - ⟪((an s) f) u, ((an s) f) u⟫ -/ linarith
theorem an_norm (s f) (u : Fock) : ‖an s f u‖ ≤ √(ov f f) * ‖u‖ := by
  apply le_of_sq_le_sq _ (by positivity) |> le_trans (le_refl _)
  --> ⊢ ‖((an s) f) u‖ ^ 2 ≤ (√((ov f) f) * ‖u‖) ^ 2
  rw [mul_pow, Real.sq_sqrt (ov_nonneg f)]; /-> ⊢ ‖((an s) f) u‖ ^ 2 ≤ (ov f) f * ‖u‖ ^ 2 -/ simpa only [real_inner_self_eq_norm_sq] using an_le s f u

variable (Ψ : Fock)
def g1 : Orb →ₗ[ℝ] Orb →ₗ[ℝ] ℝ := ∑ s ∈ range 2, (innerₗ Fock).compl₁₂ ((an s).flip Ψ) ((an s).flip Ψ)
theorem g1_eq (f g) : g1 Ψ f g = ∑ s ∈ range 2, ⟪an s f Ψ, an s g Ψ⟫ := by simp [g1]
theorem g1_comm (f g) : g1 Ψ f g = g1 Ψ g f := by simp only [g1_eq, real_inner_comm]
def CC (s t : ℕ) : Pair →ₗ[ℝ] Fock := TensorProduct.lift ((an t).flip ∘ₗ (an s).flip Ψ)
theorem CC_t (s t f g) : CC Ψ s t (f ⊗ₜ g) = an t g (an s f Ψ) := rfl
def G2 : Pair →ₗ[ℝ] Pair →ₗ[ℝ] ℝ := ∑ s ∈ range 2, ∑ t ∈ range 2, (innerₗ Fock).compl₁₂ (CC Ψ s t) (CC Ψ s t)
theorem G2_eq (F G) : G2 Ψ F G = ∑ s ∈ range 2, ∑ t ∈ range 2, ⟪CC Ψ s t F, CC Ψ s t G⟫ := by simp [G2]
theorem G2_comm (f g) : G2 Ψ f g = G2 Ψ g f := by simp only [G2_eq, real_inner_comm]
theorem G2_nonneg (f) : 0 ≤ G2 Ψ f f := by
  rw [G2_eq]; /-> ⊢ 0 ≤ ∑ s ∈ range 2, ∑ t ∈ range 2, ⟪(CC Ψ s t) f, (CC Ψ s t) f⟫ -/ exact sum_nonneg fun _ _ => sum_nonneg fun _ _ => real_inner_self_nonneg
theorem G2_sw (F G) : G2 Ψ (sw F) (sw G) = G2 Ψ F G := by
  have this (s t F) : CC Ψ s t (sw F) = -CC Ψ t s F := by
    induction F using TensorProduct.induction_on with
    --> ⊢ (CC Ψ s t) (sw 0) = -(CC Ψ t s) 0
    | zero => simp
    --> f g : Orb  ⊢ (CC Ψ s t) (sw (f ⊗ₜ[ℝ] g)) = -(CC Ψ t s) (f ⊗ₜ[ℝ] g)
    | tmul f g => exact aa ..
    --> a b : TensorProduct ℝ Orb Orb;  h : (CC Ψ s t) (sw a) = -(CC Ψ t s) a
    --> k : (CC Ψ s t) (sw b) = -(CC Ψ t s) b  ⊢ (CC Ψ s t) (sw (a + b)) = -(CC Ψ t s) (a + b)
    | add a b h k => simp [h, k, add_comm]
  simp only [G2_eq, this, inner_neg_neg]; /-> ⊢ ∑ x ∈ range 2, ∑ x_1 ∈ range 2, ⟪(CC Ψ x_1 x) F, (CC Ψ x_1 x) G⟫ = ∑ s ∈ range 2, ∑ t ∈ range 2, ⟪(CC Ψ s t) F, (CC Ψ s t) G⟫ -/ exact sum_comm
def DD (s t : ℕ) : Pair →ₗ[ℝ] Fock := TensorProduct.lift ((cr s).compl₂ ((cr t).flip Ψ))
theorem DD_t (s t f g) : DD Ψ s t (f ⊗ₜ g) = cr s f (cr t g Ψ) := rfl
def EE (f g : Orb) : Fock := ∑ s ∈ range 2, cr s g (an s f Ψ)
theorem EE_one (f g) : ⟪Ψ, EE Ψ f g⟫ = g1 Ψ f g := by
  rw [g1_comm]; /-> ⊢ ⟪Ψ, EE Ψ f g⟫ = ((g1 Ψ) g) f -/ simp only [EE, inner_sum, adj', g1_eq]
theorem EE_EE (p q r s) : ⟪EE Ψ p q, EE Ψ r s⟫ = ov q s * g1 Ψ p r + G2 Ψ (p ⊗ₜ s) (q ⊗ₜ r) := by
  simp only [EE, inner_sum, sum_inner, icc, g1_eq, G2_eq, CC_t, aa _ _ q r, inner_neg_right]
  --> ⊢ ∑ x ∈ range 2, ∑ x_1 ∈ range 2, (dl x_1 q x s * ⟪((an x_1) p) Ψ, ((an x) r) Ψ⟫ - -⟪((an x) s) (((an x_1) p) Ψ), ((an x) r) (((an x_1) q) Ψ)⟫) = (ov q) s * ∑ s ∈ range 2, ⟪((an s) p) Ψ, ((an s) r) Ψ⟫ + ∑ s_1 ∈ range 2, ∑ t ∈ range 2, ⟪((an t) s) (((an s_1) p) Ψ), ((an t) r) (((an s_1) q) Ψ)⟫
  simp [sum_range_succ, dl]; ring
variable {Ψ}
theorem Qorb (h1 : ⟪Ψ, Ψ⟫ = 1) (p q r s : Orb) :
    ∑ a ∈ range 2, ∑ b ∈ range 2, ⟪DD Ψ a b (p ⊗ₜ q), DD Ψ a b (r ⊗ₜ s)⟫ =
    4 * (ov p r * ov q s) - 2 * (ov p s * ov q r) - 2 * (ov p r * g1 Ψ q s) - 2 * (ov q s * g1 Ψ p r)
      + ov p s * g1 Ψ q r + ov q r * g1 Ψ p s + G2 Ψ (p ⊗ₜ q) (r ⊗ₜ s) := by
  rw [G2_comm, g1_comm Ψ q s, g1_comm Ψ p r, g1_comm Ψ q r, g1_comm Ψ p s]
  --> ⊢ … = … - 2 * ((ov p) r * ((g1 Ψ) s) q) - 2 * ((ov q) s * ((g1 Ψ) r) p) + (ov p) s * ((g1 Ψ) r) q + (ov q) r * ((g1 Ψ) s) p + ((G2 Ψ) (r ⊗ₜ[ℝ] s)) (p ⊗ₜ[ℝ] q)
  simp only [DD_t, icc2, h1, g1_eq, G2_eq, CC_t]
  simp [sum_range_succ, dl]; ring
def TB (A B : Orb →ₗ[ℝ] Orb →ₗ[ℝ] ℝ) : Pair →ₗ[ℝ] Pair →ₗ[ℝ] ℝ := LinearMap.BilinForm.tmul A B
theorem TB_t (A B) (p q r s : Orb) : TB A B (p ⊗ₜ q) (r ⊗ₜ s) = A p r * B q s := by
  simp [TB, mul_comm]
theorem Qsym (h1 : ⟪Ψ, Ψ⟫ = 1) (F : Pair) (h : sw F = F) :
    0 ≤ 2 * TB ov ov F F - 2 * TB ov (g1 Ψ) F F + G2 Ψ F F := by
  have this (F G : Pair) : ∑ a ∈ range 2, ∑ b ∈ range 2, ⟪DD Ψ a b F, DD Ψ a b G⟫ =
      4 * TB ov ov F G - 2 * TB ov ov F (sw G) - 2 * TB ov (g1 Ψ) F G - 2 * TB ov (g1 Ψ) (sw F) (sw G)
      + TB ov (g1 Ψ) F (sw G) + TB ov (g1 Ψ) (sw F) G + G2 Ψ F G := by
    induction F using TensorProduct.induction_on with
    --> h : sw F = F
    --> ⊢ ∑ a ∈ range 2, ∑ b ∈ range 2, ⟪(DD Ψ a b) 0, (DD Ψ a b) G⟫ = 4 * ((TB ov ov) 0) G - 2 * ((TB ov ov) 0) (sw G) - 2 * ((TB ov (g1 Ψ)) 0) G - 2 * ((TB ov (g1 Ψ)) (sw 0)) (sw G) + ((TB ov (g1 Ψ)) 0) (sw G) + ((TB ov (g1 Ψ)) (sw 0)) G + ((G2 Ψ) 0) G
    | zero => simp
    --> a b : TensorProduct ℝ Orb Orb
    --> h : ∑ a_1 ∈ range 2, ∑ b ∈ range 2, ⟪(DD Ψ a_1 b) a, (DD Ψ a_1 b) G⟫ = 4 * ((TB ov ov) a) G - 2 * ((TB ov ov) a) (sw G) - 2 * ((TB ov (g1 Ψ)) a) G - 2 * ((TB ov (g1 Ψ)) (sw a)) (sw G) + ((TB ov (g1 Ψ)) a) (sw G) + ((TB ov (g1 Ψ)) (sw a)) G + ((G2 Ψ) a) G
    --> k : ∑ a ∈ range 2, ∑ b_1 ∈ range 2, ⟪(DD Ψ a b_1) b, (DD Ψ a b_1) G⟫ = 4 * ((TB ov ov) b) G - 2 * ((TB ov ov) b) (sw G) - 2 * ((TB ov (g1 Ψ)) b) G - 2 * ((TB ov (g1 Ψ)) (sw b)) (sw G) + ((TB ov (g1 Ψ)) b) (sw G) + ((TB ov (g1 Ψ)) (sw b)) G + ((G2 Ψ) b) G
    --> ⊢ ∑ a_1 ∈ range 2, ∑ b_1 ∈ range 2, ⟪(DD Ψ a_1 b_1) (a + b), (DD Ψ a_1 b_1) G⟫ = 4 * ((TB ov ov) (a + b)) G - 2 * ((TB ov ov) (a + b)) (sw G) - 2 * ((TB ov (g1 Ψ)) (a + b)) G - 2 * ((TB ov (g1 Ψ)) (sw (a + b))) (sw G) + ((TB ov (g1 Ψ)) (a + b)) (sw G) + ((TB ov (g1 Ψ)) (sw (a + b))) G + ((G2 Ψ) (a + b)) G
    | add a b h k => simp only [map_add, inner_add_left, sum_add_distrib, h, k, LinearMap.add_apply]; ring
    --> h : sw F = F;  p q : Orb
    --> ⊢ ∑ a ∈ range 2, ∑ b ∈ range 2, ⟪(DD Ψ a b) (p ⊗ₜ[ℝ] q), (DD Ψ a b) G⟫ = 4 * ((TB ov ov) (p ⊗ₜ[ℝ] q)) G - 2 * ((TB ov ov) (p ⊗ₜ[ℝ] q)) (sw G) - 2 * ((TB ov (g1 Ψ)) (p ⊗ₜ[ℝ] q)) G - 2 * ((TB ov (g1 Ψ)) (sw (p ⊗ₜ[ℝ] q))) (sw G) + ((TB ov (g1 Ψ)) (p ⊗ₜ[ℝ] q)) (sw G) + ((TB ov (g1 Ψ)) (sw (p ⊗ₜ[ℝ] q))) G + ((G2 Ψ) (p ⊗ₜ[ℝ] q)) G
    | tmul p q => induction G using TensorProduct.induction_on with
      --> ⊢ ∑ a ∈ range 2, ∑ b ∈ range 2, ⟪(DD Ψ a b) (p ⊗ₜ[ℝ] q), (DD Ψ a b) 0⟫ = 4 * ((TB ov ov) (p ⊗ₜ[ℝ] q)) 0 - 2 * ((TB ov ov) (p ⊗ₜ[ℝ] q)) (sw 0) - 2 * ((TB ov (g1 Ψ)) (p ⊗ₜ[ℝ] q)) 0 - 2 * ((TB ov (g1 Ψ)) (sw (p ⊗ₜ[ℝ] q))) (sw 0) + ((TB ov (g1 Ψ)) (p ⊗ₜ[ℝ] q)) (sw 0) + ((TB ov (g1 Ψ)) (sw (p ⊗ₜ[ℝ] q))) 0 + ((G2 Ψ) (p ⊗ₜ[ℝ] q)) 0
      | zero => simp
      --> a b : TensorProduct ℝ Orb Orb
      --> h : ∑ a_1 ∈ range 2, ∑ b ∈ range 2, ⟪(DD Ψ a_1 b) (p ⊗ₜ[ℝ] q), (DD Ψ a_1 b) a⟫ = 4 * ((TB ov ov) (p ⊗ₜ[ℝ] q)) a - 2 * ((TB ov ov) (p ⊗ₜ[ℝ] q)) (sw a) - 2 * ((TB ov (g1 Ψ)) (p ⊗ₜ[ℝ] q)) a - 2 * ((TB ov (g1 Ψ)) (sw (p ⊗ₜ[ℝ] q))) (sw a) + ((TB ov (g1 Ψ)) (p ⊗ₜ[ℝ] q)) (sw a) + ((TB ov (g1 Ψ)) (sw (p ⊗ₜ[ℝ] q))) a + ((G2 Ψ) (p ⊗ₜ[ℝ] q)) a
      --> k : ∑ a ∈ range 2, ∑ b_1 ∈ range 2, ⟪(DD Ψ a b_1) (p ⊗ₜ[ℝ] q), (DD Ψ a b_1) b⟫ = 4 * ((TB ov ov) (p ⊗ₜ[ℝ] q)) b - 2 * ((TB ov ov) (p ⊗ₜ[ℝ] q)) (sw b) - 2 * ((TB ov (g1 Ψ)) (p ⊗ₜ[ℝ] q)) b - 2 * ((TB ov (g1 Ψ)) (sw (p ⊗ₜ[ℝ] q))) (sw b) + ((TB ov (g1 Ψ)) (p ⊗ₜ[ℝ] q)) (sw b) + ((TB ov (g1 Ψ)) (sw (p ⊗ₜ[ℝ] q))) b + ((G2 Ψ) (p ⊗ₜ[ℝ] q)) b
      --> ⊢ ∑ a_1 ∈ range 2, ∑ b_1 ∈ range 2, ⟪(DD Ψ a_1 b_1) (p ⊗ₜ[ℝ] q), (DD Ψ a_1 b_1) (a + b)⟫ = 4 * ((TB ov ov) (p ⊗ₜ[ℝ] q)) (a + b) - 2 * ((TB ov ov) (p ⊗ₜ[ℝ] q)) (sw (a + b)) - 2 * ((TB ov (g1 Ψ)) (p ⊗ₜ[ℝ] q)) (a + b) - 2 * ((TB ov (g1 Ψ)) (sw (p ⊗ₜ[ℝ] q))) (sw (a + b)) + ((TB ov (g1 Ψ)) (p ⊗ₜ[ℝ] q)) (sw (a + b)) + ((TB ov (g1 Ψ)) (sw (p ⊗ₜ[ℝ] q))) (a + b) + ((G2 Ψ) (p ⊗ₜ[ℝ] q)) (a + b)
      | add a b h k => simp only [map_add, inner_add_right, sum_add_distrib, h, k]; ring
      --> r s : Orb
      --> ⊢ ∑ a ∈ range 2, ∑ b ∈ range 2, ⟪(DD Ψ a b) (p ⊗ₜ[ℝ] q), (DD Ψ a b) (r ⊗ₜ[ℝ] s)⟫ = 4 * ((TB ov ov) (p ⊗ₜ[ℝ] q)) (r ⊗ₜ[ℝ] s) - 2 * ((TB ov ov) (p ⊗ₜ[ℝ] q)) (sw (r ⊗ₜ[ℝ] s)) - 2 * ((TB ov (g1 Ψ)) (p ⊗ₜ[ℝ] q)) (r ⊗ₜ[ℝ] s) - 2 * ((TB ov (g1 Ψ)) (sw (p ⊗ₜ[ℝ] q))) (sw (r ⊗ₜ[ℝ] s)) + ((TB ov (g1 Ψ)) (p ⊗ₜ[ℝ] q)) (sw (r ⊗ₜ[ℝ] s)) + ((TB ov (g1 Ψ)) (sw (p ⊗ₜ[ℝ] q))) (r ⊗ₜ[ℝ] s) + ((G2 Ψ) (p ⊗ₜ[ℝ] q)) (r ⊗ₜ[ℝ] s)
      | tmul r s => simp only [Qorb h1, sw_t, TB_t]
  have p : 0 ≤ ∑ a ∈ range 2, ∑ b ∈ range 2, ⟪DD Ψ a b F, DD Ψ a b F⟫ :=
    sum_nonneg fun _ _ => sum_nonneg fun _ _ => real_inner_self_nonneg
  rw [this, h] at p; /-> p : 0 ≤ 4 * ((TB ov ov) F) F - 2 * ((TB ov ov) F) F - 2 * ((TB ov (g1 Ψ)) F) F - 2 * ((TB ov (g1 Ψ)) F) F + ((TB ov (g1 Ψ)) F) F + ((TB ov (g1 Ψ)) F) F + ((G2 Ψ) F) F -/ linarith
theorem norm_one' (h1 : ⟪Ψ, Ψ⟫ = 1) : ‖Ψ‖ = 1 := by rw [norm_eq_sqrt_real_inner, h1, Real.sqrt_one]
theorem g1_le (h1 : ⟪Ψ, Ψ⟫ = 1) (f g) : g1 Ψ f g ≤ 2 * (√(ov f f) * √(ov g g)) := by
  have this (s f) : ‖an s f Ψ‖ ≤ √(ov f f) := by simpa [norm_one' h1] using an_norm s f Ψ
  rw [g1_eq]
  --> ⊢ ∑ s ∈ range 2, ⟪((an s) f) Ψ, ((an s) g) Ψ⟫ ≤ 2 * (√((ov f) f) * √((ov g) g))
  refine (sum_le_card_nsmul _ _ (√(ov f f) * √(ov g g)) fun s _ => (real_inner_le_norm _ _).trans ?_).trans (by simp)
  --> s : ℕ;  x✝ : s ∈ range 2  ⊢ ‖((an s) f) Ψ‖ * ‖((an s) g) Ψ‖ ≤ √((ov f) f) * √((ov g) g)
  gcongr <;> apply this
theorem G2_abs (h1 : ⟪Ψ, Ψ⟫ = 1) (p q f g : Orb) (hp : ov p p = 1) (hq : ov q q = 1) :
    |G2 Ψ (p ⊗ₜ q) (f ⊗ₜ g)| ≤ 4 * (√(ov f f) * √(ov g g)) := by
  have this (s t f g) : ‖CC Ψ s t (f ⊗ₜ g)‖ ≤ √(ov f f) * √(ov g g) := by
    rw [CC_t, mul_comm]; refine (an_norm ..).trans ?_
    --> ⊢ √((ov g) g) * ‖((an s) f) Ψ‖ ≤ √((ov g) g) * √((ov f) f)
    gcongr; /-> ⊢ ‖((an s) f) Ψ‖ ≤ √((ov f) f) -/ simpa [norm_one' h1] using an_norm s f Ψ
  have k (s t) : |⟪CC Ψ s t (p ⊗ₜ q), CC Ψ s t (f ⊗ₜ g)⟫| ≤ 1 * (√(ov f f) * √(ov g g)) :=
    (abs_real_inner_le_norm _ _).trans (mul_le_mul (by simpa [hp, hq] using this s t p q) (this ..) (norm_nonneg _) zero_le_one)
  rw [G2_eq]
  --> ⊢ |∑ s ∈ range 2, ∑ t ∈ range 2, ⟪(CC Ψ s t) (p ⊗ₜ[ℝ] q), (CC Ψ s t) (f ⊗ₜ[ℝ] g)⟫| ≤ 4 * (√((ov f) f) * √((ov g) g))
  refine (abs_sum_le_sum_abs _ _).trans ((sum_le_sum fun s _ => (abs_sum_le_sum_abs _ _).trans (sum_le_sum fun t _ => k s t)).trans ?_)
  --> ⊢ ∑ i ∈ range 2, ∑ i ∈ range 2, 1 * (√((ov f) f) * √((ov g) g)) ≤ 4 * (√((ov f) f) * √((ov g) g))
  simp; /-> ⊢ 2 * (2 * (√((ov f) f) * √((ov g) g))) ≤ 4 * (√((ov f) f) * √((ov g) g)) -/ linarith
theorem G2_cs (I : Finset ℕ) (l f : ℕ → Orb) :
    G2 Ψ (∑ a ∈ I, l a ⊗ₜ f a) (∑ a ∈ I, l a ⊗ₜ f a) ≤ 2 * (∑ a ∈ I, ov (f a) (f a)) * ∑ a ∈ I, g1 Ψ (l a) (l a) := by
  have this (s t) : ‖CC Ψ s t (∑ a ∈ I, l a ⊗ₜ f a)‖ ^ 2 ≤ (∑ a ∈ I, ov (f a) (f a)) * ∑ a ∈ I, ‖an s (l a) Ψ‖ ^ 2 := by
    have := sum_mul_sq_le_sq_mul_sq I (fun a => √(ov (f a) (f a))) fun a => ‖an s (l a) Ψ‖
    --> this : (∑ i ∈ I, √((ov (f i)) (f i)) * ‖((an s) (l i)) Ψ‖) ^ 2 ≤ (∑ i ∈ I, √((ov (f i)) (f i)) ^ 2) * ∑ i ∈ I, ‖((an s) (l i)) Ψ‖ ^ 2
    simp only [Real.sq_sqrt (ov_nonneg _)] at this
    --> this : … ≤ (∑ x ∈ I, (ov (f x)) (f x)) * ∑ i ∈ I, ‖((an s) (l i)) Ψ‖ ^ 2
    refine le_trans ?_ this
    --> ⊢ ‖(CC Ψ s t) (∑ a ∈ I, l a ⊗ₜ[ℝ] f a)‖ ^ 2 ≤ (∑ i ∈ I, √((ov (f i)) (f i)) * ‖((an s) (l i)) Ψ‖) ^ 2
    gcongr; rw [map_sum]; /-> ⊢ ‖∑ x ∈ I, (CC Ψ s t) (l x ⊗ₜ[ℝ] f x)‖ ≤ ∑ i ∈ I, √((ov (f i)) (f i)) * ‖((an s) (l i)) Ψ‖ -/ exact norm_sum_le_of_le _ fun a _ => an_norm ..
  simp only [G2_eq, g1_eq, real_inner_self_eq_norm_sq, sum_range_succ, sum_range_zero, zero_add, sum_add_distrib]
  --> ⊢ ‖(CC Ψ 0 0) (∑ a ∈ I, l a ⊗ₜ[ℝ] f a)‖ ^ 2 + ‖(CC Ψ 1 0) (∑ a ∈ I, l a ⊗ₜ[ℝ] f a)‖ ^ 2 + (‖(CC Ψ 0 1) (∑ a ∈ I, l a ⊗ₜ[ℝ] f a)‖ ^ 2 + ‖(CC Ψ 1 1) (∑ a ∈ I, l a ⊗ₜ[ℝ] f a)‖ ^ 2) ≤ (2 * ∑ a ∈ I, (ov (f a)) (f a)) * (∑ x ∈ I, ‖((an 0) (l x)) Ψ‖ ^ 2 + ∑ x ∈ I, ‖((an 1) (l x)) Ψ‖ ^ 2)
  linarith [this 0 0, this 0 1, this 1 0, this 1 1]

theorem xbound {ι : Type} [Fintype ι] [DecidableEq ι] (σ : ι → ℕ) (χ : ι → Orb)
    (h : ∀ p q, dl (σ p) (χ p) (σ q) (χ q) = if p = q then 1 else 0) (Φ : ι → ι → Fock) (w : ι → ι → ℝ) (hw : ∀ p q, 0 < w p q) :
    0 ≤ (S4 univ fun p q r s => ⟪an (σ s) (χ s) (an (σ r) (χ r) (Φ p q)), an (σ q) (χ q) (an (σ p) (χ p) (Φ r s))⟫)
      + ∑ p, ∑ q, ((∑ s, w p s) / w p q - 1 / 2) * ⟪Φ p q - Φ q p, Φ p q - Φ q p⟫ := by
  have sy (F : ι → ι → ι → ι → ℝ) : S4 univ F = (S4 univ fun p q r s => F p q r s + F q p r s + F p q s r + F q p s r) / 4 := by
    simp only [S4_add]; /-> ⊢ S4 univ F = (((S4 univ F + S4 univ fun p q => F q p) + S4 univ fun p q r s => F p q s r) + S4 univ fun p q r s => F q p s r) / 4 -/ linarith [s12 univ F, s34 univ F, s34 univ fun p q r s => F q p r s]
  let a p := an (σ p) (χ p)
  let c p := cr (σ p) (χ p)
  let d (p q : ι) : ℝ := if p = q then 1 else 0
  obtain ⟨T, hT⟩ : ∃ T : ι → ι → Fock, ∀ p q, T p q = Φ p q - Φ q p := ⟨_, fun _ _ => rfl⟩
  have p0 : 0 ≤ S4 univ fun p q r s => ⟪c p (c q (Φ p q)), c r (c s (Φ r s))⟫ := by
    simp only [S4, ← inner_sum, ← sum_inner]; /-> ⊢ 0 ≤ ⟪∑ i, ∑ i_1, (c i) ((c i_1) (Φ i i_1)), ∑ i, ∑ i_1, (c i) ((c i_1) (Φ i i_1))⟫ -/ exact real_inner_self_nonneg
  have e : (S4 univ fun p q r s => ⟪c p (c q (Φ p q)), c r (c s (Φ r s))⟫) = S4 univ fun p q r s =>
      ⟪a s (a r (Φ p q)), a q (a p (Φ r s))⟫ + d p r * (d q s * ⟪T p q, T r s⟫ / 2 - ⟪a s (T p q), a q (T r s)⟫) := by
    rw [sy]; conv_rhs => rw [sy]
    refine congrArg (· / (4 : ℝ)) (S4_congr fun p _ q _ r _ s _ => ?_)
    --> p : ι;  x✝³ : p ∈ univ;  q : ι;  x✝² : q ∈ univ;  r : ι;  x✝¹ : r ∈ univ;  s : ι;  x✝ : s ∈ univ
    --> ⊢ (long)
    simp only [c, a, d, icc2, h, hT, map_sub, inner_sub_left, inner_sub_right]; ring
  have le (p u) : ⟪a p u, a p u⟫ ≤ ⟪u, u⟫ := by
    have := h p p; simp only [dl, if_true] at this
    --> this : (ov (χ p)) (χ p) = 1
    simpa only [this, one_mul] using an_le (σ p) (χ p) u
  rw [e, S4_add] at p0
  --> p0 : 0 ≤ (S4 univ fun p q r s => ⟪(a s) ((a r) (Φ p q)), (a q) ((a p) (Φ r s))⟫) + S4 univ fun p q r s => d p r * (d q s * ⟪T p q, T r s⟫ / 2 - ⟪(a s) (T p q), (a q) (T r s)⟫)
  refine p0.trans (add_le_add le_rfl ?_)
  --> ⊢ (S4 univ fun p q r s => d p r * (d q s * ⟪T p q, T r s⟫ / 2 - ⟪(a s) (T p q), (a q) (T r s)⟫)) ≤ …
  simp only [← hT, S4, ← mul_sum]
  --> ⊢ ∑ x, ∑ x_1, ∑ x_2, d x x_2 * ∑ i, (d x_1 i * ⟪T x x_1, T x_2 i⟫ / 2 - ⟪(a i) (T x x_1), (a x_1) (T x_2 i)⟫) ≤ ∑ x, ∑ x_1, ((∑ s, w x s) / w x x_1 - 1 / 2) * ⟪T x x_1, T x x_1⟫
  have dd (p) (F : ι → ℝ) : ∑ r, d p r * F r = F p := by simp [d]
  simp only [dd]; refine sum_le_sum fun p _ => ?_
  --> p : ι;  x✝ : p ∈ univ
  --> ⊢ ∑ x, ∑ i, (d x i * ⟪T p x, T p i⟫ / 2 - ⟪(a i) (T p x), (a x) (T p i)⟫) ≤ ∑ x, ((∑ s, w p s) / w p x - 1 / 2) * ⟪T p x, T p x⟫
  obtain ⟨n, hn⟩ : ∃ n : ι → ℝ, ∀ q, ⟪T p q, T p q⟫ = n q := ⟨_, fun _ => rfl⟩
  have b (q s) : d q s * ⟪T p q, T p s⟫ / 2 - ⟪a s (T p q), a q (T p s)⟫ ≤ (w p s / w p q * n q + w p q / w p s * n s - d q s * n q) / 2 := by
    have x := hw p q; have y := hw p s
    --> x : 0 < w p q;  y : 0 < w p s
    by_cases k : q = s
    --> k : q = s
    · subst k; simp only [d, if_true, hn, div_self x.ne']; /-> y : 0 < w p q  ⊢ 1 * n q / 2 - ⟪(a q) (T p q), (a q) (T p q)⟫ ≤ (1 * n q + 1 * n q - 1 * n q) / 2 -/ linarith [real_inner_self_nonneg (x := a q (T p q))]
    --> k : ¬q = s
    have u := real_inner_self_nonneg (x := w p s • a s (T p q) + w p q • a q (T p s))
    --> u : 0 ≤ ⟪w p s • (a s) (T p q) + w p q • (a q) (T p s), w p s • (a s) (T p q) + w p q • (a q) (T p s)⟫
    simp only [real_inner_add_add_self, real_inner_smul_left, real_inner_smul_right] at u
    --> u : 0 ≤ w p s * (w p s * ⟪(a s) (T p q), (a s) (T p q)⟫) + 2 * (w p q * (w p s * ⟪(a s) (T p q), (a q) (T p s)⟫)) + w p q * (w p q * ⟪(a q) (T p s), (a q) (T p s)⟫)
    have l1 := mul_le_mul_of_nonneg_left (le s (T p q)) (sq_nonneg (w p s))
    --> l1 : w p s ^ 2 * ⟪(a s) (T p q), (a s) (T p q)⟫ ≤ w p s ^ 2 * ⟪T p q, T p q⟫
    have l2 := mul_le_mul_of_nonneg_left (le q (T p s)) (sq_nonneg (w p q))
    --> l2 : w p q ^ 2 * ⟪(a q) (T p s), (a q) (T p s)⟫ ≤ w p q ^ 2 * ⟪T p s, T p s⟫
    rw [hn] at l1 l2
    --> l1 : w p s ^ 2 * ⟪(a s) (T p q), (a s) (T p q)⟫ ≤ w p s ^ 2 * n q
    --> l2 : w p q ^ 2 * ⟪(a q) (T p s), (a q) (T p s)⟫ ≤ w p q ^ 2 * n s
    simp only [d, k, if_false, zero_mul, zero_div]; field_simp; /-> ⊢ (0 - ⟪(a s) (T p q), (a q) (T p s)⟫) * w p s * w p q * 2 ≤ w p s ^ 2 * n q + w p q ^ 2 * n s - 0 * w p s * w p q -/ linarith
  refine (sum_le_sum fun q _ => sum_le_sum fun s _ => b q s).trans_eq ?_
  --> ⊢ ∑ i, ∑ i_1, (w p i_1 / w p i * n i + w p i / w p i_1 * n i_1 - d i i_1 * n i) / 2 = …
  simp only [← sum_div, sum_sub_distrib, sum_add_distrib, hn, sub_mul]
  --> ⊢ (∑ x, ∑ x_1, w p x_1 / w p x * n x + ∑ x, ∑ x_1, w p x / w p x_1 * n x_1 - ∑ x, ∑ x_1, d x x_1 * n x) / 2 = ∑ x, (∑ s, w p s) / w p x * n x - ∑ x, 1 / 2 * n x
  rw [sum_comm (f := fun q s => w p q / w p s * n s), sum_congr rfl fun q _ => dd q fun _ => n q]
  --> ⊢ (∑ x, ∑ x_1, w p x_1 / w p x * n x + ∑ y, ∑ x, w p x / w p y * n y - univ.sum n) / 2 = …
  simp only [← sum_mul, ← sum_div, ← mul_sum]; /-> ⊢ (∑ x, (∑ i, w p i) / w p x * n x + ∑ x, (∑ i, w p i) / w p x * n x - univ.sum n) / 2 = ∑ x, (∑ i, w p i) / w p x * n x - 1 / 2 * ∑ i, n i -/ ring

def K1 {ι : Type} (I : Finset ι) (α β : ι → ι → ℝ) (ε : ℝ) (i j : ι) := (∑ k ∈ I, α i k + ∑ k ∈ I, β i k + (∑ k ∈ I, α k j + ∑ _k ∈ I, ε)) / α i j - 1
def K2 {ι : Type} (I : Finset ι) (α β : ι → ι → ℝ) (i j : ι) := (∑ k ∈ I, α i k + ∑ k ∈ I, β i k) / β i j - 1 / 2

theorem t2spin {o : ℕ} (χ : Fin o → Orb) (h : ∀ i j, ov (χ i) (χ j) = if i = j then 1 else 0)
    (f : Fin o → Fin o → Orb) (l : Orb) (α β : Fin o → Fin o → ℝ) (ε : ℝ) (hα : ∀ i j, 0 < α i j) (hβ : ∀ i j, 0 < β i j) (hε : 0 < ε) (z y : Fin 2) (hy : y ≠ z) :
    0 ≤ ⟪an z l Ψ, an z l Ψ⟫ + 2 * (∑ t : Fin 2, ∑ i, ∑ j, ⟪CC Ψ z t (χ i ⊗ₜ χ j), CC Ψ z t (l ⊗ₜ f i j)⟫)
      + (∑ t : Fin 2, ∑ i, ∑ j, ∑ k, ∑ m, ov (f i j) (f k m) * ⟪CC Ψ z t (χ i ⊗ₜ χ j), CC Ψ z t (χ k ⊗ₜ χ m)⟫)
      + ∑ i, ∑ j, (K1 univ α β ε i j * ⟪an y (f i j) Ψ, an y (f i j) Ψ⟫ + K2 univ α β i j * ⟪an z (f i j - f j i) Ψ, an z (f i j - f j i) Ψ⟫) := by
  let g (p q : Fin 2 × Fin o) : Orb := (if p.1 = z then 1 else 0 : ℝ) • f p.2 q.2
  let Φ (p q : Fin 2 × Fin o) := an q.1 (g p q) Ψ
  let A (p q : Fin 2 × Fin o) (u) := an q.1 (χ q.2) (an p.1 (χ p.2) u)
  have cm (p q s k u) : an s k (A p q u) = A p q (an s k u) := by
    simp only [A]; /-> ⊢ ((an s) k) (((an ↑q.1) (χ q.2)) (((an ↑p.1) (χ p.2)) u)) = ((an ↑q.1) (χ q.2)) (((an ↑p.1) (χ p.2)) (((an s) k) u)) -/ rw [aa, aa s, map_neg, neg_neg]
  let w (p q : Fin 2 × Fin o) := if p.1 = z then (if q.1 = z then β p.2 q.2 else α p.2 q.2) else if q.1 = z then α q.2 p.2 else ε
  have x := xbound (fun p : Fin 2 × Fin o => p.1) (fun p => χ p.2) (by
    --> ⊢ ∀ (p q : Fin 2 × Fin o), dl (↑p.1) (χ p.2) (↑q.1) (χ q.2) = if p = q then 1 else 0
    intro p q; simp only [dl, h, Prod.ext_iff, Fin.val_inj, ite_and]) Φ w (fun p q => by simp only [w]; /-> p q : Fin 2 × Fin o  ⊢ 0 < if p.1 = z then if q.1 = z then β p.2 q.2 else α p.2 q.2 else if q.1 = z then α q.2 p.2 else ε -/ split_ifs <;> simp only [hα, hβ, hε])
  --> x : 0 ≤ (S4 univ fun p q r s => ⟪((an ↑s.1) (χ s.2)) (((an ↑r.1) (χ r.2)) (Φ p q)), ((an ↑q.1) (χ q.2)) (((an ↑p.1) (χ p.2)) (Φ r s))⟫) + ∑ p, ∑ q, ((∑ s, w p s) / w p q - 1 / 2) * ⟪Φ p q - Φ q p, Φ p q - Φ q p⟫
  let T := ∑ p, ∑ q, cr q.1 (g p q) (A p q Ψ)
  have tt : ⟪T, T⟫ = (S4 univ fun p q r s : Fin 2 × Fin o => dl q.1 (g p q) s.1 (g r s) * ⟪A p q Ψ, A r s Ψ⟫)
      - S4 univ fun p q r s => ⟪A r s (Φ p q), A p q (Φ r s)⟫ := by
    simp only [T, sum_inner]; simp only [inner_sum, icc, cm, sum_sub_distrib]
    --> ⊢ ∑ x, ∑ x_1, ∑ x_2, ∑ x_3, dl (↑x_1.1) (g x x_1) (↑x_3.1) (g x_2 x_3) * ⟪A x x_1 Ψ, A x_2 x_3 Ψ⟫ - ∑ x, ∑ x_1, ∑ x_2, ∑ x_3, ⟪A x x_1 (((an ↑x_3.1) (g x_2 x_3)) Ψ), A x_2 x_3 (((an ↑x_1.1) (g x x_1)) Ψ)⟫ = …
    refine congrArg₂ (· - ·) rfl ?_
    --> ⊢ ∑ x, ∑ x_1, ∑ x_2, ∑ x_3, ⟪A x x_1 (((an ↑x_3.1) (g x_2 x_3)) Ψ), A x_2 x_3 (((an ↑x_1.1) (g x x_1)) Ψ)⟫ = S4 univ fun p q r s => ⟪A r s (Φ p q), A p q (Φ r s)⟫
    rw [s23, s12, s34, s23]; /-> ⊢ … = S4 univ fun p q r s => ⟪A p q (Φ r s), A r s (Φ p q)⟫ -/ exact S4_congr fun _ _ _ _ _ _ _ _ => rfl
  have pos := real_inner_self_nonneg (x := T + an z l Ψ)
  --> pos : 0 ≤ ⟪T + ((an ↑z) l) Ψ, T + ((an ↑z) l) Ψ⟫
  rw [real_inner_add_add_self, tt] at pos
  --> pos : 0 ≤ ((S4 univ fun p q r s => dl (↑q.1) (g p q) (↑s.1) (g r s) * ⟪A p q Ψ, A r s Ψ⟫) - S4 univ fun p q r s => ⟪A r s (Φ p q), A p q (Φ r s)⟫) + 2 * ⟪T, ((an ↑z) l) Ψ⟫ + ⟪((an ↑z) l) Ψ, ((an ↑z) l) Ψ⟫
  have e1 : ⟪T, an z l Ψ⟫ = ∑ t : Fin 2, ∑ i, ∑ j, ⟪CC Ψ z t (χ i ⊗ₜ χ j), CC Ψ z t (l ⊗ₜ f i j)⟫ := by
    simp only [T, sum_inner, adj, Fintype.sum_prod_type, g, A, CC_t]
    --> ⊢ ∑ x, ∑ x_1, ∑ x_2, ∑ x_3, ⟪((an ↑x_2) (χ x_3)) (((an ↑x) (χ x_1)) Ψ), ((an ↑x_2) ((if x = z then 1 else 0) • f x_1 x_3)) (((an ↑z) l) Ψ)⟫ = ∑ t, ∑ i, ∑ j, ⟪((an ↑t) (χ j)) (((an ↑z) (χ i)) Ψ), ((an ↑t) (f i j)) (((an ↑z) l) Ψ)⟫
    fin_cases z <;> simp [sum_add_distrib]
  have e2 : (S4 univ fun p q r s : Fin 2 × Fin o => dl q.1 (g p q) s.1 (g r s) * ⟪A p q Ψ, A r s Ψ⟫) =
      ∑ t : Fin 2, ∑ i, ∑ j, ∑ k, ∑ m, ov (f i j) (f k m) * ⟪CC Ψ z t (χ i ⊗ₜ χ j), CC Ψ z t (χ k ⊗ₜ χ m)⟫ := by
    simp only [S4, Fintype.sum_prod_type, g, A, CC_t, Fin.sum_univ_two, dl]
    fin_cases z <;> simp [sum_add_distrib]
  have e3 : ∑ p, ∑ q, ((∑ s, w p s) / w p q - 1 / 2) * ⟪Φ p q - Φ q p, Φ p q - Φ q p⟫ =
      ∑ i, ∑ j, (K1 univ α β ε i j * ⟪an y (f i j) Ψ, an y (f i j) Ψ⟫ + K2 univ α β i j * ⟪an z (f i j - f j i) Ψ, an z (f i j - f j i) Ψ⟫) := by
    have two (F : Fin 2 → ℝ) : ∑ t, F t = F y + F z := Fintype.sum_eq_add y z hy fun t h => by omega
    simp only [Fintype.sum_prod_type, two, w, g, Φ, hy, if_true, if_false, zero_smul, one_smul, map_zero, LinearMap.zero_apply, sub_zero, zero_sub,
      inner_neg_neg, inner_zero_left, mul_zero, sum_const_zero, zero_add, sum_add_distrib, map_sub, LinearMap.sub_apply, K1, K2]
    rw [← add_assoc, add_left_inj]; conv_rhs => rw [sum_comm]
    --> ⊢ ∑ x, ∑ x_1, ((∑ x_2, α x x_2 + ∑ x_2, β x x_2) / α x x_1 - 1 / 2) * ⟪((an ↑y) (f x x_1)) Ψ, ((an ↑y) (f x x_1)) Ψ⟫ + ∑ x, ∑ x_1, ((∑ x, ε + ∑ x_2, α x_2 x) / α x_1 x - 1 / 2) * ⟪((an ↑y) (f x_1 x)) Ψ, ((an ↑y) (f x_1 x)) Ψ⟫ = ∑ y_1, ∑ x, ((∑ k, α x k + ∑ k, β x k + (∑ k, α k y_1 + ∑ x, ε)) / α x y_1 - 1) * ⟪((an ↑y) (f x y_1)) Ψ, ((an ↑y) (f x y_1)) Ψ⟫
    rw [sum_comm]
    --> ⊢ ∑ y_1, ∑ x, ((∑ x_1, α x x_1 + ∑ x_1, β x x_1) / α x y_1 - 1 / 2) * … + ∑ x, ∑ x_1, ((∑ x, ε + ∑ x_2, α x_2 x) / α x_1 x - 1 / 2) * ⟪((an ↑y) (f x_1 x)) Ψ, ((an ↑y) (f x_1 x)) Ψ⟫ = ∑ y_1, ∑ x, ((∑ k, α x k + ∑ k, β x k + (∑ k, α k y_1 + ∑ x, ε)) / α x y_1 - 1) * ⟪((an ↑y) (f x y_1)) Ψ, ((an ↑y) (f x y_1)) Ψ⟫
    rw [← sum_add_distrib]; refine sum_congr rfl fun i _ => ?_
    --> i : Fin o;  x✝ : i ∈ univ
    --> ⊢ ∑ x, ((∑ x_1, α x x_1 + ∑ x_1, β x x_1) / α x i - 1 / 2) * ⟪((an ↑y) (f x i)) Ψ, ((an ↑y) (f x i)) Ψ⟫ + ∑ x, ((∑ x, ε + ∑ x, α x i) / α x i - 1 / 2) * ⟪((an ↑y) (f x i)) Ψ, ((an ↑y) (f x i)) Ψ⟫ = ∑ x, ((∑ k, α x k + ∑ k, β x k + (∑ k, α k i + ∑ x, ε)) / α x i - 1) * ⟪((an ↑y) (f x i)) Ψ, ((an ↑y) (f x i)) Ψ⟫
    rw [← sum_add_distrib]; /-> ⊢ ∑ x, (((∑ x_1, α x x_1 + ∑ x_1, β x x_1) / α x i - 1 / 2) * ⟪((an ↑y) (f x i)) Ψ, ((an ↑y) (f x i)) Ψ⟫ + ((∑ x, ε + ∑ x, α x i) / α x i - 1 / 2) * ⟪((an ↑y) (f x i)) Ψ, ((an ↑y) (f x i)) Ψ⟫) = ∑ x, ((∑ k, α x k + ∑ k, β x k + (∑ k, α k i + ∑ x, ε)) / α x i - 1) * ⟪((an ↑y) (f x i)) Ψ, ((an ↑y) (f x i)) Ψ⟫ -/ exact sum_congr rfl fun j _ => by ring
  rw [e3] at x; rw [e1, e2] at pos
  --> x : 0 ≤ … + ∑ i, ∑ j, (K1 univ α β ε i j * ⟪((an ↑y) (f i j)) Ψ, ((an ↑y) (f i j)) Ψ⟫ + K2 univ α β i j * ⟪((an ↑z) (f i j - f j i)) Ψ, ((an ↑z) (f i j - f j i)) Ψ⟫)
  --> pos : 0 ≤ (∑ t, ∑ i, ∑ j, ∑ k, ∑ m, (ov (f i j)) (f k m) * ⟪(CC Ψ ↑z ↑t) (χ i ⊗ₜ[ℝ] χ j), (CC Ψ ↑z ↑t) (χ k ⊗ₜ[ℝ] χ m)⟫ - …) + 2 * ∑ t, ∑ i, ∑ j, ⟪(CC Ψ ↑z ↑t) (χ i ⊗ₜ[ℝ] χ j), (CC Ψ ↑z ↑t) (l ⊗ₜ[ℝ] f i j)⟫ + ⟪((an ↑z) l) Ψ, ((an ↑z) l) Ψ⟫
  simp only [A] at pos
  --> pos : 0 ≤ (… - S4 univ fun p q r s => ⟪((an ↑s.1) (χ s.2)) (((an ↑r.1) (χ r.2)) (Φ p q)), ((an ↑q.1) (χ q.2)) (((an ↑p.1) (χ p.2)) (Φ r s))⟫) + … + ⟪((an ↑z) l) Ψ, ((an ↑z) l) Ψ⟫
  linarith

def ON (n : ℕ) (φ : ℕ → Orb) := ∀ i < n, ∀ j < n, ov (φ i) (φ j) = if i = j then 1 else 0

theorem t2 (Ψ : Fock) {χ : ℕ → Orb} (h : ON 5 χ) (f : ℕ → ℕ → Orb) (l : Orb) (α β : ℕ → ℕ → ℝ) (ε : ℝ) (hα : ∀ i j, 0 < α i j) (hβ : ∀ i j, 0 < β i j) (hε : 0 < ε) :
    0 ≤ g1 Ψ l l + ∑ i ∈ range 5, ∑ j ∈ range 5, (2 * G2 Ψ (χ i ⊗ₜ χ j) (l ⊗ₜ f i j)
      + ∑ k ∈ range 5, ∑ m ∈ range 5, ov (f i j) (f k m) * G2 Ψ (χ i ⊗ₜ χ j) (χ k ⊗ₜ χ m)
      + (K1 (range 5) α β ε i j * g1 Ψ (f i j) (f i j) + K2 (range 5) α β i j * g1 Ψ (f i j - f j i) (f i j - f j i))) := by
  have := t2spin (Ψ := Ψ) (fun i : Fin 5 => χ i) (fun i j => by simp [h i i.2 j j.2, Fin.val_inj]) (fun i j => f i j) l (fun i j => α i j) (fun i j => β i j) ε (fun _ _ => hα ..) (fun _ _ => hβ ..) hε
  have a := this 0 1 (by decide); have b := this 1 0 (by decide)
  simp only [K1, K2, g1_eq, G2_eq, Finset.sum_range, Fin.sum_univ_two, mul_add, sum_add_distrib, sum_sub_distrib, ← mul_sum, Nat.cast_ofNat] at a b ⊢
  linarith

/-- The number operator. -/
def NN (u : Fock) : Fock := number 0 (fun _ => 1) u + number 1 (fun _ => 1) u
theorem NN_an {s} (hs : s < 2) (f u) : NN (an s f u) = an s f (NN u) - an s f u := by
  have this (t) : number t (fun _ => 1) (an s f u) = an s f (number t (fun _ => 1) u) - if s = t then an s f u else 0 := by
    have := number_destroy t s u (tr f).rapid (v := fun _ => 1) measurable_const fun _ => le_rfl
    --> this : (number t fun x => 1) ((destroy s (fn f)) u) = (destroy s (fn f)) ((number t fun x => 1) u) - if s = t then (destroy s fun y => 1 * fn f y) u else 0
    simp only [one_mul] at this; /-> this : … = … - if s = t then (destroy s fun y => fn f y) u else 0 -/ exact this
  --> this : ∀ (t : ℕ), (number t fun x => 1) (((an s) f) u) = ((an s) f) ((number t fun x => 1) u) - if s = t then ((an s) f) u else 0
  simp only [NN, this, map_add]; /-> ⊢ (((an s) f) ((number 0 fun x => 1) u) - if s = 0 then ((an s) f) u else 0) + (((an s) f) ((number 1 fun x => 1) u) - if s = 1 then ((an s) f) u else 0) = ((an s) f) ((number 0 fun x => 1) u) + ((an s) f) ((number 1 fun x => 1) u) - ((an s) f) u -/ interval_cases s <;> simp <;> abel
theorem NN_cr {s} (hs : s < 2) (f u) : NN (cr s f u) = cr s f (NN u) + cr s f u := by
  have this (t) : number t (fun _ => 1) (cr s f u) = cr s f (number t (fun _ => 1) u) + if s = t then cr s f u else 0 := by
    have := number_create t s u (tr f).rapid (v := fun _ => 1) measurable_const fun _ => le_rfl
    --> this : (number t fun x => 1) ((create s (fn f)) u) = (create s (fn f)) ((number t fun x => 1) u) + if s = t then (create s fun y => 1 * fn f y) u else 0
    simp only [one_mul] at this; /-> this : … = … + if s = t then (create s fun y => fn f y) u else 0 -/ exact this
  --> this : ∀ (t : ℕ), (number t fun x => 1) (((cr s) f) u) = ((cr s) f) ((number t fun x => 1) u) + if s = t then ((cr s) f) u else 0
  simp only [NN, this, map_add]; /-> ⊢ (((cr s) f) ((number 0 fun x => 1) u) + if s = 0 then ((cr s) f) u else 0) + (((cr s) f) ((number 1 fun x => 1) u) + if s = 1 then ((cr s) f) u else 0) = ((cr s) f) ((number 0 fun x => 1) u) + ((cr s) f) ((number 1 fun x => 1) u) + ((cr s) f) u -/ interval_cases s <;> simp <;> abel
open FockSpace in
theorem NN_le {M φ} (h : ON M φ) (u : Fock) : ∑ r ∈ range M, ∑ s ∈ range 2, ⟪an s (φ r) u, an s (φ r) u⟫ ≤ ⟪u, NN u⟫ := by
  have this (s : ℕ) : ∑ r ∈ range M, ⟪an s (φ r) u, an s (φ r) u⟫ ≤ ⟪u, number s (fun _ => 1) u⟫ := by
    have bd := (Bounded.const (X := Space) 1).onSpin s
    --> bd : Bounded (onSpin s fun x => 1)
    have hF (p) := tame_orbital ⟨s, 0⟩ (tr (φ p)).rapid
    --> hF : ∀ (p : ℕ), Tame (tag { spin := s, copy := 0 } (fn (φ p)))
    refine sum_remove_le u (fun p _ => hF p) bd fun w hw => ?_
    --> w : Label × Space → ℝ;  hw : Tame w
    --> ⊢ ∑ i ∈ range M, (∫ (y : Label × Space), tag { spin := s, copy := 0 } (fn (φ i)) y * w y) ^ 2 ≤ ∫ (y : Label × Space), onSpin s (fun x => 1) y * w y * w y
    refine le_of_eq_of_le (sum_congr rfl fun p hp => ?_) ((bessel (range M) (fun p _ => (hF p).memLp)
        (fun p hp q hq => ?_) (bd.mul_tame hw).memLp).trans_eq ?_)
    --> p : ℕ;  hp : p ∈ range M
    --> ⊢ (∫ (y : Label × Space), tag { spin := s, copy := 0 } (fn (φ p)) y * w y) ^ 2 = (∫ (x : Label × Space), tag { spin := s, copy := 0 } (fn (φ p)) x * (onSpin s (fun x => 1) x * w x)) ^ 2
    · congr 2; ext z; /-> z : Label × Space  ⊢ tag { spin := s, copy := 0 } (fn (φ p)) z * w z = tag { spin := s, copy := 0 } (fn (φ p)) z * (onSpin s (fun x => 1) z * w z) -/ by_cases e : z.1 = ⟨s, 0⟩ <;> simp [tag, onSpin, e]
    --> p : ℕ;  hp : p ∈ range M;  q : ℕ;  hq : q ∈ range M
    --> ⊢ ∫ (x : Label × Space), tag { spin := s, copy := 0 } (fn (φ p)) x * tag { spin := s, copy := 0 } (fn (φ q)) x = if p = q then 1 else 0
    · rw [integral_tag (volume_label _), ← h p (mem_range.1 hp) q (mem_range.1 hq)]; /-> ⊢ ∫ (y : Space), fn (φ p) y * tag { spin := s, copy := 0 } (fn (φ q)) ({ spin := s, copy := 0 }, y) = (ov (φ p)) (φ q) -/ simp [tag, ov_eq]
    --> ⊢ ∫ (x : Label × Space), (onSpin s (fun x => 1) x * w x) ^ 2 = …
    · simp +contextual [onSpin, sq]
  --> this : ∀ (s : ℕ), ∑ r ∈ range M, ⟪((an s) (φ r)) u, ((an s) (φ r)) u⟫ ≤ ⟪u, (number s fun x => 1) u⟫
  simp only [sum_range_succ, sum_range_zero, zero_add, sum_add_distrib, NN, inner_add_right]
  --> ⊢ ∑ x ∈ range M, ⟪((an 0) (φ x)) u, ((an 0) (φ x)) u⟫ + ∑ x ∈ range M, ⟪((an 1) (φ x)) u, ((an 1) (φ x)) u⟫ ≤ ⟪u, (number 0 fun x => 1) u⟫ + ⟪u, (number 1 fun x => 1) u⟫
  exact add_le_add (this 0) (this 1)
end Y
end
end

-- Module Sdp
section
noncomputable section
namespace Y
open Finset QM Fock
open Numerics (psd)
local notation "⟪" a ", " b "⟫" => inner ℝ a b
def kd (p q : ℕ) : ℝ := if p = q then 1 else 0
def Lin (Ψ : Fock) (M : ℕ) (φ : ℕ → Orb) (c : ℝ) (h : ℕ → ℕ → ℝ) (W : ℕ → ℕ → ℕ → ℕ → ℝ) : ℝ :=
  c + S2 M h (fun p q => g1 Ψ (φ p) (φ q)) + S4 (range M) fun p q r s => W p q r s * G2 Ψ (φ p ⊗ₜ φ q) (φ r ⊗ₜ φ s)
variable {Ψ : Fock} {M : ℕ} {φ : ℕ → Orb}
theorem Lin_add (c c' h h' W W') : Lin Ψ M φ c h W + Lin Ψ M φ c' h' W' =
    Lin Ψ M φ (c + c') (fun p q => h p q + h' p q) fun p q r s => W p q r s + W' p q r s := by
  simp only [Lin, S2_add, add_mul, S4_add]; ring
theorem Lin_nn {c c' h h' W W'} (a : 0 ≤ Lin Ψ M φ c h W) (b : 0 ≤ Lin Ψ M φ c' h' W') :
    0 ≤ Lin Ψ M φ (c + c') (fun p q => h p q + h' p q) fun p q r s => W p q r s + W' p q r s := by
  rw [← Lin_add]; /-> ⊢ 0 ≤ Lin Ψ M φ c h W + Lin Ψ M φ c' h' W' -/ positivity
theorem S2_S4 (F : ℕ → ℕ → ℕ → ℕ → ℝ) (g) : S2 M (fun p q => ∑ r ∈ range M, ∑ s ∈ range M, F p q r s) g =
    S4 (range M) fun p q r s => F p q r s * g p q := by simp only [S2, S4, sum_mul]
def P4 (M : ℕ) (L : ℕ → ℕ → ℕ → ℕ → ℝ) := ∀ u : ℕ → ℕ → Fock, 0 ≤ S4 (range M) fun p q r s => L p q r s * ⟪u p q, u r s⟫
theorem p4 {L} (h : psd (M * M) L) : P4 M fun p q r s => L (p * M + q) (r * M + s) := fun u => by
  --> ⊢ 0 ≤ S4 (range M) fun p q r s => (fun p q r s => L (p * M + q) (r * M + s)) p q r s * ⟪u p q, u r s⟫
  refine (sum_inner_nonneg h fun i => u (i / M) (i % M)).trans_eq ?_
  --> ⊢ ∑ i ∈ range (M * M), ∑ j ∈ range (M * M), L i j * ⟪u (i / M) (i % M), u (j / M) (j % M)⟫ = …
  rw [flat M M fun i p q => ∑ j ∈ range (M * M), L i j * ⟪u p q, u (j / M) (j % M)⟫]
  --> ⊢ ∑ p ∈ range M, ∑ q ∈ range M, ∑ j ∈ range (M * M), L (p * M + q) j * ⟪u p q, u (j / M) (j % M)⟫ = …
  exact sum_congr rfl fun p _ => sum_congr rfl fun q _ => flat M M fun j r s => L _ j * ⟪u p q, u r s⟫
theorem s3412 {ι : Type} (I : Finset ι) (G) : S4 I G = S4 I fun p q r s => G r s p q := by
  rw [s23, s12, s34, s23]

theorem G0_eq (h1 : ⟪Ψ, Ψ⟫ = 1) (on : ON M φ) (L : ℕ → ℕ → ℕ → ℕ → ℝ) (g : ℕ → ℕ → ℝ) :
    Lin Ψ M φ (S4 (range M) fun p q r s => L p q r s * g p q * g r s)
      (fun p q => ∑ r ∈ range M, ∑ s ∈ range M, (L p r q s * kd r s - L p q r s * g r s - L r s p q * g r s))
      (fun p q r s => L p r s q) =
    S4 (range M) fun p q r s => L p q r s * ⟪EE Ψ (φ p) (φ q) - g p q • Ψ, EE Ψ (φ r) (φ s) - g r s • Ψ⟫ := by
  simp only [Lin, S2_S4, sub_mul, S4_sub]
  --> ⊢ (… + (((S4 (range M) fun p q r s => L p r q s * kd r s * ((g1 Ψ) (φ p)) (φ q)) - S4 (range M) fun p q r s => L p q r s * g r s * ((g1 Ψ) (φ p)) (φ q)) - S4 (range M) fun p q r s => L r s p q * g r s * ((g1 Ψ) (φ p)) (φ q)) + S4 (range M) fun p q r s => L p r s q * ((G2 Ψ) (φ p ⊗ₜ[ℝ] φ q)) (φ r ⊗ₜ[ℝ] φ s)) = …
  rw [s23 _ fun p q r s => L p r q s * kd r s * _, s3412 _ fun p q r s => L r s p q * g r s * _,
    (s23 _ fun p q r s => L p r s q * _).trans (s34 ..)]
  --> ⊢ (… + (((S4 (range M) fun p q r s => L p q r s * kd q s * ((g1 Ψ) (φ p)) (φ r)) - …) - S4 (range M) fun p q r s => L p q r s * g p q * ((g1 Ψ) (φ r)) (φ s)) + S4 (range M) fun p q r s => L p q r s * ((G2 Ψ) (φ p ⊗ₜ[ℝ] φ s)) (φ q ⊗ₜ[ℝ] φ r)) = …
  simp only [← S4_sub, ← S4_add]
  --> ⊢ (S4 (range M) fun p q r s => L p q r s * g p q * g r s + (… - … - …) + …) = …
  refine S4_congr fun p _ q a r _ s b => ?_
  --> p : ℕ;  x✝¹ : p ∈ range M;  q : ℕ;  a : q ∈ range M;  r : ℕ;  x✝ : r ∈ range M;  s : ℕ
  --> b : s ∈ range M
  --> ⊢ L p q r s * g p q * g r s + (L p q r s * kd q s * ((g1 Ψ) (φ p)) (φ r) - L p q r s * g r s * ((g1 Ψ) (φ p)) (φ q) - L p q r s * g p q * ((g1 Ψ) (φ r)) (φ s)) + L p q r s * ((G2 Ψ) (φ p ⊗ₜ[ℝ] φ s)) (φ q ⊗ₜ[ℝ] φ r) = L p q r s * ⟪EE Ψ (φ p) (φ q) - g p q • Ψ, EE Ψ (φ r) (φ s) - g r s • Ψ⟫
  simp only [inner_sub_left, inner_sub_right, real_inner_smul_left, real_inner_smul_right, h1, EE_EE, EE_one,
    real_inner_comm Ψ (EE _ _ _), on q (mem_range.1 a) s (mem_range.1 b), kd]
  --> ⊢ L p q r s * g p q * g r s + ((L p q r s * if q = s then 1 else 0) * ((g1 Ψ) (φ p)) (φ r) - … - …) + … = L p q r s * ((if q = s then 1 else 0) * ((g1 Ψ) (φ p)) (φ r) + ((G2 Ψ) (φ p ⊗ₜ[ℝ] φ s)) (φ q ⊗ₜ[ℝ] φ r) - g p q * ((g1 Ψ) (φ r)) (φ s) - (g r s * ((g1 Ψ) (φ p)) (φ q) - g r s * (g p q * 1)))
  ring
theorem G1_nn (on : ON M φ) {L} (h : P4 M L) : 0 ≤ Lin Ψ M φ 0
    (fun p q => ∑ r ∈ range M, ∑ s ∈ range M, L p r q s * (3 / 2 * kd r s))
    (fun p q r s => L p s r q * (-1) - L p r s q / 2) := by
  let u (a b p q) := cr b (φ q) (an a (φ p) Ψ)
  refine (add_nonneg (add_nonneg (h (u 0 1)) (h (u 1 0))) (mul_nonneg one_half_pos.le (h fun p q => u 0 0 p q - u 1 1 p q))).trans_eq ?_
  --> ⊢ (((S4 (range M) fun p q r s => L p q r s * ⟪u 0 1 p q, u 0 1 r s⟫) + S4 (range M) fun p q r s => L p q r s * ⟪u 1 0 p q, u 1 0 r s⟫) + 1 / 2 * S4 (range M) fun p q r s => L p q r s * ⟪u 0 0 p q - u 1 1 p q, u 0 0 r s - u 1 1 r s⟫) = …
  simp only [Lin, S2_S4, sub_mul, S4_sub, zero_add]
  --> ⊢ … = (S4 (range M) fun p q r s => L p r q s * (3 / 2 * kd r s) * ((g1 Ψ) (φ p)) (φ q)) + ((S4 (range M) fun p q r s => L p s r q * -1 * ((G2 Ψ) (φ p ⊗ₜ[ℝ] φ q)) (φ r ⊗ₜ[ℝ] φ s)) - S4 (range M) fun p q r s => L p r s q / 2 * ((G2 Ψ) (φ p ⊗ₜ[ℝ] φ q)) (φ r ⊗ₜ[ℝ] φ s))
  rw [s23 _ fun p q r s => L p r q s * _ * _, (s23 _ fun p q r s => L p r s q / 2 * _).trans (s34 ..),
    ((s23 _ fun p q r s => L p s r q * (-1) * _).trans (s34 ..)).trans (s23 ..)]
  --> ⊢ … = (S4 (range M) fun p q r s => L p q r s * (3 / 2 * kd q s) * ((g1 Ψ) (φ p)) (φ r)) + ((S4 (range M) fun p q r s => L p q r s * -1 * ((G2 Ψ) (φ p ⊗ₜ[ℝ] φ s)) (φ r ⊗ₜ[ℝ] φ q)) - S4 (range M) fun p q r s => L p q r s / 2 * ((G2 Ψ) (φ p ⊗ₜ[ℝ] φ s)) (φ q ⊗ₜ[ℝ] φ r))
  simp only [← S4_mul, ← S4_sub, ← S4_add]
  --> ⊢ (S4 (range M) fun p q r s => L p q r s * ⟪u 0 1 p q, u 0 1 r s⟫ + L p q r s * ⟪u 1 0 p q, u 1 0 r s⟫ + 1 / 2 * (L p q r s * …)) = S4 (range M) fun p q r s => … + (… - …)
  refine S4_congr fun p _ q a r _ s b => ?_
  --> p : ℕ;  x✝¹ : p ∈ range M;  q : ℕ;  a : q ∈ range M;  r : ℕ;  x✝ : r ∈ range M;  s : ℕ
  --> b : s ∈ range M
  --> ⊢ L p q r s * ⟪u 0 1 p q, u 0 1 r s⟫ + L p q r s * ⟪u 1 0 p q, u 1 0 r s⟫ + 1 / 2 * (L p q r s * ⟪u 0 0 p q - u 1 1 p q, u 0 0 r s - u 1 1 r s⟫) = L p q r s * (3 / 2 * kd q s) * ((g1 Ψ) (φ p)) (φ r) + (L p q r s * -1 * ((G2 Ψ) (φ p ⊗ₜ[ℝ] φ s)) (φ r ⊗ₜ[ℝ] φ q) - L p q r s / 2 * ((G2 Ψ) (φ p ⊗ₜ[ℝ] φ s)) (φ q ⊗ₜ[ℝ] φ r))
  rw [kd, ← on q (mem_range.1 a) s (mem_range.1 b)]
  --> ⊢ … = L p q r s * (3 / 2 * (ov (φ q)) (φ s)) * ((g1 Ψ) (φ p)) (φ r) + …
  simp only [u, inner_sub_left, inner_sub_right, icc, g1_eq, G2_eq, CC_t, aa _ _ (φ q) (φ r), inner_neg_right]
  simp [sum_range_succ, dl]; ring
theorem Q_nn (h1 : ⟪Ψ, Ψ⟫ = 1) (on : ON M φ) {L} (h : P4 M L) : 0 ≤ Lin Ψ M φ
    (S4 (range M) fun p q r s => L p q r s * (4 * (kd p r * kd q s) - 2 * (kd p s * kd q r)))
    (fun p q => ∑ r ∈ range M, ∑ s ∈ range M, (L r p q s + L p r s q - L r p s q * 2 - L p r q s * 2) * kd r s) L := by
  let u (a b p q) := DD Ψ a b (φ p ⊗ₜ φ q)
  refine (add_nonneg (add_nonneg (h (u 0 0)) (h (u 0 1))) (add_nonneg (h (u 1 0)) (h (u 1 1)))).trans_eq ?_
  --> ⊢ ((S4 (range M) fun p q r s => L p q r s * ⟪u 0 0 p q, u 0 0 r s⟫) + S4 (range M) fun p q r s => L p q r s * ⟪u 0 1 p q, u 0 1 r s⟫) + ((S4 (range M) fun p q r s => L p q r s * ⟪u 1 0 p q, u 1 0 r s⟫) + S4 (range M) fun p q r s => L p q r s * ⟪u 1 1 p q, u 1 1 r s⟫) = …
  simp only [Lin, S2_S4, sub_mul, add_mul, S4_sub, S4_add]
  --> ⊢ … = … + ((((S4 (range M) fun p q r s => L r p q s * kd r s * ((g1 Ψ) (φ p)) (φ q)) + S4 (range M) fun p q r s => L p r s q * kd r s * ((g1 Ψ) (φ p)) (φ q)) - S4 (range M) fun p q r s => L r p s q * 2 * kd r s * ((g1 Ψ) (φ p)) (φ q)) - S4 (range M) fun p q r s => L p r q s * 2 * kd r s * ((g1 Ψ) (φ p)) (φ q)) + S4 (range M) fun p q r s => L p q r s * ((G2 Ψ) (φ p ⊗ₜ[ℝ] φ q)) (φ r ⊗ₜ[ℝ] φ s)
  rw [s23 _ fun p q r s => L p r q s * 2 * _ * _, (s23 _ fun p q r s => L p r s q * kd r s * _).trans (s34 ..),
    (s23 _ fun p q r s => L r p q s * kd r s * _).trans (s12 ..),
    ((s23 _ fun p q r s => L r p s q * 2 * _ * _).trans (s34 ..)).trans (s12 ..)]
  --> ⊢ … = … + ((((S4 (range M) fun p q r s => L p q r s * kd p s * ((g1 Ψ) (φ q)) (φ r)) + S4 (range M) fun p q r s => L p q r s * kd q r * ((g1 Ψ) (φ p)) (φ s)) - S4 (range M) fun p q r s => L p q r s * 2 * kd p r * ((g1 Ψ) (φ q)) (φ s)) - S4 (range M) fun p q r s => L p q r s * 2 * kd q s * ((g1 Ψ) (φ p)) (φ r)) + …
  simp only [← S4_sub, ← S4_add]
  --> ⊢ (S4 (range M) fun p q r s => L p q r s * ⟪u 0 0 p q, u 0 0 r s⟫ + L p q r s * ⟪u 0 1 p q, u 0 1 r s⟫ + (L p q r s * ⟪u 1 0 p q, u 1 0 r s⟫ + L p q r s * ⟪u 1 1 p q, u 1 1 r s⟫)) = S4 (range M) fun p q r s => … + (… + … - … - …) + …
  refine S4_congr fun p a q b r c s d => ?_
  --> p : ℕ;  a : p ∈ range M;  q : ℕ;  b : q ∈ range M;  r : ℕ;  c : r ∈ range M;  s : ℕ;  d : s ∈ range M
  --> ⊢ (long)
  simp only [mem_range] at a b c d
  --> a : p < M;  b : q < M;  c : r < M;  d : s < M  ⊢ (long)
  have := Qorb h1 (φ p) (φ q) (φ r) (φ s)
  --> this : ∑ a ∈ range 2, ∑ b ∈ range 2, ⟪(DD Ψ a b) (φ p ⊗ₜ[ℝ] φ q), (DD Ψ a b) (φ r ⊗ₜ[ℝ] φ s)⟫ = 4 * ((ov (φ p)) (φ r) * (ov (φ q)) (φ s)) - 2 * ((ov (φ p)) (φ s) * (ov (φ q)) (φ r)) - 2 * ((ov (φ p)) (φ r) * ((g1 Ψ) (φ q)) (φ s)) - 2 * ((ov (φ q)) (φ s) * ((g1 Ψ) (φ p)) (φ r)) + (ov (φ p)) (φ s) * ((g1 Ψ) (φ q)) (φ r) + (ov (φ q)) (φ r) * ((g1 Ψ) (φ p)) (φ s) + ((G2 Ψ) (φ p ⊗ₜ[ℝ] φ q)) (φ r ⊗ₜ[ℝ] φ s)
  --> ⊢ (long)
  simp only [sum_range_succ, sum_range_zero] at this
  --> this : 0 + (0 + ⟪(DD Ψ 0 0) (φ p ⊗ₜ[ℝ] φ q), (DD Ψ 0 0) (φ r ⊗ₜ[ℝ] φ s)⟫ + ⟪(DD Ψ 0 1) (φ p ⊗ₜ[ℝ] φ q), (DD Ψ 0 1) (φ r ⊗ₜ[ℝ] φ s)⟫) + (0 + ⟪(DD Ψ 1 0) (φ p ⊗ₜ[ℝ] φ q), (DD Ψ 1 0) (φ r ⊗ₜ[ℝ] φ s)⟫ + ⟪(DD Ψ 1 1) (φ p ⊗ₜ[ℝ] φ q), (DD Ψ 1 1) (φ r ⊗ₜ[ℝ] φ s)⟫) = …
  --> ⊢ (long)
  simp only [kd, ← on p a r c, ← on p a s d, ← on q b r c, ← on q b s d, u]
  linear_combination L p q r s * this
theorem out_nn (on : ON M φ) {L} (h : psd M L) (v : ℕ → Fock) (c : ℝ) (hv : ∀ i, NN (v i) = c • v i) :
    0 ≤ S2 M L fun p q => c * ⟪v p, v q⟫ - ∑ r ∈ range M, ∑ s ∈ range 2, ⟪an s (φ r) (v p), an s (φ r) (v q)⟫ := by
  refine psd_trace h (fun x => ?_) fun i _ j _ => by simp only [real_inner_comm]
  --> x : ℕ → ℝ
  have := NN_le on (∑ i ∈ range M, x i • v i)
  --> this : ∑ r ∈ range M, ∑ s ∈ range 2, ⟪((an s) (φ r)) (∑ i ∈ range M, x i • v i), ((an s) (φ r)) (∑ i ∈ range M, x i • v i)⟫ ≤ ⟪∑ i ∈ range M, x i • v i, NN (∑ i ∈ range M, x i • v i)⟫
  have e : NN (∑ i ∈ range M, x i • v i) = c • ∑ i ∈ range M, x i • v i := by
    simp only [NN] at hv
    --> hv : ∀ (i : ℕ), (number 0 fun x => 1) (v i) + (number 1 fun x => 1) (v i) = c • v i
    simp only [NN, map_sum, map_smul, ← sum_add_distrib, ← smul_add, hv, smul_sum, smul_comm c]
  simp only [e, real_inner_smul_right, map_sum, map_smul, inner_sum_sum] at this
  --> this : ∑ x_1 ∈ range M, ∑ x_2 ∈ range 2, ∑ i ∈ range M, ∑ j ∈ range M, x i * ⟪((an x_2) (φ x_1)) (v i), ((an x_2) (φ x_1)) (v j)⟫ * x j ≤ c * ∑ i ∈ range M, ∑ j ∈ range M, x i * ⟪v i, v j⟫ * x j
  change 0 ≤ quad M _ x
  --> ⊢ 0 ≤ quad M (fun i j => c * ⟪v i, v j⟫ - …) x
  simp only [quad_sub, quad_mul, quad_sum]; /-> ⊢ 0 ≤ c * quad M (fun i j => ⟪v i, v j⟫) x - ∑ x_1 ∈ range M, ∑ a ∈ range 2, quad M (fun i j => ⟪((an a) (φ x_1)) (v i), ((an a) (φ x_1)) (v j)⟫) x -/ exact sub_nonneg.2 this
theorem contr (L : ℕ → ℕ → ℝ) (G : ℕ → ℕ → ℕ → ℕ → ℝ) : (S4 (range M) fun p q r s => L p r * kd q s * G p q r s) =
    S2 M L fun p q => ∑ r ∈ range M, G p r q r := by
  rw [s23]; simp only [S4, S2, mul_sum]; congr! 3 with p _ q _ r h
  --> p : ℕ;  a✝¹ : p ∈ range M;  q : ℕ;  a✝ : q ∈ range M;  r : ℕ;  h : r ∈ range M
  --> ⊢ ∑ x ∈ range M, L p q * kd r x * G p r q x = L p q * G p r q r
  simp [kd, mem_range.1 h]
theorem Y_nn (hN : NN Ψ = (17 : ℝ) • Ψ) (on : ON M φ) {L} (h : psd M L) :
    0 ≤ Lin Ψ M φ 0 (fun p q => 16 * L p q) fun p q r s => -L p r * kd q s := by
  have k (s) (hs : s < 2) := out_nn on h (fun p => an s (φ p) Ψ) 16 fun i => by
    --> s : ℕ;  hs : s < 2;  i : ℕ  ⊢ NN (((an s) (φ i)) Ψ) = 16 • ((an s) (φ i)) Ψ
    rw [NN_an hs, hN, map_smul]; /-> ⊢ 17 • ((an s) (φ i)) Ψ - ((an s) (φ i)) Ψ = 16 • ((an s) (φ i)) Ψ -/ module
  --> k : ∀ s < 2, 0 ≤ S2 M L fun p q => 16 * ⟪((an s) (φ p)) Ψ, ((an s) (φ q)) Ψ⟫ - ∑ r ∈ range M, ∑ s_1 ∈ range 2, ⟪((an s_1) (φ r)) (((an s) (φ p)) Ψ), ((an s_1) (φ r)) (((an s) (φ q)) Ψ)⟫
  refine (add_nonneg (k 0 (by omega)) (k 1 (by omega))).trans_eq ?_
  --> ⊢ ((S2 M L fun p q => 16 * ⟪((an 0) (φ p)) Ψ, ((an 0) (φ q)) Ψ⟫ - ∑ r ∈ range M, ∑ s ∈ range 2, ⟪((an s) (φ r)) (((an 0) (φ p)) Ψ), ((an s) (φ r)) (((an 0) (φ q)) Ψ)⟫) + S2 M L fun p q => 16 * ⟪((an 1) (φ p)) Ψ, ((an 1) (φ q)) Ψ⟫ - ∑ r ∈ range M, ∑ s ∈ range 2, ⟪((an s) (φ r)) (((an 1) (φ p)) Ψ), ((an s) (φ r)) (((an 1) (φ q)) Ψ)⟫) = …
  rw [Lin, contr fun p r => -L p r]; simp only [S2, zero_add, ← sum_add_distrib]; congr! 2
  --> a✝¹ : x✝¹ ∈ range M;  a✝ : x✝ ∈ range M  ⊢ (long)
  simp only [g1_eq, G2_eq, CC_t, sum_range_succ, sum_range_zero, zero_add, sum_add_distrib]; ring
theorem Z_nn (h1 : ⟪Ψ, Ψ⟫ = 1) (hN : NN Ψ = (17 : ℝ) • Ψ) (on : ON M φ) {L} (h : psd M L) :
    0 ≤ Lin Ψ M φ (34 * S2 M L kd) (fun p q => -16 * L p q - 2 * S2 M L kd * kd p q) fun p q r s => L p r * kd q s := by
  have k (s) (hs : s < 2) := out_nn on h (fun p => cr s (φ p) Ψ) 18 fun i => by
    --> s : ℕ;  hs : s < 2;  i : ℕ  ⊢ NN (((cr s) (φ i)) Ψ) = 18 • ((cr s) (φ i)) Ψ
    rw [NN_cr hs, hN, map_smul]; /-> ⊢ 17 • ((cr s) (φ i)) Ψ + ((cr s) (φ i)) Ψ = 18 • ((cr s) (φ i)) Ψ -/ module
  --> k : ∀ s < 2, 0 ≤ S2 M L fun p q => 18 * ⟪((cr s) (φ p)) Ψ, ((cr s) (φ q)) Ψ⟫ - ∑ r ∈ range M, ∑ s_1 ∈ range 2, ⟪((an s_1) (φ r)) (((cr s) (φ p)) Ψ), ((an s_1) (φ r)) (((cr s) (φ q)) Ψ)⟫
  refine (add_nonneg (k 0 (by omega)) (k 1 (by omega))).trans_eq ?_
  --> ⊢ ((S2 M L fun p q => 18 * ⟪((cr 0) (φ p)) Ψ, ((cr 0) (φ q)) Ψ⟫ - ∑ r ∈ range M, ∑ s ∈ range 2, ⟪((an s) (φ r)) (((cr 0) (φ p)) Ψ), ((an s) (φ r)) (((cr 0) (φ q)) Ψ)⟫) + S2 M L fun p q => 18 * ⟪((cr 1) (φ p)) Ψ, ((cr 1) (φ q)) Ψ⟫ - ∑ r ∈ range M, ∑ s ∈ range 2, ⟪((an s) (φ r)) (((cr 1) (φ p)) Ψ), ((an s) (φ r)) (((cr 1) (φ q)) Ψ)⟫) = …
  have t : S2 M kd (fun p q => g1 Ψ (φ p) (φ q)) = ∑ r ∈ range M, g1 Ψ (φ r) (φ r) :=
    sum_congr rfl fun r h => by simp [kd, mem_range.1 h]
  rw [Lin, contr, S2_sub, S2_mul, S2_mul, t, mul_right_comm]
  --> ⊢ … = 34 * S2 M L kd + ((-16 * S2 M L fun p q => ((g1 Ψ) (φ p)) (φ q)) - (2 * ∑ r ∈ range M, ((g1 Ψ) (φ r)) (φ r)) * S2 M L kd) + S2 M L fun p q => ∑ r ∈ range M, ((G2 Ψ) (φ p ⊗ₜ[ℝ] φ r)) (φ q ⊗ₜ[ℝ] φ r)
  generalize hT : ∑ r ∈ range M, g1 Ψ (φ r) (φ r) = T
  --> T : ℝ;  hT : ∑ r ∈ range M, ((g1 Ψ) (φ r)) (φ r) = T
  --> ⊢ … = 34 * S2 M L kd + (… - 2 * T * S2 M L kd) + …
  simp only [← S2_mul]; simp only [S2, ← sum_sub_distrib, ← sum_add_distrib]; congr! 2 with p a q b
  --> p : ℕ;  a : p ∈ range M;  q : ℕ;  b : q ∈ range M
  --> ⊢ L p q * (… - …) + L p q * (… - …) = 34 * L p q * kd p q + (-16 * L p q * ((g1 Ψ) (φ p)) (φ q) - 2 * T * L p q * kd p q) + L p q * …
  simp only [mem_range] at a b
  --> a : p < M;  b : q < M
  have e : ∑ r ∈ range M, ((∑ s ∈ range 2, ⟪an s (φ r) (cr 0 (φ p) Ψ), an s (φ r) (cr 0 (φ q) Ψ)⟫) +
      ∑ s ∈ range 2, ⟪an s (φ r) (cr 1 (φ p) Ψ), an s (φ r) (cr 1 (φ q) Ψ)⟫) =
      ∑ r ∈ range M, (kd r p * (2 * kd r q - g1 Ψ (φ r) (φ q)) - kd r q * g1 Ψ (φ p) (φ r)
        + 2 * kd p q * g1 Ψ (φ r) (φ r) - G2 Ψ (φ p ⊗ₜ φ r) (φ q ⊗ₜ φ r)) := by
    refine sum_congr rfl fun r c => ?_
    --> r : ℕ;  c : r ∈ range M
    --> ⊢ ∑ s ∈ range 2, ⟪((an s) (φ r)) (((cr 0) (φ p)) Ψ), ((an s) (φ r)) (((cr 0) (φ q)) Ψ)⟫ + ∑ s ∈ range 2, ⟪((an s) (φ r)) (((cr 1) (φ p)) Ψ), ((an s) (φ r)) (((cr 1) (φ q)) Ψ)⟫ = kd r p * (2 * kd r q - ((g1 Ψ) (φ r)) (φ q)) - kd r q * ((g1 Ψ) (φ p)) (φ r) + 2 * kd p q * ((g1 Ψ) (φ r)) (φ r) - ((G2 Ψ) (φ p ⊗ₜ[ℝ] φ r)) (φ q ⊗ₜ[ℝ] φ r)
    rw [mem_range] at c
    --> c : r < M
    rw [G2_comm, g1_comm Ψ (φ r) (φ q), g1_comm Ψ (φ p) (φ r)]
    --> ⊢ … = kd r p * (2 * kd r q - ((g1 Ψ) (φ q)) (φ r)) - kd r q * ((g1 Ψ) (φ r)) (φ p) + 2 * kd p q * ((g1 Ψ) (φ r)) (φ r) - ((G2 Ψ) (φ q ⊗ₜ[ℝ] φ r)) (φ p ⊗ₜ[ℝ] φ r)
    simp only [kd, ← on r c p a, ← on r c q b, ← on p a q b, ac, inner_sub_left, inner_sub_right,
      real_inner_smul_left, real_inner_smul_right, icc, h1]
    simp only [adj' _ (φ q), adj _ (φ p), ← real_inner_comm (cr _ (φ p) _) Ψ, g1_eq, G2_eq, CC_t]
    simp [sum_range_succ, dl, aa _ _ (φ q) (φ r), aa _ _ (φ p) (φ r)]; ring
  rw [sum_add_distrib, sum_sub_distrib, sum_add_distrib, sum_sub_distrib, ← mul_sum, hT] at e
  --> e : ∑ x ∈ range M, ∑ s ∈ range 2, ⟪((an s) (φ x)) (((cr 0) (φ p)) Ψ), ((an s) (φ x)) (((cr 0) (φ q)) Ψ)⟫ + ∑ x ∈ range M, ∑ s ∈ range 2, ⟪((an s) (φ x)) (((cr 1) (φ p)) Ψ), ((an s) (φ x)) (((cr 1) (φ q)) Ψ)⟫ = ∑ x ∈ range M, kd x p * (2 * kd x q - ((g1 Ψ) (φ x)) (φ q)) - ∑ x ∈ range M, kd x q * ((g1 Ψ) (φ p)) (φ x) + 2 * kd p q * T - ∑ x ∈ range M, ((G2 Ψ) (φ p ⊗ₜ[ℝ] φ x)) (φ q ⊗ₜ[ℝ] φ x)
  have d (p) (a : p < M) (f : ℕ → ℝ) : ∑ r ∈ range M, kd r p * f r = f p := by simp [kd, a]
  rw [d p a, d q b] at e
  --> e : … = 2 * kd p q - ((g1 Ψ) (φ p)) (φ q) - ((g1 Ψ) (φ p)) (φ q) + 2 * kd p q * T - …
  have e2 : ⟪cr 0 (φ p) Ψ, cr 0 (φ q) Ψ⟫ + ⟪cr 1 (φ p) Ψ, cr 1 (φ q) Ψ⟫ = 2 * kd p q - g1 Ψ (φ p) (φ q) := by
    rw [g1_comm]; simp only [icc, h1, g1_eq, kd, ← on p a q b]; simp [dl, sum_range_succ]; /-> ⊢ (ov (φ p)) (φ q) - ⟪((an 0) (φ q)) Ψ, ((an 0) (φ p)) Ψ⟫ + ((ov (φ p)) (φ q) - ⟪((an 1) (φ q)) Ψ, ((an 1) (φ p)) Ψ⟫) = 2 * (ov (φ p)) (φ q) - (⟪((an 0) (φ q)) Ψ, ((an 0) (φ p)) Ψ⟫ + ⟪((an 1) (φ q)) Ψ, ((an 1) (φ p)) Ψ⟫) -/ ring
  linear_combination L p q * (18 * e2 - e)

def Ten (n : ℕ) (e : ℕ → Orb) (m : ℕ → ℕ → ℝ) : Pair := ∑ a ∈ range n, ∑ b ∈ range n, m a b • (e a ⊗ₜ e b)
section
variable (n : ℕ) (e : ℕ → Orb) (A B : ℕ → ℕ → ℝ)
theorem Ten_add : Ten n e (fun a b => A a b + B a b) = Ten n e A + Ten n e B := by simp only [Ten, add_smul, sum_add_distrib]
theorem Ten_sub : Ten n e (fun a b => A a b - B a b) = Ten n e A - Ten n e B := by simp only [Ten, sub_smul, sum_sub_distrib]
theorem Ten_mul (c : ℝ) : Ten n e (fun a b => c * A a b) = c • Ten n e A := by simp only [Ten, mul_smul, smul_sum]
theorem Ten_sum (I : Finset ℕ) (A : ℕ → ℕ → ℕ → ℝ) : Ten n e (fun a b => ∑ k ∈ I, A k a b) = ∑ k ∈ I, Ten n e (A k) := by
  simp only [Ten, sum_smul]; rw [sum_comm (s := I)]; /-> ⊢ ∑ x ∈ range n, ∑ x_1 ∈ range n, ∑ i ∈ I, A i x x_1 • e x ⊗ₜ[ℝ] e x_1 = ∑ y ∈ range n, ∑ x ∈ I, ∑ b ∈ range n, A x y b • e y ⊗ₜ[ℝ] e b -/ exact sum_congr rfl fun _ _ => sum_comm
def lc (x : ℕ → ℝ) : Orb := ∑ a ∈ range n, x a • e a
theorem Ten_outer (x y : ℕ → ℝ) : Ten n e (fun a b => x a * y b) = lc n e x ⊗ₜ lc n e y := by
  rw [lc, TensorProduct.sum_tmul]; /-> ⊢ (Ten n e fun a b => x a * y b) = ∑ a ∈ range n, (x a • e a) ⊗ₜ[ℝ] lc n e y -/ simp only [Ten, lc, TensorProduct.tmul_sum, TensorProduct.smul_tmul_smul]
theorem Ten_sw : sw (Ten n e A) = Ten n e fun a b => A b a := by
  simp only [Ten, map_sum, map_smul, sw_t]; /-> ⊢ ∑ x ∈ range n, ∑ x_1 ∈ range n, A x x_1 • e x_1 ⊗ₜ[ℝ] e x = ∑ x ∈ range n, ∑ x_1 ∈ range n, A x_1 x • e x ⊗ₜ[ℝ] e x_1 -/ exact sum_comm
theorem Ten_rows : Ten n e A = ∑ a ∈ range n, e a ⊗ₜ lc n e (A a) := by
  simp only [Ten, lc, TensorProduct.tmul_sum, TensorProduct.tmul_smul]
theorem TB_Ten (G : Orb →ₗ[ℝ] Orb →ₗ[ℝ] ℝ) : TB ov G (Ten n e A) (Ten n e A) =
    S2 n (fun a b => ∑ c ∈ range n, A c a * ∑ d ∈ range n, ov (e c) (e d) * A d b) fun a b => G (e a) (e b) := by
  rw [Ten_rows, map_sum (TB ov G), LinearMap.sum_apply]
  --> ⊢ ∑ d ∈ range n, ((TB ov G) (e d ⊗ₜ[ℝ] lc n e (A d))) (∑ a ∈ range n, e a ⊗ₜ[ℝ] lc n e (A a)) = …
  simp only [map_sum, TB_t, mul_sum, S2_sum]; congr! 2 with c _ d _
  --> c : ℕ;  a✝¹ : c ∈ range n;  d : ℕ;  a✝ : d ∈ range n
  --> ⊢ (ov (e c)) (e d) * (G (lc n e (A c))) (lc n e (A d)) = S2 n (fun i j => A c i * ((ov (e c)) (e d) * A d j)) fun a b => (G (e a)) (e b)
  simp only [mul_left_comm (A c _)]; rw [S2_mul, S2_outer]; /-> ⊢ … = (ov (e c)) (e d) * (G (∑ i ∈ range n, A c i • e i)) (∑ i ∈ range n, A d i • e i) -/ rfl
end

def FK (f : ℕ → ℕ → ℕ → ℕ → ℝ) (α β : ℕ → ℕ → ℕ → ℝ) (ε : ℝ) (i j b c : ℕ) := K1 (range 5) (α c) (β c) ε i j * f i j c b +
  (K2 (range 5) (α c) (β c) i j + K2 (range 5) (α c) (β c) j i) * (f i j c b - f j i c b)
theorem group (h1 : ⟪Ψ, Ψ⟫ = 1) (n na : ℕ) (e : ℕ → Orb) (U X s SF Om OO : ℕ → ℕ → ℝ) (f t rep G Yy Er : ℕ → ℕ → ℕ → ℕ → ℝ)
    (α β : ℕ → ℕ → ℕ → ℝ) (ε : ℝ) (hα : ∀ c i j, 0 < α c i j) (hβ : ∀ c i j, 0 < β c i j) (hε : 0 < ε) (σ κ : ℝ) (hσ : 0 < σ) (on : ON 5 fun i => lc n e (U i))
    (hrep : ∀ i j a b, rep i j a b = ∑ c ∈ range na, X c a * f i j c b)
    (hG : ∀ i j k l, G i j k l = ∑ c ∈ range na, ov (lc n e (f i j c)) (lc n e (f k l c)))
    (hSF : ∀ a b, SF a b = ∑ c ∈ range na, X c a * s c b)
    (hOm : ∀ a b, Om a b = σ * (U 0 a * U 0 b) + (SF a b + SF b a))
    (hOO : ∀ a b, OO a b = ∑ c ∈ range n, Om c a * ∑ d ∈ range n, ov (e c) (e d) * Om d b)
    (hκ : κ = ∑ c ∈ range na, ov (lc n e (s c)) (lc n e (s c)))
    (hEr : ∀ i j a b, Er i j a b = t i j a b + t j i b a - (rep i j a b + rep j i b a)
      - (∑ k ∈ range 5, ∑ l ∈ range 5, G i j k l * (U k a * U l b))
      - kd i 0 * kd j 0 * (σ / 2 * (U 0 a * U 0 b) + (SF a b + SF b a)) + Yy i j a b) :
    0 ≤ (S2 n OO (fun a b => ov (e a) (e b)) / σ
        + ∑ i ∈ range 5, ∑ j ∈ range 5, ∑ a ∈ range n, ∑ b ∈ range n, |Er i j a b| * (4 * (√(ov (e a) (e a)) * √(ov (e b) (e b)))))
      + S2 n (fun a b => (1 + 4 * κ / σ) * (∑ c ∈ range na, X c a * X c b)
          + (∑ i ∈ range 5, ∑ j ∈ range 5, ∑ c ∈ range na, f i j c a * FK f α β ε i j b c) - OO a b / σ)
          (fun a b => g1 Ψ (e a) (e b))
      + ∑ i ∈ range 5, ∑ j ∈ range 5, G2 Ψ (lc n e (U i) ⊗ₜ lc n e (U j))
          (Ten n e (t i j) + sw (Ten n e (t j i)) + Ten n e (Yy i j)) := by
  obtain ⟨χ, hχ⟩ : ∃ χ : ℕ → Orb, ∀ i, lc n e (U i) = χ i := ⟨_, fun _ => rfl⟩
  simp only [hχ] at on ⊢
  --> on : ON 5 fun i => χ i
  --> ⊢ 0 ≤ … + ∑ x ∈ range 5, ∑ x_1 ∈ range 5, ((G2 Ψ) (χ x ⊗ₜ[ℝ] χ x_1)) (Ten n e (t x x_1) + sw (Ten n e (t x_1 x)) + Ten n e (Yy x x_1))
  have eSF : Ten n e SF = ∑ c ∈ range na, lc n e (X c) ⊗ₜ lc n e (s c) := by
    rw [funext₂ hSF]; /-> ⊢ (Ten n e fun a b => ∑ c ∈ range na, X c a * s c b) = ∑ c ∈ range na, lc n e (X c) ⊗ₜ[ℝ] lc n e (s c) -/ simp only [Ten_sum, Ten_outer]
  have erep (i j) : Ten n e (rep i j) = ∑ c ∈ range na, lc n e (X c) ⊗ₜ lc n e (f i j c) := by
    rw [funext₂ (hrep i j)]; /-> ⊢ (Ten n e fun a b => ∑ c ∈ range na, X c a * f i j c b) = ∑ c ∈ range na, lc n e (X c) ⊗ₜ[ℝ] lc n e (f i j c) -/ simp only [Ten_sum, Ten_outer]
  have cs := G2_cs (Ψ := Ψ) (range na) (fun c => lc n e (X c)) fun c => lc n e (s c)
  --> cs : ((G2 Ψ) (∑ a ∈ range na, lc n e (X a) ⊗ₜ[ℝ] lc n e (s a))) (∑ a ∈ range na, lc n e (X a) ⊗ₜ[ℝ] lc n e (s a)) ≤ (2 * ∑ a ∈ range na, (ov (lc n e (s a))) (lc n e (s a))) * ∑ a ∈ range na, ((g1 Ψ) (lc n e (X a))) (lc n e (X a))
  rw [← eSF, ← hκ] at cs
  --> cs : ((G2 Ψ) (Ten n e SF)) (Ten n e SF) ≤ 2 * κ * ∑ a ∈ range na, ((g1 Ψ) (lc n e (X a))) (lc n e (X a))
  have eOm : Ten n e Om = σ • (χ 0 ⊗ₜ χ 0) + (Ten n e SF + sw (Ten n e SF)) := by
    rw [funext₂ hOm]; /-> ⊢ (Ten n e fun a b => σ * (U 0 a * U 0 b) + (SF a b + SF b a)) = … -/ simp only [Ten_add, Ten_mul, Ten_outer, Ten_sw, hχ]
  have q := Qsym h1 (Ten n e Om) (by rw [eOm]; /-> ⊢ sw (σ • χ 0 ⊗ₜ[ℝ] χ 0 + (Ten n e SF + sw (Ten n e SF))) = σ • χ 0 ⊗ₜ[ℝ] χ 0 + (Ten n e SF + sw (Ten n e SF)) -/ simp [add_comm])
  --> q : 0 ≤ 2 * ((TB ov ov) (Ten n e Om)) (Ten n e Om) - 2 * ((TB ov (g1 Ψ)) (Ten n e Om)) (Ten n e Om) + ((G2 Ψ) (Ten n e Om)) (Ten n e Om)
  simp only [TB_Ten, ← hOO] at q
  --> q : 0 ≤ ((2 * S2 n (fun a b => OO a b) fun a b => (ov (e a)) (e b)) - 2 * S2 n (fun a b => OO a b) fun a b => ((g1 Ψ) (e a)) (e b)) + ((G2 Ψ) (Ten n e Om)) (Ten n e Om)
  have c2 : G2 Ψ (Ten n e SF + sw (Ten n e SF)) (Ten n e SF + sw (Ten n e SF)) ≤ 4 * G2 Ψ (Ten n e SF) (Ten n e SF) := by
    have := G2_nonneg Ψ (Ten n e SF - sw (Ten n e SF))
    --> this : 0 ≤ ((G2 Ψ) (Ten n e SF - sw (Ten n e SF))) (Ten n e SF - sw (Ten n e SF))
    simp only [map_add, map_sub, LinearMap.add_apply, LinearMap.sub_apply, G2_sw] at this ⊢; /-> this : 0 ≤ ((G2 Ψ) (Ten n e SF)) (Ten n e SF) - ((G2 Ψ) (sw (Ten n e SF))) (Ten n e SF) - (((G2 Ψ) (Ten n e SF)) (sw (Ten n e SF)) - ((G2 Ψ) (Ten n e SF)) (Ten n e SF))  ⊢ ((G2 Ψ) (Ten n e SF)) (Ten n e SF) + ((G2 Ψ) (sw (Ten n e SF))) (Ten n e SF) + (((G2 Ψ) (Ten n e SF)) (sw (Ten n e SF)) + ((G2 Ψ) (Ten n e SF)) (Ten n e SF)) ≤ … -/ linarith
  have eEr (i j) : Ten n e (t i j) + sw (Ten n e (t j i)) + Ten n e (Yy i j) = Ten n e (Er i j)
      + (Ten n e (rep i j) + sw (Ten n e (rep j i))) + (∑ k ∈ range 5, ∑ l ∈ range 5, G i j k l • (χ k ⊗ₜ χ l))
      + (kd i 0 * kd j 0) • ((σ / 2) • (χ 0 ⊗ₜ χ 0) + (Ten n e SF + sw (Ten n e SF))) := by
    rw [funext₂ (hEr i j)]; simp only [Ten_add, Ten_sub, Ten_sum, Ten_mul, Ten_outer, Ten_sw, hχ]; abel
  generalize Ten n e SF + sw (Ten n e SF) = Z at *
  --> Z : Pair;  eOm : Ten n e Om = σ • χ 0 ⊗ₜ[ℝ] χ 0 + Z
  --> c2 : ((G2 Ψ) Z) Z ≤ 4 * ((G2 Ψ) (Ten n e SF)) (Ten n e SF)
  --> eEr : ∀ (i j : ℕ), … = … + (kd i 0 * kd j 0) • ((σ / 2) • χ 0 ⊗ₜ[ℝ] χ 0 + Z)
  have er (i) (hi : i ∈ range 5) (j) (hj : j ∈ range 5) : 0 ≤ G2 Ψ (χ i ⊗ₜ χ j) (Ten n e (Er i j)) +
      ∑ a ∈ range n, ∑ b ∈ range n, |Er i j a b| * (4 * (√(ov (e a) (e a)) * √(ov (e b) (e b)))) := by
    rw [mem_range] at hi hj
    --> hi : i < 5;  hj : j < 5
    simp only [Ten, map_sum, map_smul, smul_eq_mul, ← sum_add_distrib]
    --> ⊢ 0 ≤ ∑ x ∈ range n, ∑ x_1 ∈ range n, (Er i j x x_1 * ((G2 Ψ) (χ i ⊗ₜ[ℝ] χ j)) (e x ⊗ₜ[ℝ] e x_1) + |Er i j x x_1| * (4 * (√((ov (e x)) (e x)) * √((ov (e x_1)) (e x_1)))))
    refine sum_nonneg fun a _ => sum_nonneg fun b _ => ?_
    --> a : ℕ;  x✝¹ : a ∈ range n;  b : ℕ;  x✝ : b ∈ range n
    --> ⊢ 0 ≤ Er i j a b * ((G2 Ψ) (χ i ⊗ₜ[ℝ] χ j)) (e a ⊗ₜ[ℝ] e b) + |Er i j a b| * (4 * (√((ov (e a)) (e a)) * √((ov (e b)) (e b))))
    have := mul_le_mul_of_nonneg_left (G2_abs h1 (χ i) (χ j) (e a) (e b) (by simpa using on i hi i hi) (by simpa using on j hj j hj)) (abs_nonneg (Er i j a b))
    --> this : |Er i j a b| * |((G2 Ψ) (χ i ⊗ₜ[ℝ] χ j)) (e a ⊗ₜ[ℝ] e b)| ≤ |Er i j a b| * (4 * (√((ov (e a)) (e a)) * √((ov (e b)) (e b))))
    rw [← abs_mul] at this; /-> this : |Er i j a b * …| ≤ … -/ linarith [(abs_le.1 this).1]
  have er2 := sum_nonneg fun i hi => sum_nonneg (er i hi)
  --> er2 : 0 ≤ ∑ i ∈ range 5, ∑ i_1 ∈ range 5, (((G2 Ψ) (χ i ⊗ₜ[ℝ] χ i_1)) (Ten n e (Er i i_1)) + ∑ a ∈ range n, ∑ b ∈ range n, |Er i i_1 a b| * (4 * (√((ov (e a)) (e a)) * √((ov (e b)) (e b)))))
  have tt := sum_nonneg fun c (_ : c ∈ range na) => t2 Ψ on (fun i j => lc n e (f i j c)) (lc n e (X c)) (α c) (β c) ε (hα c) (hβ c) hε
  have sy : ∑ i ∈ range 5, ∑ j ∈ range 5, G2 Ψ (χ i ⊗ₜ χ j) (sw (Ten n e (rep j i))) =
      ∑ i ∈ range 5, ∑ j ∈ range 5, G2 Ψ (χ i ⊗ₜ χ j) (Ten n e (rep i j)) := by
    rw [sum_comm]; congr! 2; rw [← G2_sw]; /-> a✝¹ : x✝¹ ∈ range 5;  a✝ : x✝ ∈ range 5  ⊢ ((G2 Ψ) (sw (χ x✝ ⊗ₜ[ℝ] χ x✝¹))) (sw (sw (Ten n e (rep x✝¹ x✝)))) = ((G2 Ψ) (χ x✝¹ ⊗ₜ[ℝ] χ x✝)) (Ten n e (rep x✝¹ x✝)) -/ simp
  have lf (i j c) : (∑ b ∈ range n, FK f α β ε i j b c • e b) = K1 (range 5) (α c) (β c) ε i j • lc n e (f i j c) +
      (K2 (range 5) (α c) (β c) i j + K2 (range 5) (α c) (β c) j i) • (lc n e (f i j c) - lc n e (f j i c)) := by
    simp only [FK, lc, ← sum_sub_distrib, smul_sum, ← sum_add_distrib]; /-> ⊢ ∑ b ∈ range n, (K1 (range 5) (α c) (β c) ε i j * f i j c b + … * (f i j c b - f j i c b)) • e b = ∑ x ∈ range n, (K1 (range 5) (α c) (β c) ε i j • f i j c x • e x + (K2 (range 5) (α c) (β c) i j + K2 (range 5) (α c) (β c) j i) • (f i j c x • e x - f j i c x • e x)) -/ exact sum_congr rfl fun _ _ => by module
  have s2 : ∑ i ∈ range 5, ∑ j ∈ range 5, ∑ c ∈ range na, g1 Ψ (lc n e (f i j c)) (∑ b ∈ range n, FK f α β ε i j b c • e b) =
      ∑ i ∈ range 5, ∑ j ∈ range 5, ∑ c ∈ range na, (K1 (range 5) (α c) (β c) ε i j * g1 Ψ (lc n e (f i j c)) (lc n e (f i j c)) +
        K2 (range 5) (α c) (β c) i j * g1 Ψ (lc n e (f i j c) - lc n e (f j i c)) (lc n e (f i j c) - lc n e (f j i c))) := by
    have k (F G : ℕ → ℕ → ℝ) (h : ∀ i j, F i j + F j i = G i j + G j i) : ∑ i ∈ range 5, ∑ j ∈ range 5, F i j = ∑ i ∈ range 5, ∑ j ∈ range 5, G i j := by
      have := sum_congr (Eq.refl (range 5)) fun i _ => sum_congr (Eq.refl (range 5)) fun j _ => h i j
      --> this : ∑ i ∈ range 5, ∑ j ∈ range 5, (F i j + F j i) = ∑ i ∈ range 5, ∑ j ∈ range 5, (G i j + G j i)
      simp only [sum_add_distrib] at this
      --> this : ∑ x ∈ range 5, ∑ x_1 ∈ range 5, F x x_1 + ∑ x ∈ range 5, ∑ x_1 ∈ range 5, F x_1 x = ∑ x ∈ range 5, ∑ x_1 ∈ range 5, G x x_1 + ∑ x ∈ range 5, ∑ x_1 ∈ range 5, G x_1 x
      linarith [sum_comm (s := range 5) (t := range 5) (f := F), sum_comm (s := range 5) (t := range 5) (f := G)]
    refine k _ _ fun i j => ?_
    --> i j : ℕ
    --> ⊢ … + ∑ c ∈ range na, ((g1 Ψ) (lc n e (f j i c))) (∑ b ∈ range n, FK f α β ε j i b c • e b) = … + ∑ c ∈ range na, (K1 (range 5) (α c) (β c) ε j i * ((g1 Ψ) (lc n e (f j i c))) (lc n e (f j i c)) + K2 (range 5) (α c) (β c) j i * ((g1 Ψ) (lc n e (f j i c) - lc n e (f i j c))) (lc n e (f j i c) - lc n e (f i j c)))
    simp only [← sum_add_distrib, lf]; refine sum_congr rfl fun c _ => ?_
    --> c : ℕ;  x✝ : c ∈ range na  ⊢ (long)
    simp only [map_add, map_sub, map_smul, smul_eq_mul, LinearMap.sub_apply]; ring
  simp only [← lc.eq_1] at s2
  --> s2 : ∑ x ∈ range 5, ∑ x_1 ∈ range 5, ∑ x_2 ∈ range na, ((g1 Ψ) (lc n e (f x x_1 x_2))) (lc n e fun a => FK f α β ε x x_1 a x_2) = …
  have z0 (F : ℕ → ℕ → ℝ) : ∑ i ∈ range 5, ∑ j ∈ range 5, kd i 0 * kd j 0 * F i j = F 0 0 := by simp [kd]
  simp only [S2_sub, S2_add, S2_mul, S2_div, S2_sum, S2_outer, eEr]
  simp only [← lc.eq_1]
  rw [s2]
  simp only [map_add, map_smul, map_sum, smul_eq_mul, sum_add_distrib, sy, z0, hG]
  simp only [erep, map_sum]
  simp only [sum_add_distrib, sum_comm (s := range na) (t := range 5), ← mul_sum, ← sum_mul] at tt er2
  --> er2 : 0 ≤ ∑ x ∈ range 5, ∑ x_1 ∈ range 5, ((G2 Ψ) (χ x ⊗ₜ[ℝ] χ x_1)) (Ten n e (Er x x_1)) + ∑ x ∈ range 5, ∑ x_1 ∈ range 5, ∑ a ∈ range n, ∑ b ∈ range n, |Er x x_1 a b| * …
  --> ⊢ (long)
  simp only [eOm, map_add, map_smul, LinearMap.add_apply, LinearMap.smul_apply, smul_eq_mul, G2_comm Ψ Z (_ ⊗ₜ _)] at q
  --> q : 0 ≤ … + (σ * (σ * ((G2 Ψ) (χ 0 ⊗ₜ[ℝ] χ 0)) (χ 0 ⊗ₜ[ℝ] χ 0) + ((G2 Ψ) (χ 0 ⊗ₜ[ℝ] χ 0)) Z) + (σ * ((G2 Ψ) (χ 0 ⊗ₜ[ℝ] χ 0)) Z + ((G2 Ψ) Z) Z))
  --> ⊢ (long)
  have q2 : 0 ≤ S2 n OO (fun a b => ov (e a) (e b)) / σ - S2 n OO (fun a b => g1 Ψ (e a) (e b)) / σ
      + σ / 2 * G2 Ψ (χ 0 ⊗ₜ χ 0) (χ 0 ⊗ₜ χ 0) + G2 Ψ (χ 0 ⊗ₜ χ 0) Z
      + 4 * κ / σ * ∑ c ∈ range na, g1 Ψ (lc n e (X c)) (lc n e (X c)) := by
    refine nonneg_of_mul_nonneg_right ?_ hσ
    --> ⊢ 0 ≤ σ * ((S2 n OO fun a b => (ov (e a)) (e b)) / σ - (S2 n OO fun a b => ((g1 Ψ) (e a)) (e b)) / σ + σ / 2 * ((G2 Ψ) (χ 0 ⊗ₜ[ℝ] χ 0)) (χ 0 ⊗ₜ[ℝ] χ 0) + ((G2 Ψ) (χ 0 ⊗ₜ[ℝ] χ 0)) Z + 4 * κ / σ * ∑ c ∈ range na, ((g1 Ψ) (lc n e (X c))) (lc n e (X c)))
    field_simp; /-> ⊢ 0 * 2 ≤ (… - S2 n OO fun a b => ((g1 Ψ) (e a)) (e b)) * 2 + σ ^ 2 * … + σ * 2 * ((G2 Ψ) (χ 0 ⊗ₜ[ℝ] χ 0)) Z + 2 * 4 * κ * … -/ linarith
  linarith
end Y
end
end

-- Module Prim
section
noncomputable section
namespace Y
open Finset QM Numerics

theorem ex_pos (s) : 0 < ex s := by unfold ex; /-> ⊢ 0 < if 0 < sx s then sx s else 1 -/ split_ifs <;> simp [*]
theorem kex_nn (w t) : 0 ≤ kex w t := abs_nonneg _
def pt (c : ℕ → ℝ) : Space := .toLp 2 fun k => c k
@[simp] theorem pt_ap (c k) : pt c k = c k := rfl
theorem nsq (x : Space) : ‖x‖ ^ 2 = x 0 ^ 2 + x 1 ^ 2 + x 2 ^ 2 := by simp [EuclideanSpace.norm_sq_eq, Fin.sum_univ_three]
theorem trN_succ (s) : trN (s + 1) = trN s + (s + 1) := by rw [trN]; simp
theorem trN_zero : trN 0 = 0 := by rw [trN]; simp
theorem trN_mono : Monotone trN := monotone_nat_of_le_succ fun s => by rw [trN_succ]; /-> ⊢ trN s ≤ trN s + (s + 1) -/ omega
theorem thi_spec (u) : trN (thi u) ≤ u ∧ u < trN (thi u + 1) := by
  induction u with
  | zero => rw [thi]; simp [trN_zero, trN_succ]
  | succ u h =>
    rw [thi]; simp only [Nat.add_one_ne_zero, if_false, Nat.add_sub_cancel]
    have := trN_succ (thi u + 1); split_ifs <;> omega
theorem thi_eq {s r} (h : r ≤ s) : thi (trN s + r) = s ∧ tlo (trN s + r) = r := by
  have a := thi_spec (trN s + r)
  have : thi (trN s + r) = s := by
    have b := @trN_mono (s + 1) (thi (trN s + r)); have c := @trN_mono (thi (trN s + r) + 1) s
    have := trN_succ s; omega
  simp [tlo, this]
theorem tri_eq {α : Type} (f : ℕ → ℕ → α) (h : ∀ i j, f i j = f j i) (i j) : f (thi (tri i j)) (tlo (tri i j)) = f i j := by
  rw [tri, (thi_eq min_le_max).1, (thi_eq min_le_max).2]
  rcases le_total i j with k | k <;> simp [k, h j i]
theorem sum_tri (n) (f : ℕ → ℕ → ℝ) (h : ∀ i j, f i j = f j i) :
    ∑ e ∈ range (trN n), (if thi e = tlo e then 1 else 2) * f (thi e) (tlo e) = ∑ i ∈ range n, ∑ j ∈ range n, f i j := by
  induction n with
  --> ⊢ ∑ e ∈ range (trN 0), … = ∑ i ∈ range 0, ∑ j ∈ range 0, f i j
  | zero => simp [trN_zero]
  | succ n k =>
    --> k : ∑ e ∈ range (trN n), (if thi e = tlo e then 1 else 2) * f (thi e) (tlo e) = ∑ i ∈ range n, ∑ j ∈ range n, f i j
    --> ⊢ ∑ e ∈ range (trN (n + 1)), … = ∑ i ∈ range (n + 1), ∑ j ∈ range (n + 1), f i j
    rw [trN_succ, sum_range_add, k, sum_range_succ]
    --> ⊢ ∑ i ∈ range n, ∑ j ∈ range n, f i j + (∑ x ∈ range n, (if thi (trN n + x) = tlo (trN n + x) then 1 else 2) * f (thi (trN n + x)) (tlo (trN n + x)) + (if thi (trN n + n) = tlo (trN n + n) then 1 else 2) * f (thi (trN n + n)) (tlo (trN n + n))) = …
    rw [sum_congr rfl (f := fun x => (if thi (trN n + x) = tlo (trN n + x) then 1 else 2) * _) (g := fun x => 2 * f n x) fun x hx => by
      --> x : ℕ;  hx : x ∈ range n
      --> ⊢ (if thi (trN n + x) = tlo (trN n + x) then 1 else 2) * f (thi (trN n + x)) (tlo (trN n + x)) = 2 * f n x
      rw [mem_range] at hx; /-> hx : x < n -/ simp [thi_eq hx.le, hx.ne']]
    --> ⊢ ∑ i ∈ range n, ∑ j ∈ range n, f i j + (∑ x ∈ range n, 2 * f n x + …) = …
    simp [thi_eq le_rfl, sum_range_succ, sum_add_distrib, h _ n, ← mul_sum]; /-> ⊢ ∑ i ∈ range n, ∑ j ∈ range n, f i j + (2 * ∑ i ∈ range n, f n i + f n n) = ∑ i ∈ range n, ∑ j ∈ range n, f i j + ∑ i ∈ range n, f n i + (∑ i ∈ range n, f n i + f n n) -/ ring
theorem Et_eq (k m d t) : Et k m d t = qm_product (ex (sh1 k)) (sC (sh1 k) d) (pw1 k) (ex (sh1 m)) (sC (sh1 m) d) (pw1 m) t := by
  induction k using Nat.strong_induction_on generalizing m t with | _ k hk => ?_
  --> hk : ∀ m < k, ∀ (m_1 t : ℕ), Et m m_1 d t = qm_product (ex (sh1 m)) (sC (sh1 m) d) (pw1 m) (ex (sh1 m_1)) (sC (sh1 m_1) d) (pw1 m_1) t
  induction m using Nat.strong_induction_on generalizing t with | _ m hm => ?_
  --> hm : ∀ m_1 < m, ∀ (t : ℕ), Et k m_1 d t = qm_product (ex (sh1 k)) (sC (sh1 k) d) (pw1 k) (ex (sh1 m_1)) (sC (sh1 m_1) d) (pw1 m_1) t
  rw [Et]
  by_cases a : pw1 k + pw1 m < t
  --> a : pw1 k + pw1 m < t  ⊢ (long)
  · rw [if_pos a, qm_product_eq_zero a]
  --> a : ¬pw1 k + pw1 m < t  ⊢ (long)
  rw [if_neg a]; split
  --> h✝ : 0 < k ∧ sh1 (k - 1) = sh1 k ∧ pw1 k = pw1 (k - 1) + 1
  --> ⊢ (if t = 0 then 0 else 1 / (2 * (ex (sh1 k) + ex (sh1 m))) * Et (k - 1) m d (t - 1)) + ex (sh1 m) * (sC (sh1 m) d - sC (sh1 k) d) / (ex (sh1 k) + ex (sh1 m)) * Et (k - 1) m d t + ↑(t + 1) * Et (k - 1) m d (t + 1) = …
  next h =>
    --> h : 0 < k ∧ sh1 (k - 1) = sh1 k ∧ pw1 k = pw1 (k - 1) + 1
    simp only [hk (k - 1) (by omega), h.2.1, h.2.2, qm_product, Gaussian.expansion_left, Gaussian.raise]
    push_cast; split_ifs <;> ring
  --> h✝ : ¬(0 < k ∧ sh1 (k - 1) = sh1 k ∧ pw1 k = pw1 (k - 1) + 1)
  --> ⊢ (if 0 < m ∧ pw1 k = 0 ∧ sh1 (m - 1) = sh1 m ∧ pw1 m = pw1 (m - 1) + 1 then (if t = 0 then 0 else 1 / (2 * (ex (sh1 k) + ex (sh1 m))) * Et k (m - 1) d (t - 1)) + ex (sh1 k) * (sC (sh1 k) d - sC (sh1 m) d) / (ex (sh1 k) + ex (sh1 m)) * Et k (m - 1) d t + ↑(t + 1) * Et k (m - 1) d (t + 1) else …) = qm_product (ex (sh1 k)) (sC (sh1 k) d) (pw1 k) (ex (sh1 m)) (sC (sh1 m) d) (pw1 m) t
  split
  --> h✝ : 0 < m ∧ pw1 k = 0 ∧ sh1 (m - 1) = sh1 m ∧ pw1 m = pw1 (m - 1) + 1
  --> ⊢ (if t = 0 then 0 else 1 / (2 * (ex (sh1 k) + ex (sh1 m))) * Et k (m - 1) d (t - 1)) + ex (sh1 k) * (sC (sh1 k) d - sC (sh1 m) d) / (ex (sh1 k) + ex (sh1 m)) * Et k (m - 1) d t + ↑(t + 1) * Et k (m - 1) d (t + 1) = qm_product (ex (sh1 k)) (sC (sh1 k) d) (pw1 k) (ex (sh1 m)) (sC (sh1 m) d) (pw1 m) t
  next h =>
    --> h : 0 < m ∧ pw1 k = 0 ∧ sh1 (m - 1) = sh1 m ∧ pw1 m = pw1 (m - 1) + 1
    simp only [hm (m - 1) (by omega), h.2.1, h.2.2.1, h.2.2.2, qm_product, Gaussian.expansion_right, Gaussian.raise]
    push_cast; split_ifs <;> ring
  --> h✝ : ¬(0 < m ∧ pw1 k = 0 ∧ sh1 (m - 1) = sh1 m ∧ pw1 m = pw1 (m - 1) + 1)
  --> ⊢ qm_product (ex (sh1 k)) (sC (sh1 k) d) (pw1 k) (ex (sh1 m)) (sC (sh1 m) d) (pw1 m) t = qm_product (ex (sh1 k)) (sC (sh1 k) d) (pw1 k) (ex (sh1 m)) (sC (sh1 m) d) (pw1 m) t
  rfl
theorem EH_eq (a i b j d t) : EH a i b j d t = qm_product (ex a) (sC a d) i (ex b) (sC b d) j t := by
  unfold EH; dsimp only; split_ifs with h
  --> h : sh1 (so1 a + i) = a ∧ pw1 (so1 a + i) = i ∧ sh1 (so1 b + j) = b ∧ pw1 (so1 b + j) = j
  --> ⊢ Et (so1 a + i) (so1 b + j) d t = qm_product (ex a) (sC a d) i (ex b) (sC b d) j t
  · simp only [Et_eq, h]
  --> h : ¬(sh1 (so1 a + i) = a ∧ pw1 (so1 a + i) = i ∧ sh1 (so1 b + j) = b ∧ pw1 (so1 b + j) = j)
  --> ⊢ qm_product (ex a) (sC a d) i (ex b) (sC b d) j t = qm_product (ex a) (sC a d) i (ex b) (sC b d) j t
  rfl
theorem gd_eq (t p x) : gd t p x = qm_gauss_derivative t p x := by
  have z : qm_gauss_derivative 0 p x = 1 := by rw [qm_gauss_derivative]; /-> ⊢ (if 0 = 0 then 1 else -2 * p * if 0 = 1 then x else x * qm_gauss_derivative (0 - 1) p x + ↑(0 - 1) * qm_gauss_derivative (0 - 2) p x) = 1 -/ simp
  have o : qm_gauss_derivative 1 p x = -2 * p * x := by rw [qm_gauss_derivative]; /-> ⊢ (if 1 = 0 then 1 else -2 * p * if 1 = 1 then x else x * qm_gauss_derivative (1 - 1) p x + ↑(1 - 1) * qm_gauss_derivative (1 - 2) p x) = -2 * p * x -/ simp
  have s (t) : qm_gauss_derivative (t + 2) p x = -2 * p * (x * qm_gauss_derivative (t + 1) p x + (t + 1) * qm_gauss_derivative t p x) := by
    rw [qm_gauss_derivative]; /-> ⊢ (if t + 2 = 0 then 1 else -2 * p * if t + 2 = 1 then x else x * qm_gauss_derivative (t + 2 - 1) p x + ↑(t + 2 - 1) * qm_gauss_derivative (t + 2 - 2) p x) = … -/ simp
  by_cases h : t < 9
  --> h : t < 9
  · interval_cases t <;> simp only [gd, gd2, mtwo, z, o, s, Nat.reduceEqDiff, if_true, if_false, Nat.reduceAdd] <;> push_cast <;> ring
  --> h : ¬t < 9
  · unfold gd gd2; dsimp only; repeat rw [if_neg (by omega)]
def gp (s l0 l1 l2 : ℕ) : Orb := orb (gto (ex s) (pt (sC s)) ![l0, l1, l2]) (trial_gto (ex_pos s))
def prim (c : ℕ) : Orb := gp (c / 512) (cl c 0) (cl c 1) (cl c 2)
theorem ex2 (a b) : 0 < ex a + ex b := add_pos (ex_pos a) (ex_pos b)
theorem OV_eq (a l0 l1 l2 b m0 m1 m2) : OV a l0 l1 l2 b m0 m1 m2 = ov (gp a l0 l1 l2) (gp b m0 m1 m2) := by
  simp only [ov_eq, gp, fn_orb, gto_overlap (ex2 a b), Fin.prod_univ_three, OV, EH_eq, qm_overlap, vol]
  generalize √(Real.pi / _) = z; simp; /-> z : ℝ  ⊢ z ^ 3 * qm_product (ex a) (sC a 0) l0 (ex b) (sC b 0) m0 0 * qm_product (ex a) (sC a 1) l1 (ex b) (sC b 1) m1 0 * qm_product (ex a) (sC a 2) l2 (ex b) (sC b 2) m2 0 = qm_product (ex a) (sC a 0) l0 (ex b) (sC b 0) m0 0 * z * (qm_product (ex a) (sC a 1) l1 (ex b) (sC b 1) m1 0 * z) * (qm_product (ex a) (sC a 2) l2 (ex b) (sC b 2) m2 0 * z) -/ ring
theorem OVc_eq (a b) : OVc a b = ov (prim a) (prim b) := OV_eq ..
def GV (n : ℕ) (c g : ℕ → ℝ) (C : ℕ → ℕ → ℝ) (x : Space) : ℝ := ∑ e ∈ range n, c e * Real.exp (-g e * ‖x - pt (C e)‖ ^ 2)
theorem tG {g : ℝ} (h : 0 ≤ g) (C : Space) : Tempered fun x => Real.exp (-g * ‖x - C‖ ^ 2) := by
  convert tempered_gto (A := C) (l := 0) h using 1; ext; simp [gto]
theorem tGV {g : ℕ → ℝ} (h : ∀ e, 0 ≤ g e) (n c C) : Tempered (GV n c g C) := by
  unfold GV; /-> ⊢ Tempered fun x => ∑ e ∈ range n, c e * Real.exp (-g e * ‖x - pt (C e)‖ ^ 2) -/ exact Tempered.sum _ fun e _ => (Tempered.const _).mul (tG (h e) _)
def HS (a l0 l1 l2 b m0 m1 m2 : ℕ) (R : ℕ → ℕ → ℕ → ℝ) : ℝ := ∑ t ∈ range (l0 + m0 + 1), EH a l0 b m0 0 t *
  ∑ u ∈ range (l1 + m1 + 1), EH a l1 b m1 1 u * ∑ v ∈ range (l2 + m2 + 1), EH a l2 b m2 2 v * R t u v
def RR (n : ℕ) (c g : ℕ → ℝ) (C : ℕ → ℕ → ℝ) (a b t u v : ℕ) : ℝ := ∑ e ∈ range n,
  R1 t u v (c e) (ex a + ex b + g e) ((ex a + ex b) * g e / (ex a + ex b + g e)) (PC a b 0 - C e 0) (PC a b 1 - C e 1) (PC a b 2 - C e 2)
theorem pc_eq (a b) : productCentre (ex a) (pt (sC a)) (ex b) (pt (sC b)) = pt (PC a b) := rfl
theorem sq3 {s : ℝ} (h : 0 < s) : √(Real.pi / s) ^ 3 = pi32 / (s * √s) := by
  rw [Real.sqrt_div' _ h.le, div_pow, pow_succ (√s), Real.sq_sqrt h.le, pi32]
theorem pot_eq {g : ℕ → ℝ} (h : ∀ e, 0 ≤ g e) (n c C a l0 l1 l2 b m0 m1 m2) :
    HS a l0 l1 l2 b m0 m1 m2 (RR n c g C a b) = ∫ x, GV n c g C x * (fn (gp a l0 l1 l2) x * fn (gp b m0 m1 m2) x) := by
  have k (t u v) : ∫ x, GV n c g C x * hermiteGauss (ex a + ex b) ![t, u, v] (pt (PC a b) - x) = RR n c g C a b t u v := by
    simp only [GV]
    --> ⊢ ∫ (x : Space), (∑ e ∈ range n, c e * Real.exp (-g e * ‖x - pt (C e)‖ ^ 2)) * … = RR n c g C a b t u v
    rw [Calculus.integral_sum_mul _ _ fun e _ => by
      --> e : ℕ;  x✝ : e ∈ range n  ⊢ Integrable (fun x => … * …) volume
      have r := HermiteGaussian.rapid (l := ![t, u, v]) (P := pt (PC a b)) (ex2 a b)
      --> r : Rapid fun x => hermiteGauss (ex a + ex b) ![t, u, v] (pt (PC a b) - x)
      exact (show ∀ f g : Space → ℝ, Tempered f → Rapid g → Integrable fun x => f x * g x from fun _ _ _ _ => by fun_prop) _ _ (tG (h e) _) r]
    --> ⊢ ∑ i ∈ range n, c i * ∫ (x : Space), Real.exp (-g i * ‖x - pt (C i)‖ ^ 2) * … = RR n c g C a b t u v
    refine sum_congr rfl fun e _ => ?_
    --> e : ℕ;  x✝ : e ∈ range n
    --> ⊢ c e * ∫ (x : Space), Real.exp (-g e * ‖x - pt (C e)‖ ^ 2) * … = R1 t u v (c e) (ex a + ex b + g e) ((ex a + ex b) * g e / (ex a + ex b + g e)) (PC a b 0 - C e 0) (PC a b 1 - C e 1) (PC a b 2 - C e 2)
    rw [hermiteGauss_gaussian (ex2 a b) (h e), sq3 (by linarith [ex2 a b, h e]), hermiteGauss, nsq, Fin.prod_univ_three]
    simp [R1, WT, gd_eq, sq]; ring
  simp only [gp, fn_orb, gto_potential (ex2 a b) (tGV h n c C).weight, hermiteSum, pc_eq, k, HS, EH_eq]; rfl

def Kn (w : ℕ) : ℝ → ℝ := gs (kn w) (kco w) (kex w)
theorem exp_bd {a : ℝ} (h : 0 ≤ a) (r : ℝ) : |Real.exp (-a * r ^ 2)| ≤ 1 := by
  simp; positivity
theorem slow_Kn {E : Type} [NormedAddCommGroup E] [NormedSpace ℝ E] [MeasurableSpace E] [BorelSpace E] (w) {r : E → ℝ} (h : Measurable r) : Slow fun x => Kn w (r x) := by
  have k (t) := (Slow.of_bounded (f := fun x => Real.exp (-kex w t * r x ^ 2)) (by fun_prop) 1 fun x => exp_bd (kex_nn w t) (r x)).const_mul (kco w t)
  --> k : ∀ (t : ℕ), Slow fun x => kco w t * Real.exp (-kex w t * r x ^ 2)
  unfold Kn gs; /-> ⊢ Slow fun x => ∑ t ∈ range (kn w), kco w t * Real.exp (-kex w t * r x ^ 2) -/ exact Slow.sum _ fun t _ => k t
theorem wK2 (w) : Weight fun y : Config 2 => Kn w ‖y 0 - y 1‖ := (slow_Kn w (by fun_prop)).weight
theorem int3 {V f g : Config 2 → ℝ} (h : Weight V) (a : Trial f) (b : Trial g) : Integrable fun x => V x * (f x * g x) := by fun_prop
def UU (w : ℕ) : Pair →ₗ[ℝ] Pair →ₗ[ℝ] ℝ := iform fn2 _ fun f g => int3 (wK2 w) (tr2 f) (tr2 g)
theorem UU_eq (w F G) : UU w F G = ∫ y : Config 2, Kn w ‖y 0 - y 1‖ * (fn2 F y * fn2 G y) := rfl
theorem UU_comm (w F G) : UU w F G = UU w G F := by simp only [UU_eq, mul_comm]
def ER (w : ℕ) (a b c d : Orb) : ℝ := UU w (a ⊗ₜ c) (b ⊗ₜ d)
theorem ER_eq (w a b c d) : ER w a b c d = ∫ x, ∫ y, fn a x * fn b x * (fn c y * fn d y) * Kn w ‖x - y‖ := by
  rw [ER, UU_eq, (integral_two_particles (int3 (wK2 w) (tr2 _) (tr2 _))).1]; congr! 4; simp [fn2_t]; /-> x✝¹ x✝ : Space  ⊢ Kn w ‖x✝¹ - x✝‖ * (fn a x✝¹ * fn c x✝ * (fn b x✝¹ * fn d x✝)) = fn a x✝¹ * fn b x✝¹ * (fn c x✝ * fn d x✝) * Kn w ‖x✝¹ - x✝‖ -/ ring
theorem ER_sw (w a b c d) : ER w a b c d = ER w c d a b := by
  rw [ER_eq w c, ER, UU_eq, (integral_two_particles (int3 (wK2 w) (tr2 _) (tr2 _))).2]; congr! 4 with x y; simp [fn2_t, norm_sub_rev x y]; /-> x y : Space  ⊢ Kn w ‖y - x‖ * (fn a y * fn c x * (fn b y * fn d x)) = fn c x * fn d x * (fn a y * fn b y) * Kn w ‖y - x‖ -/ ring
theorem ER_12 (w a b c d) : ER w a b c d = ER w b a c d := by simp only [ER_eq, mul_comm (fn a _)]
theorem ER_34 (w a b c d) : ER w a b c d = ER w a b d c := by rw [ER_sw, ER_12, ER_sw]
theorem UU_sw (w F G) : UU w (sw F) (sw G) = UU w F G := by
  have : (UU w).compl₁₂ sw sw = UU w := TensorProduct.ext' fun p q => TensorProduct.ext' fun r s => ER_sw w q s p r
  exact congr($this F G)
theorem ER_sp (w a b c n x v e i) : ER w a b c (sp n x v e i) = ∑ t ∈ range (n i), v i t * ER w a b c (e (x i t)) := by
  simp only [ER, sp, TensorProduct.tmul_sum, TensorProduct.tmul_smul, br]

def deg (a b c e d : ℕ) := cl a d + cl b d + (cl c d + cl e d)
def cpo (a b c e d n : ℕ) : ℝ := ∑ u ∈ range (min (deg a b c e d) (2 * n) + 1), if u < n then 0 else
  conv a b c e d u * gcc u n * (PC (a / 512) (b / 512) d - PC (c / 512) (e / 512) d) ^ (2 * n - u)
theorem gc_pow (n t x) : qm_gauss_coefficient t n x = gcc t n * x ^ (2 * n - t) := by
  unfold gcc
  --> ⊢ qm_gauss_coefficient t n x = qm_gauss_coefficient t n 1 * x ^ (2 * n - t)
  induction n generalizing t with
  --> ⊢ qm_gauss_coefficient t 0 x = qm_gauss_coefficient t 0 1 * x ^ (2 * 0 - t)
  | zero => rw [qm_gauss_coefficient, qm_gauss_coefficient.eq_1 t 0 1]; /-> ⊢ (if t < 0 ∨ 2 * 0 < t then 0 else if 0 = 0 then 1 else x * qm_gauss_coefficient (t - 1) (0 - 1) x + ↑(t - 1) * qm_gauss_coefficient (t - 2) (0 - 1) x) = (if t < 0 ∨ 2 * 0 < t then 0 else if 0 = 0 then 1 else 1 * qm_gauss_coefficient (t - 1) (0 - 1) 1 + ↑(t - 1) * qm_gauss_coefficient (t - 2) (0 - 1) 1) * x ^ (2 * 0 - t) -/ simp
  | succ n h =>
    --> h : ∀ (t : ℕ), qm_gauss_coefficient t n x = qm_gauss_coefficient t n 1 * x ^ (2 * n - t)
    --> ⊢ qm_gauss_coefficient t (n + 1) x = qm_gauss_coefficient t (n + 1) 1 * x ^ (2 * (n + 1) - t)
    rcases t with _ | t
    --> ⊢ qm_gauss_coefficient 0 (n + 1) x = qm_gauss_coefficient 0 (n + 1) 1 * x ^ (2 * (n + 1) - 0)
    · simp [HermiteGaussian.coefficient_eq_zero]
    --> ⊢ qm_gauss_coefficient (t + 1) (n + 1) x = qm_gauss_coefficient (t + 1) (n + 1) 1 * x ^ (2 * (n + 1) - (t + 1))
    simp only [HermiteGaussian.coefficient_succ, h, add_mul]; congr 1
    --> ⊢ x * (qm_gauss_coefficient t n 1 * x ^ (2 * n - t)) = 1 * qm_gauss_coefficient t n 1 * x ^ (2 * (n + 1) - (t + 1))
    · by_cases k : 2 * n < t
      --> k : 2 * n < t
      · simp [HermiteGaussian.coefficient_eq_zero (.inr k)]
      --> k : ¬2 * n < t
      · rw [show 2 * (n + 1) - (t + 1) = 2 * n - t + 1 by omega]; /-> ⊢ x * (qm_gauss_coefficient t n 1 * x ^ (2 * n - t)) = 1 * qm_gauss_coefficient t n 1 * x ^ (2 * n - t + 1) -/ ring
    --> ⊢ ↑t * (qm_gauss_coefficient (t - 1) n 1 * x ^ (2 * n - (t - 1))) = ↑t * qm_gauss_coefficient (t - 1) n 1 * x ^ (2 * (n + 1) - (t + 1))
    · rcases t with _ | t
      --> ⊢ ↑0 * (qm_gauss_coefficient (0 - 1) n 1 * x ^ (2 * n - (0 - 1))) = ↑0 * qm_gauss_coefficient (0 - 1) n 1 * x ^ (2 * (n + 1) - (0 + 1))
      · simp
      --> ⊢ ↑(t + 1) * (qm_gauss_coefficient (t + 1 - 1) n 1 * x ^ (2 * n - (t + 1 - 1))) = ↑(t + 1) * qm_gauss_coefficient (t + 1 - 1) n 1 * x ^ (2 * (n + 1) - (t + 1 + 1))
      · rw [show 2 * (n + 1) - (t + 1 + 1) = 2 * n - (t + 1 - 1) by omega]; /-> ⊢ … = … * x ^ (2 * n - (t + 1 - 1)) -/ ring
theorem conv_eq (a b c e d) (F : ℕ → ℝ) : ∑ u ∈ range (deg a b c e d + 1), conv a b c e d u * F u =
    ∑ t ∈ range (cl a d + cl b d + 1), Ec a b d t * ∑ s ∈ range (cl c d + cl e d + 1), Ec c e d s * ((-1) ^ s * F (t + s)) := by
  simp only [Numerics.conv, sum_mul, mul_sum, ite_mul, zero_mul]; rw [sum_comm]
  --> ⊢ (∑ y ∈ range (cl a d + cl b d + 1), ∑ x ∈ range (deg a b c e d + 1), if y ≤ x ∧ x - y ≤ cl c d + cl e d then (Ec a b d y * if (x - y) % 2 = 0 then Ec c e d (x - y) else -Ec c e d (x - y)) * F x else 0) = ∑ x ∈ range (cl a d + cl b d + 1), ∑ i ∈ range (cl c d + cl e d + 1), Ec a b d x * (Ec c e d i * ((-1) ^ i * F (x + i)))
  refine sum_congr rfl fun t ht => ?_
  --> t : ℕ;  ht : t ∈ range (cl a d + cl b d + 1)
  --> ⊢ (∑ x ∈ range (deg a b c e d + 1), if t ≤ x ∧ x - t ≤ cl c d + cl e d then (Ec a b d t * if (x - t) % 2 = 0 then Ec c e d (x - t) else -Ec c e d (x - t)) * F x else 0) = ∑ i ∈ range (cl c d + cl e d + 1), Ec a b d t * (Ec c e d i * ((-1) ^ i * F (t + i)))
  rw [← sum_filter]; rw [mem_range] at ht
  --> ht : t < cl a d + cl b d + 1
  --> ⊢ ∑ a_1 ∈ range (deg a b c e d + 1) with t ≤ a_1 ∧ a_1 - t ≤ cl c d + cl e d, (Ec a b d t * if (a_1 - t) % 2 = 0 then Ec c e d (a_1 - t) else -Ec c e d (a_1 - t)) * F a_1 = …
  refine (sum_nbij' (t + ·) (· - t) ?_ ?_ ?_ ?_ fun s _ => ?_).symm
  --> ⊢ ∀ a_1 ∈ range (cl c d + cl e d + 1), t + a_1 ∈ {a ∈ range (deg a b c e d + 1) | t ≤ a ∧ a - t ≤ cl c d + cl e d}
  iterate 4 (simp [deg] <;> omega)
  --> s : ℕ;  x✝ : s ∈ range (cl c d + cl e d + 1)
  --> ⊢ Ec a b d t * (Ec c e d s * ((-1) ^ s * F (t + s))) = (Ec a b d t * if (t + s - t) % 2 = 0 then Ec c e d (t + s - t) else -Ec c e d (t + s - t)) * F (t + s)
  rw [neg_one_pow_eq_pow_mod_two, Nat.add_sub_cancel_left]
  --> ⊢ Ec a b d t * (Ec c e d s * ((-1) ^ (s % 2) * F (t + s))) = (Ec a b d t * if s % 2 = 0 then Ec c e d s else -Ec c e d s) * F (t + s)
  rcases Nat.mod_two_eq_zero_or_one s with h | h <;> simp [h, mul_assoc]
theorem cpo_eq (a b c e d) (ν : ℝ) : ∑ u ∈ range (deg a b c e d + 1), conv a b c e d u *
    HermiteGaussian.D u ν (PC (a / 512) (b / 512) d - PC (c / 512) (e / 512) d) =
    ∑ n ∈ range (deg a b c e d + 1), cpo a b c e d n * ((-2 * ν) ^ n * Real.exp (-ν * (PC (a / 512) (b / 512) d - PC (c / 512) (e / 512) d) ^ 2)) := by
  rw [sum_congr rfl fun u hu => by rw [HermiteGaussian.D_eq_sum (mem_range.1 hu), mul_sum], sum_comm]
  --> ⊢ ∑ y ∈ range (deg a b c e d + 1), ∑ x ∈ range (deg a b c e d + 1), conv a b c e d x * (qm_gauss_coefficient x y … * ((-2 * ν) ^ y * …)) = ∑ n ∈ range (deg a b c e d + 1), cpo a b c e d n * ((-2 * ν) ^ n * Real.exp (-ν * (PC (a / 512) (b / 512) d - PC (c / 512) (e / 512) d) ^ 2))
  refine sum_congr rfl fun n _ => ?_
  --> n : ℕ;  x✝ : n ∈ range (deg a b c e d + 1)
  --> ⊢ ∑ x ∈ range (deg a b c e d + 1), conv a b c e d x * (qm_gauss_coefficient x n … * …) = cpo a b c e d n * ((-2 * ν) ^ n * Real.exp (-ν * (PC (a / 512) (b / 512) d - PC (c / 512) (e / 512) d) ^ 2))
  rw [cpo, sum_mul]; symm
  --> ⊢ ∑ i ∈ range (min (deg a b c e d) (2 * n) + 1), (if i < n then 0 else conv a b c e d i * gcc i n * … ^ (2 * n - i)) * … = ∑ x ∈ range (deg a b c e d + 1), conv a b c e d x * (qm_gauss_coefficient x n … * ((-2 * ν) ^ n * Real.exp (-ν * (PC (a / 512) (b / 512) d - PC (c / 512) (e / 512) d) ^ 2)))
  refine sum_subset_zero_on_sdiff (by simp) (fun u h => ?_) fun u _ => ?_
  --> u : ℕ;  h : u ∈ range (deg a b c e d + 1) \ range (min (deg a b c e d) (2 * n) + 1)
  --> ⊢ conv a b c e d u * (qm_gauss_coefficient u n … * …) = 0
  · rw [HermiteGaussian.coefficient_eq_zero (by simp at h; omega)]; /-> ⊢ conv a b c e d u * (0 * …) = 0 -/ simp
  --> u : ℕ;  x✝ : u ∈ range (min (deg a b c e d) (2 * n) + 1)
  --> ⊢ (if u < n then 0 else conv a b c e d u * gcc u n * … ^ (2 * n - u)) * … = conv a b c e d u * (qm_gauss_coefficient u n … * …)
  · split_ifs with h
    --> h : u < n
    --> ⊢ 0 * ((-2 * ν) ^ n * Real.exp (-ν * (PC (a / 512) (b / 512) d - PC (c / 512) (e / 512) d) ^ 2)) = conv a b c e d u * (qm_gauss_coefficient u n (PC (a / 512) (b / 512) d - PC (c / 512) (e / 512) d) * ((-2 * ν) ^ n * Real.exp (-ν * (PC (a / 512) (b / 512) d - PC (c / 512) (e / 512) d) ^ 2)))
    · simp [HermiteGaussian.coefficient_eq_zero (.inl h)]
    --> h : ¬u < n
    --> ⊢ conv a b c e d u * gcc u n * (PC (a / 512) (b / 512) d - PC (c / 512) (e / 512) d) ^ (2 * n - u) * ((-2 * ν) ^ n * Real.exp (-ν * (PC (a / 512) (b / 512) d - PC (c / 512) (e / 512) d) ^ 2)) = conv a b c e d u * (qm_gauss_coefficient u n (PC (a / 512) (b / 512) d - PC (c / 512) (e / 512) d) * ((-2 * ν) ^ n * Real.exp (-ν * (PC (a / 512) (b / 512) d - PC (c / 512) (e / 512) d) ^ 2)))
    · rw [gc_pow]; /-> ⊢ … = conv a b c e d u * (gcc u n * … ^ (2 * n - u) * …) -/ ring
theorem hs_prod (a A l b B m) (f : Fin 3 → ℕ → ℝ) : hermiteSum a A l b B m (fun t => ∏ k, f k (t k)) =
    ∏ k, ∑ t ∈ range (l k + m k + 1), qm_product a (A k) (l k) b (B k) (m k) t * f k t := …  -- left out, as it's much like another proof
theorem eri_eq (w a b c e) : ER w (prim a) (prim b) (prim c) (prim e) =
    ∑ i ∈ range (deg a b c e 0 + 1), cpo a b c e 0 i * ∑ j ∈ range (deg a b c e 1 + 1), cpo a b c e 1 j *
      ∑ k ∈ range (deg a b c e 2 + 1), cpo a b c e 2 k * FS w (a / 512) (b / 512) (c / 512) (e / 512) (i + j + k) := by
  have hp := ex2 (a / 512) (b / 512); have hq := ex2 (c / 512) (e / 512)
  --> hp : 0 < ex (a / 512) + ex (b / 512);  hq : 0 < ex (c / 512) + ex (e / 512)
  have iw (t) := int3 (Slow.of_bounded (f := fun y : Config 2 => Real.exp (-kex w t * ‖y 0 - y 1‖ ^ 2)) (by fun_prop) 1
    fun y => exp_bd (kex_nn w t) _).weight (tr2 (prim a ⊗ₜ prim c)) (tr2 (prim b ⊗ₜ prim e))
  --> iw : ∀ (t : ℕ), Integrable (fun x => Real.exp (-kex w t * ‖x 0 - x 1‖ ^ 2) * (fn2 (prim a ⊗ₜ[ℝ] prim c) x * fn2 (prim b ⊗ₜ[ℝ] prim e) x)) volume
  simp only [ER, UU_eq, Kn, gs]
  --> ⊢ ∫ (y : Config 2), (∑ t ∈ range (kn w), kco w t * Real.exp (-kex w t * ‖y 0 - y 1‖ ^ 2)) * (fn2 (prim a ⊗ₜ[ℝ] prim c) y * fn2 (prim b ⊗ₜ[ℝ] prim e) y) = …
  rw [Calculus.integral_sum_mul _ _ fun t _ => iw t]
  --> ⊢ ∑ i ∈ range (kn w), kco w i * ∫ (x : Config 2), Real.exp (-kex w i * ‖x 0 - x 1‖ ^ 2) * (fn2 (prim a ⊗ₜ[ℝ] prim c) x * fn2 (prim b ⊗ₜ[ℝ] prim e) x) = …
  simp only [FS, mul_sum, sum_comm (t := range (kn w))]
  refine sum_congr rfl fun z _ => ?_
  --> z : ℕ;  x✝ : z ∈ range (kn w)  ⊢ (long)
  have hα := kex_nn w z
  --> hα : 0 ≤ kex w z  ⊢ (long)
  rw [(integral_two_particles (iw z)).1]
  trans kco w z * ∫ x, ∫ y, fn (prim a) x * fn (prim b) x * (fn (prim c) y * fn (prim e) y) * Real.exp (-kex w z * ‖x - y - 0‖ ^ 2)
  --> ⊢ kco w z * ∫ (y : Space) (z_1 : Space), Real.exp (-kex w z * ‖![y, z_1] 0 - ![y, z_1] 1‖ ^ 2) * (fn2 (prim a ⊗ₜ[ℝ] prim c) ![y, z_1] * fn2 (prim b ⊗ₜ[ℝ] prim e) ![y, z_1]) = kco w z * ∫ (x : Space) (y : Space), fn (prim a) x * fn (prim b) x * (fn (prim c) y * fn (prim e) y) * Real.exp (-kex w z * ‖x - y - 0‖ ^ 2)
  · congr! 5; simp [fn2_t]; /-> x✝¹ x✝ : Space  ⊢ Real.exp (-(kex w z * ‖x✝¹ - x✝‖ ^ 2)) * (fn (prim a) x✝¹ * fn (prim c) x✝ * (fn (prim b) x✝¹ * fn (prim e) x✝)) = fn (prim a) x✝¹ * fn (prim b) x✝¹ * (fn (prim c) x✝ * fn (prim e) x✝) * Real.exp (-(kex w z * ‖x✝¹ - x✝‖ ^ 2)) -/ ring
  simp only [prim, gp, fn_orb]
  rw [gto_interaction hp hq (tG hα 0).weight]
  simp only [hermiteGauss_interaction hp hq (tG hα 0).weight, pc_eq]
  generalize ex (a / 512) + ex (b / 512) = p at *
  --> p : ℝ;  hp : 0 < p  ⊢ (long)
  generalize ex (c / 512) + ex (e / 512) = q at *
  --> q : ℝ;  hq : 0 < q  ⊢ (long)
  generalize kex w z = α at *
  --> α : ℝ;  hα : 0 ≤ α  ⊢ (long)
  have hν : p * q / (p + q) * α / (p * q / (p + q) + α) = p * q * α / (p * q + α * (p + q)) := by field_simp
  simp only [sub_zero, hermiteGauss_gaussian (show 0 < p * q / (p + q) by positivity) hα, hν, FT]
  generalize p * q * α / (p * q + α * (p + q)) = ν
  --> ν : ℝ  ⊢ (long)
  have pf : √(Real.pi / (p + q)) ^ 3 * √(Real.pi / (p * q / (p + q) + α)) ^ 3 = pi32 * pi32 / ((p * q + α * (p + q)) * √(p * q + α * (p + q))) := by
    rw [sq3 (by positivity), sq3 (by positivity), div_mul_div_comm, mul_mul_mul_comm, ← Real.sqrt_mul (by positivity),
      show (p + q) * (p * q / (p + q) + α) = p * q + α * (p + q) by field_simp]
  generalize (p * q + α * (p + q)) * √(p * q + α * (p + q)) = Dn at *
  --> Dn : ℝ;  pf : √(Real.pi / (p + q)) ^ 3 * √(Real.pi / (p * q / (p + q) + α)) ^ 3 = pi32 * pi32 / Dn
  --> ⊢ (long)
  let X (k : ℕ) := PC (a / 512) (b / 512) k - PC (c / 512) (e / 512) k
  have st (t s : Fin 3 → ℕ) : (-1) ^ (s 0 + s 1 + s 2) * √(Real.pi / (p + q)) ^ 3 * (√(Real.pi / (p * q / (p + q) + α)) ^ 3 *
      hermiteGauss ν (t + s) (pt (PC (a / 512) (b / 512)) - pt (PC (c / 512) (e / 512)))) =
      pi32 * pi32 / Dn * ∏ k, ((-1) ^ s k * HermiteGaussian.D (t k + s k) ν (X k)) := by
    rw [← pf]; simp only [hermiteGauss_eq_prod, Fin.prod_univ_three, Pi.add_apply, PiLp.sub_apply, pt_ap, X]; ring
  simp only [st, hermiteSum_const_mul, fun (t : Fin 3 → ℕ) a A l b B m => hs_prod a A l b B m fun k s => (-1) ^ s * HermiteGaussian.D (t k + s) ν (X k)]
  have cv (a) (k : Fin 3) : ![cl a 0, cl a 1, cl a 2] k = cl a k := by fin_cases k <;> rfl
  simp only [cv, pt_ap, ← EH_eq, ← Ec.eq_1]
  rw [hs_prod _ _ _ _ _ _ fun k t => ∑ s ∈ range (cl c k + cl e k + 1), Ec c e k s * ((-1) ^ s * HermiteGaussian.D (t + s) ν (X k))]
  simp only [cv, pt_ap, ← EH_eq, ← Ec.eq_1, fun k => (conv_eq a b c e k fun u => HermiteGaussian.D u ν (X k)).symm]
  simp only [X, cpo_eq, Fin.prod_univ_three, Fin.val_zero, Fin.val_one, Fin.val_two]
  rw [mul_assoc (∑ _ ∈ _, _), sum_mul_sum, sum_mul]; simp only [mul_sum]; congr! 3
  --> a✝² : x✝² ∈ range (deg a b c e 0 + 1);  a✝¹ : x✝¹ ∈ range (deg a b c e 1 + 1)
  --> a✝ : x✝ ∈ range (deg a b c e 2 + 1)  ⊢ (long)
  simp only [sum_range_succ, sum_range_zero, zero_add, Real.exp_add, pow_add, mtwo]
  generalize -2 * ν = m; /-> m : ℝ  ⊢ (long) -/ ring

theorem half (w) {n x v} (b : ℕ → Orb) (p q : ℕ → Orb) {g : ℕ → ℕ → ℝ} (h : ∀ u z, g u z = ER w (p u) (q u) (b (thi z)) (b (tlo z))) (u z) :
    ∑ t ∈ range (n (thi z)), v (thi z) t * ∑ s ∈ range (n (tlo z)), v (tlo z) s * g u (tri (x (thi z) t) (x (tlo z) s)) =
    ER w (sp n x v b (thi z)) (sp n x v b (tlo z)) (p u) (q u) := by
  rw [ER_sw, ER_34, ER_sp]; congr! 2; rw [ER_34, ER_sp]; congr! 2
  --> a✝¹ : x✝¹ ∈ range (n (thi z));  a✝ : x✝ ∈ range (n (tlo z))
  --> ⊢ g u (tri (x (thi z) x✝¹) (x (tlo z) x✝)) = ER w (p u) (q u) (b (x (thi z) x✝¹)) (b (x (tlo z) x✝))
  rw [h, tri_eq (fun i j => ER w _ _ (b i) (b j)) fun _ _ => ER_34 ..]
def Packed (w) (b : ℕ → Orb) (g : ℕ → ℕ → ℝ) := ∀ u z, g u z = ER w (b (thi u)) (b (tlo u)) (b (thi z)) (b (tlo z))
theorem Packed.get {w b g} (h : Packed w b g) (p q r s) : g (tri p q) (tri r s) = ER w (b p) (b q) (b r) (b s) := by
  rw [h, tri_eq (fun i j => ER w _ _ (b i) (b j)) fun _ _ => ER_34 .., tri_eq (fun i j => ER w (b i) (b j) _ _) fun _ _ => ER_12 ..]
theorem FS_sw (w a b c d n) : FS w a b c d n = FS w c d a b n := by
  simp only [FS, mul_comm (ex a + ex b), add_comm (ex a + ex b), sub_sq_comm (PC a b _)]
theorem FS_12 (w a b c d n) : FS w a b c d n = FS w b a c d n := by
  simp only [FS, PC, add_comm (ex a) (ex b), add_comm (ex a * _) (ex b * _)]
theorem FS_tri (w o a b c d n) : FS w (o + thi (max (tri a b) (tri c d))) (o + tlo (max (tri a b) (tri c d)))
    (o + thi (min (tri a b) (tri c d))) (o + tlo (min (tri a b) (tri c d))) n = FS w (o + a) (o + b) (o + c) (o + d) n := by
  have k (c d) := tri_eq (fun i j => FS w (o + i) (o + j) c d n) fun _ _ => FS_12 ..
  --> k : ∀ (c d i j : ℕ), FS w (o + thi (tri i j)) (o + tlo (tri i j)) c d n = FS w (o + i) (o + j) c d n
  rcases le_total (tri a b) (tri c d) with h | h
  --> h : tri a b ≤ tri c d
  · rw [max_eq_right h, min_eq_left h, k, FS_sw, k]
  --> h : tri c d ≤ tri a b
  · rw [max_eq_left h, min_eq_right h, k, FS_sw, k, FS_sw]
theorem gsON {M n} (b : ℕ → Orb) (S C W U : ℕ → ℕ → ℝ) (hS : ∀ p q, S p q = ov (b p) (b q))
    (hW : ∀ i j, W i j = if j < i then 0 else ∑ p ∈ range M, C j p * ∑ q ∈ range M, S p q * C i q - ∑ k ∈ range i, W k j * W k i / W k k)
    (hU : ∀ i p, U i p = (C i p - ∑ k ∈ range i, W k i / √(W k k) * U k p) / √(W i i)) (pos : ∀ i < n, 0 < W i i) :
    ON n fun i => lc M b (U i) := fun i hi j hj => by
  --> ⊢ (ov ((fun i => lc M b (U i)) i)) ((fun i => lc M b (U i)) j) = if i = j then 1 else 0
  rw [← (orbitals_of_gramSchmidt (b := fun p => fn (b p)) (fun p _ => tr _) S C W (fun p _ q _ => by rw [hS, ov_eq])
    (fun j _ i h => by rw [hW, if_neg (by omega)]) hU pos).overlap i hi j hj]
  --> ⊢ … = ∫ (y : Space), combine M (fun p => fn (b p)) U i y * combine M (fun p => fn (b p)) U j y
  rw [ov_eq]; /-> ⊢ ∫ (x : Space), fn ((fun i => lc M b (U i)) i) x * fn ((fun i => lc M b (U i)) j) x = … -/ simp [lc, combine]
end Y
end
end

-- Module Goer
section
noncomputable section
namespace Y
open Finset QM Numerics

theorem tiny_pos : 0 < tiny := by unfold tiny; positivity
theorem GI_eq (a b c) {g : ℝ} (h : 0 ≤ g) (C : ℕ → ℝ) : GI a b c g (C 0) (C 1) (C 2) =
    ∫ x, c * Real.exp (-g * ‖x - pt C‖ ^ 2) * (fn (prim a) x * fn (prim b) x) := by
  have := pot_eq (g := fun _ => g) (fun _ => h) 1 (fun _ => c) (fun _ => C)
  --> this : ∀ (a l0 l1 l2 b m0 m1 m2 : ℕ), HS a l0 l1 l2 b m0 m1 m2 (RR 1 (fun x => c) (fun x => g) (fun x => C) a b) = ∫ (x : Space), GV 1 (fun x => c) (fun x => g) (fun x => C) x * (fn (gp a l0 l1 l2) x * fn (gp b m0 m1 m2) x)
  simp only [GV, sum_range_one] at this
  --> this : ∀ (a l0 l1 l2 b m0 m1 m2 : ℕ), … = ∫ (x : Space), c * Real.exp (-g * ‖x - pt C‖ ^ 2) * …
  rw [prim, prim, ← this]; simp only [GI, G1d, HS, RR, sum_range_one, R1, Ec]
  rw [sum_mul_sum, sum_mul]; simp only [mul_sum]; congr! 3; /-> a✝² : x✝² ∈ range (cl a 0 + cl b 0 + 1);  a✝¹ : x✝¹ ∈ range (cl a 1 + cl b 1 + 1);  a✝ : x✝ ∈ range (cl a 2 + cl b 2 + 1)  ⊢ (long) -/ ring
theorem cd2_eq (a b) : cd2 a b = ‖pt (cen a) - pt (cen b)‖ ^ 2 := by rw [nsq]; /-> ⊢ cd2 a b = (pt (cen a) - pt (cen b)).ofLp 0 ^ 2 + (pt (cen a) - pt (cen b)).ofLp 1 ^ 2 + (pt (cen a) - pt (cen b)).ofLp 2 ^ 2 -/ simp [cd2, sum_range_succ]
theorem gprod {g h : ℝ} (hg : 0 ≤ g) (hh : 0 ≤ h) (a b) (x : Space) :
    Real.exp (-g * pmix g h * cd2 a b) * Real.exp (-(g + h) * ‖x - pt fun k => cen a k + pmix g h * (cen b k - cen a k)‖ ^ 2) =
    Real.exp (-g * ‖x - pt (cen a)‖ ^ 2) * Real.exp (-h * ‖x - pt (cen b)‖ ^ 2) := by
  simp only [← Real.exp_add, cd2_eq, nsq, PiLp.sub_apply, pt_ap, pmix]; congr 1; split_ifs with z
  --> z : g + h = 0  ⊢ (long)
  · obtain ⟨rfl, rfl⟩ : g = 0 ∧ h = 0 := by constructor <;> linarith
    simp
  --> z : ¬g + h = 0  ⊢ (long)
  · field_simp; ring
theorem GV_sq {g : ℕ → ℝ} (h : ∀ e, 0 ≤ g e) (n) (c : ℕ → ℝ) (a : ℕ → ℕ) (x) :
    GV (trN n) (fun e => ((if thi e = tlo e then 1 else 2 : ℕ) : ℝ) * (c (thi e) * c (tlo e)) * Real.exp (-g (thi e) * pmix (g (thi e)) (g (tlo e)) * cd2 (a (thi e)) (a (tlo e))))
      (fun e => g (thi e) + g (tlo e)) (fun e k => cen (a (thi e)) k + pmix (g (thi e)) (g (tlo e)) * (cen (a (tlo e)) k - cen (a (thi e)) k)) x =
    GV n c g (fun e => cen (a e)) x * GV n c g (fun e => cen (a e)) x := by
  simp only [GV]; rw [sum_mul_sum, ← sum_tri _ _ fun _ _ => mul_comm ..]; congr! 1
  --> a✝ : x✝ ∈ range (trN n)  ⊢ (long)
  rw [mul_assoc, gprod (h _) (h _)]; push_cast; /-> ⊢ (if thi x✝ = tlo x✝ then 1 else 2) * (c (thi x✝) * c (tlo x✝)) * (Real.exp (-g (thi x✝) * ‖x - pt (cen (a (thi x✝)))‖ ^ 2) * Real.exp (-g (tlo x✝) * ‖x - pt (cen (a (tlo x✝)))‖ ^ 2)) = (if thi x✝ = tlo x✝ then 1 else 2) * (c (thi x✝) * Real.exp (-g (thi x✝) * ‖x - pt (cen (a (thi x✝)))‖ ^ 2) * (c (tlo x✝) * Real.exp (-g (tlo x✝) * ‖x - pt (cen (a (tlo x✝)))‖ ^ 2))) -/ ring
def LP {E : Type} [AddCommGroup E] [Module ℝ E] (a : ℝ) (x y z : ℕ) (I : ℕ → ℕ → ℕ → E) : E :=
  (a * (2 * ((x + y + z : ℕ) : ℝ) + 3)) • I x y z - (2 * a ^ 2) • (I (x + 2) y z + I x (y + 2) z + I x y (z + 2))
    - (hl x • I (x - 2) y z + hl y • I x (y - 2) z + hl z • I x y (z - 2))
def LR (a : ℝ) (x y z : ℕ) (I : ℕ → ℕ → ℕ → ℝ) : ℝ :=
  (a * (2 * ((x + y + z : ℕ) : ℝ) + 3)) * I x y z - (2 * a ^ 2) * (I (x + 2) y z + I x (y + 2) z + I x y (z + 2))
    - (hl x * I (x - 2) y z + hl y * I x (y - 2) z + hl z * I x y (z - 2))
theorem LP_r (B : Orb →ₗ[ℝ] ℝ) (a x y z I) : B (LP a x y z I) = LR a x y z fun x y z => B (I x y z) := by
  simp only [LP, LR, map_add, map_sub, map_smul, smul_eq_mul]
theorem LP_l (a x y z I u) : ov (LP a x y z I) u = LR a x y z fun x y z => ov (I x y z) u := LP_r (ov.flip u) ..
variable {V : Space → ℝ} (hV : Tempered V)
def F1 : Orb →ₗ[ℝ] Orb →ₗ[ℝ] ℝ := LinearMap.mk₂ ℝ (fun f g => form₁ V (fn f) (fn g))
  (fun a b c => form₁_add hV.weight (tr a) (tr b) (tr c)) (fun c a _ => form₁_const_mul (φ := fn a) c)
  (fun c a b => by simp only [form₁_comm (φ := fn c)]; /-> ⊢ form₁ V (fn (a + b)) (fn c) = form₁ V (fn a) (fn c) + form₁ V (fn b) (fn c) -/ exact form₁_add hV.weight (tr a) (tr b) (tr c))
  (fun c b a => by simp only [form₁_comm (φ := fn b)]; /-> ⊢ form₁ V (fn (c • a)) (fn b) = c • form₁ V (fn a) (fn b) -/ exact form₁_const_mul (φ := fn a) c)
theorem F1_eq (f g) : F1 hV f g = form₁ V (fn f) (fn g) := rfl
theorem F1_comm (f g) : F1 hV f g = F1 hV g f := form₁_comm
def hp (c : ℕ) : Orb := LP (ex (c / 512)) (cl c 0) (cl c 1) (cl c 2) (gp (c / 512)) + mulO V hV (prim c)
theorem hp_eq (c u) : F1 hV (prim c) u = ov (hp hV c) u := by
  rw [ov_eq]; refine green₁ [] hV.weight (tr _) (tr _) (tr _).weight (fun _ _ => contDiff_gto.contDiffAt) fun x _ => ?_
  --> x : Space;  x✝ : x ∉ []  ⊢ -lap (fn (prim c)) x / 2 + V x * fn (prim c) x = fn (hp hV c) x
  have u0 (a b c d : ℕ) : Function.update ![a, b, c] 0 d = ![d, b, c] := by ext k; /-> k : Fin (Nat.succ 0).succ.succ  ⊢ Function.update ![a, b, c] 0 d k = ![d, b, c] k -/ fin_cases k <;> rfl
  have u1 (a b c d : ℕ) : Function.update ![a, b, c] 1 d = ![a, d, c] := by ext k; /-> k : Fin (Nat.succ 0).succ.succ  ⊢ Function.update ![a, b, c] 1 d k = ![a, d, c] k -/ fin_cases k <;> rfl
  have u2 (a b c d : ℕ) : Function.update ![a, b, c] 2 d = ![a, b, d] := by ext k; /-> k : Fin (Nat.succ 0).succ.succ  ⊢ Function.update ![a, b, c] 2 d k = ![a, b, d] k -/ fin_cases k <;> rfl
  simp [hp, LP, prim, gp, lap_gto, Fin.sum_univ_three, u0, u1, u2, hl]; ring
def H1f (I : ℕ → ℕ → ℕ → ℕ → ℕ → ℕ → ℝ) (a b l0 l1 l2 m0 m1 m2 : ℕ) := KE a l0 l1 l2 b m0 m1 m2 + I l0 l1 l2 m0 m1 m2
def H2f (I J : ℕ → ℕ → ℕ → ℕ → ℕ → ℕ → ℝ) (a b l0 l1 l2 m0 m1 m2 : ℕ) :=
  LR (ex a) l0 l1 l2 (fun x y z => H1f I a b x y z m0 m1 m2) + (LR (ex b) m0 m1 m2 (I l0 l1 l2) + J l0 l1 l2 m0 m1 m2)
theorem H1_eq {I a b} (h : ∀ l0 l1 l2 m0 m1 m2, I l0 l1 l2 m0 m1 m2 = ∫ x, V x * (fn (gp a l0 l1 l2) x * fn (gp (b / 512) m0 m1 m2) x)) (l0 l1 l2) :
    H1f I a (b / 512) l0 l1 l2 (cl b 0) (cl b 1) (cl b 2) = ov (gp a l0 l1 l2) (hp hV b) := by
  rw [H1f, hp, map_add, LP_r, h]; congr 1
  --> ⊢ KE a l0 l1 l2 (b / 512) (cl b 0) (cl b 1) (cl b 2) = LR (ex (b / 512)) (cl b 0) (cl b 1) (cl b 2) fun x y z => (ov (gp a l0 l1 l2)) (gp (b / 512) x y z)
  · simp only [← OV_eq]; /-> ⊢ … = LR (ex (b / 512)) (cl b 0) (cl b 1) (cl b 2) fun x y z => OV a l0 l1 l2 (b / 512) x y z -/ rfl
  --> ⊢ ∫ (x : Space), V x * (fn (gp a l0 l1 l2) x * fn (gp (b / 512) (cl b 0) (cl b 1) (cl b 2)) x) = (ov (gp a l0 l1 l2)) ((mulO V hV) (prim b))
  · simp only [ov_eq, fn_mulO, prim, mul_left_comm]
theorem H2_eq {I J a b} (h : ∀ l0 l1 l2 m0 m1 m2, I l0 l1 l2 m0 m1 m2 = ∫ x, V x * (fn (gp (a / 512) l0 l1 l2) x * fn (gp (b / 512) m0 m1 m2) x))
    (k : ∀ l0 l1 l2 m0 m1 m2, J l0 l1 l2 m0 m1 m2 = ∫ x, V x * V x * (fn (gp (a / 512) l0 l1 l2) x * fn (gp (b / 512) m0 m1 m2) x)) :
    H2f I J (a / 512) (b / 512) (cl a 0) (cl a 1) (cl a 2) (cl b 0) (cl b 1) (cl b 2) = ov (hp hV a) (hp hV b) := by
  rw [H2f, hp, map_add ov, LinearMap.add_apply, LP_l]; simp only [H1_eq hV h]; congr 1
  --> ⊢ LR (ex (b / 512)) (cl b 0) (cl b 1) (cl b 2) (I (cl a 0) (cl a 1) (cl a 2)) + J (cl a 0) (cl a 1) (cl a 2) (cl b 0) (cl b 1) (cl b 2) = (ov ((mulO V hV) (prim a))) (hp hV b)
  rw [hp, map_add, LP_r, k]; congr 1
  --> ⊢ … = LR (ex (b / 512)) (cl b 0) (cl b 1) (cl b 2) fun x y z => (ov ((mulO V hV) (prim a))) (gp (b / 512) x y z)
  · congr 1; ext; /-> ⊢ I (cl a 0) (cl a 1) (cl a 2) x✝² x✝¹ x✝ = (ov ((mulO V hV) (prim a))) (gp (b / 512) x✝² x✝¹ x✝) -/ simp only [h, ov_eq, fn_mulO, prim, mul_assoc]
  --> ⊢ ∫ (x : Space), V x * V x * (fn (gp (a / 512) (cl a 0) (cl a 1) (cl a 2)) x * fn (gp (b / 512) (cl b 0) (cl b 1) (cl b 2)) x) = (ov ((mulO V hV) (prim a))) ((mulO V hV) (prim b))
  · simp only [ov_eq, fn_mulO, prim, mul_mul_mul_comm]

abbrev Co := ℕ → ℝ
def un (i : ℕ) : Co := fun j => if j = i then 1 else 0
def LC {E : Type} [AddCommGroup E] [Module ℝ E] (n : ℕ) (e : ℕ → E) : Co →ₗ[ℝ] E := ∑ i ∈ range n, (LinearMap.proj i : Co →ₗ[ℝ] ℝ).smulRight (e i)
theorem LC_eq {E : Type} [AddCommGroup E] [Module ℝ E] (n) (e : ℕ → E) (x) : LC n e x = ∑ i ∈ range n, x i • e i := by simp [LC]
theorem LC_un {E : Type} [AddCommGroup E] [Module ℝ E] (n) (e : ℕ → E) (i) : LC (n + 1) e (un (min i n)) = e (min i n) := by simp [LC_eq, un]
def MB (n : ℕ) (A : ℕ → ℕ → ℝ) : Co →ₗ[ℝ] Co →ₗ[ℝ] ℝ := LC n fun i => LC n (A i)
theorem MB_eq (n A x y) : MB n A x y = ∑ i ∈ range n, ∑ j ∈ range n, x i * A i j * y j := by
  simp [MB, LC_eq, mul_sum]; congr! 2; /-> a✝¹ : x✝¹ ∈ range n;  a✝ : x✝ ∈ range n  ⊢ x x✝¹ * (y x✝ * A x✝¹ x✝) = x x✝¹ * A x✝¹ x✝ * y x✝ -/ ring
theorem MB_un (n A i j) : MB (n + 1) A (un (min i n)) (un (min j n)) = A (min i n) (min j n) := by simp only [MB, LC_un]
theorem quad_B {E : Type} [AddCommGroup E] [Module ℝ E] (B : E →ₗ[ℝ] E →ₗ[ℝ] ℝ) (n) (u v : ℕ → E) (y) :
    quad n (fun i j => B (u i) (v j)) y = B (LC n u y) (LC n v y) := by rw [LC_eq, LC_eq, blr, quad]
theorem LC_map {E F : Type} [AddCommGroup E] [Module ℝ E] [AddCommGroup F] [Module ℝ F] (L : E →ₗ[ℝ] F) (n) (u : ℕ → E) (y) :
    LC n (fun i => L (u i)) y = L (LC n u y) := by simp [LC_eq]
theorem errb {n} {ε : ℝ} (hε : 0 ≤ ε) {u v : ℕ → Orb} {A} {a b : ℕ → ℝ} (h : ∀ i < n, ∀ j < n, |ov (u i) (v j) - A i j| ≤ ε * (a i * b j)) (x y) :
    |ov (LC n u x) (LC n v y) - MB n A x y| ≤ ε * n / 2 * (∑ i ∈ range n, a i ^ 2 * x i ^ 2 + ∑ i ∈ range n, b i ^ 2 * y i ^ 2) := by
  rw [LC_eq, LC_eq, blr, MB_eq]; simp only [← sum_sub_distrib]
  --> ⊢ |∑ x_1 ∈ range n, ∑ x_2 ∈ range n, (x x_1 * (ov (u x_1)) (v x_2) * y x_2 - x x_1 * A x_1 x_2 * y x_2)| ≤ …
  trans ∑ i ∈ range n, ∑ j ∈ range n, ε / 2 * (a i ^ 2 * x i ^ 2 + b j ^ 2 * y j ^ 2)
  --> ⊢ … ≤ ∑ i ∈ range n, ∑ j ∈ range n, ε / 2 * (a i ^ 2 * x i ^ 2 + b j ^ 2 * y j ^ 2)
  · refine (abs_sum_le_sum_abs _ _).trans (sum_le_sum fun i hi => (abs_sum_le_sum_abs _ _).trans (sum_le_sum fun j hj => ?_))
    --> i : ℕ;  hi : i ∈ range n;  j : ℕ;  hj : j ∈ range n
    --> ⊢ |x i * (ov (u i)) (v j) * y j - x i * A i j * y j| ≤ ε / 2 * (a i ^ 2 * x i ^ 2 + b j ^ 2 * y j ^ 2)
    rw [← sub_mul, ← mul_sub, abs_mul, abs_mul, ← sq_abs (x i), ← sq_abs (y j)]
    --> ⊢ |x i| * |(ov (u i)) (v j) - A i j| * |y j| ≤ ε / 2 * (a i ^ 2 * |x i| ^ 2 + b j ^ 2 * |y j| ^ 2)
    linarith [mul_le_mul_of_nonneg_left (h i (mem_range.1 hi) j (mem_range.1 hj)) (mul_nonneg (abs_nonneg (x i)) (abs_nonneg (y j))),
      mul_nonneg hε (sq_nonneg (a i * |x i| - b j * |y j|))]
  --> ⊢ ∑ i ∈ range n, ∑ j ∈ range n, ε / 2 * (a i ^ 2 * x i ^ 2 + b j ^ 2 * y j ^ 2) ≤ …
  · simp only [← mul_sum _ _ (ε / 2), sum_add_distrib, sum_const, card_range, nsmul_eq_mul, ← mul_sum _ _ (n : ℝ)]; /-> ⊢ ε / 2 * (↑n * ∑ i ∈ range n, a i ^ 2 * x i ^ 2 + ↑n * ∑ x ∈ range n, b x ^ 2 * y x ^ 2) ≤ ε * ↑n / 2 * (∑ i ∈ range n, a i ^ 2 * x i ^ 2 + ∑ x ∈ range n, b x ^ 2 * y x ^ 2) -/ linarith
def Core (δ sg : ℝ) (L : Co →ₗ[ℝ] Orb) (A D S : Co →ₗ[ℝ] Co →ₗ[ℝ] ℝ) := ∀ x y u,
  2 * |F1 hV (L x) u - ov (L y) u| + sg * F1 hV (L x) (L x) ≤ δ * ov u u + A x x + 1 / δ * (S y y - 2 * D x y)
theorem core {n} {ε δ sg : ℝ} (hε : 0 ≤ ε) (hδ : 0 < δ) (hs : sg = 1 ∨ sg = -1) {c : ℕ → ℕ} {d1 d2 : ℕ → ℕ → ℝ} {w s : ℕ → ℝ}
    (h : ∀ i < n, ∀ j < n, |ov (hp hV (c i)) (hp hV (c j)) - d2 i j| ≤ ε * (w i * w j) ∧ |ov (hp hV (c i)) (prim (c j)) - d1 i j| ≤ ε * (w i * s j)) :
    Core hV δ sg (LC n fun i => prim (c i))
      (MB n fun i j => 1 / δ * d2 i j + sg * d1 i j + ε * n * (2 * (1 / δ) + 2) * if i = j then w i ^ 2 + δ * s i ^ 2 else 0) (MB n d1)
      (MB n fun i j => OVc (c i) (c j) + ε * n * if i = j then s i ^ 2 else 0) := by
  intro x y u
  --> x y : Co;  u : Orb
  --> ⊢ 2 * |((F1 hV) ((LC n fun i => prim (c i)) x)) u - (ov ((LC n fun i => prim (c i)) y)) u| + sg * ((F1 hV) ((LC n fun i => prim (c i)) x)) ((LC n fun i => prim (c i)) x) ≤ δ * (ov u) u + (… x) x + 1 / δ * ((… y) y - 2 * ((MB n d1) x) y)
  have e (u) : F1 hV (LC n (fun i => prim (c i)) x) u = ov (LC n (fun i => hp hV (c i)) x) u := by simp only [LC_eq, bl, hp_eq]
  have a := (abs_le.1 (errb hε (fun i a j b => (h i a j b).1) x x)).2
  --> a : (ov ((LC n fun i => hp hV (c i)) x)) ((LC n fun j => hp hV (c j)) x) - ((MB n d2) x) x ≤ ε * ↑n / 2 * (∑ i ∈ range n, w i ^ 2 * x i ^ 2 + ∑ i ∈ range n, w i ^ 2 * x i ^ 2)
  have b := (abs_le.1 (errb hε (fun i a j b => (h i a j b).2) x y)).1
  --> b : -(ε * ↑n / 2 * (∑ i ∈ range n, w i ^ 2 * x i ^ 2 + ∑ i ∈ range n, s i ^ 2 * y i ^ 2)) ≤ (ov ((LC n fun i => hp hV (c i)) x)) ((LC n fun j => prim (c j)) y) - ((MB n d1) x) y
  have d := abs_le.1 (errb hε (fun i a j b => (h i a j b).2) x x)
  --> d : -(ε * ↑n / 2 * (∑ i ∈ range n, w i ^ 2 * x i ^ 2 + ∑ i ∈ range n, s i ^ 2 * x i ^ 2)) ≤ (ov ((LC n fun i => hp hV (c i)) x)) ((LC n fun j => prim (c j)) x) - ((MB n d1) x) x ∧ (ov ((LC n fun i => hp hV (c i)) x)) ((LC n fun j => prim (c j)) x) - ((MB n d1) x) x ≤ ε * ↑n / 2 * (∑ i ∈ range n, w i ^ 2 * x i ^ 2 + ∑ i ∈ range n, s i ^ 2 * x i ^ 2)
  have m (A x) : MB n A x x = quad n A x := MB_eq ..
  simp only [m] at a d
  --> a : … ((LC n fun i => hp hV (c i)) x) - quad n d2 x ≤ …
  --> d : … ≤ … - quad n d1 x ∧ … - quad n d1 x ≤ …
  simp only [e, m, quad_add, quad_mul, quad_diagonal, OVc_eq, quad_B]
  --> ⊢ 2 * |(ov ((LC n fun i => hp hV (c i)) x)) u - …| + sg * (ov ((LC n fun i => hp hV (c i)) x)) ((LC n fun i => prim (c i)) x) ≤ δ * (ov u) u + (1 / δ * quad n d2 x + sg * quad n d1 x + ε * ↑n * (2 * (1 / δ) + 2) * ∑ i ∈ range n, (w i ^ 2 + δ * s i ^ 2) * x i ^ 2) + 1 / δ * ((ov ((LC n fun i => prim (c i)) y)) ((LC n fun i => prim (c i)) y) + ε * ↑n * ∑ i ∈ range n, s i ^ 2 * y i ^ 2 - 2 * ((MB n d1) x) y)
  simp only [add_mul _ (δ * _), sum_add_distrib, mul_assoc δ, ← mul_sum]
  --> ⊢ … ≤ δ * (ov u) u + (… + ε * ↑n * (2 * (1 / δ) + 2) * (∑ x_1 ∈ range n, w x_1 ^ 2 * x x_1 ^ 2 + δ * ∑ i ∈ range n, s i ^ 2 * x i ^ 2)) + …
  have p1 : 0 ≤ ε * n * ∑ i ∈ range n, w i ^ 2 * x i ^ 2 := by positivity
  have p2 : 0 ≤ ε * n * ∑ i ∈ range n, s i ^ 2 * x i ^ 2 := by positivity
  generalize LC n (fun i => hp hV (c i)) x = H at *
  --> H : Orb;  e : ∀ (u : Orb), ((F1 hV) ((LC n fun i => prim (c i)) x)) u = (ov H) u
  --> b : … ≤ (ov H) ((LC n fun j => prim (c j)) y) - ((MB n d1) x) y
  --> a : (ov H) H - quad n d2 x ≤ ε * ↑n / 2 * (∑ i ∈ range n, w i ^ 2 * x i ^ 2 + ∑ i ∈ range n, w i ^ 2 * x i ^ 2)
  --> d : … ≤ (ov H) ((LC n fun j => prim (c j)) x) - quad n d1 x ∧ (ov H) ((LC n fun j => prim (c j)) x) - quad n d1 x ≤ …
  --> ⊢ 2 * |(ov H) u - …| + sg * (ov H) ((LC n fun i => prim (c i)) x) ≤ …
  generalize LC n (fun i => prim (c i)) y = Y at *
  --> Y : Orb;  b : … ≤ (ov H) Y - ((MB n d1) x) y
  --> ⊢ 2 * |(ov H) u - (ov Y) u| + … ≤ … + 1 / δ * ((ov Y) Y + … - 2 * ((MB n d1) x) y)
  have q1 := ov_nonneg (H - Y + δ • u); have q2 := ov_nonneg (H - Y - δ • u)
  --> q1 : 0 ≤ (ov (H - Y + δ • u)) (H - Y + δ • u);  q2 : 0 ≤ (ov (H - Y - δ • u)) (H - Y - δ • u)
  simp only [map_add, map_sub, map_smul, LinearMap.add_apply, LinearMap.sub_apply, LinearMap.smul_apply, smul_eq_mul, ov_comm u H, ov_comm u Y, ov_comm Y H] at q1 q2
  --> q1 : 0 ≤ (ov H) H - (ov H) Y + δ * (ov H) u - ((ov H) Y - (ov Y) Y + δ * (ov Y) u) + δ * ((ov H) u - (ov Y) u + δ * (ov u) u)
  --> q2 : 0 ≤ (ov H) H - (ov H) Y - δ * (ov H) u - ((ov H) Y - (ov Y) Y - δ * (ov Y) u) - δ * ((ov H) u - (ov Y) u - δ * (ov u) u)
  have d1 := mul_le_mul_of_nonneg_left d.1 hδ.le; have d2 := mul_le_mul_of_nonneg_left d.2 hδ.le
  --> h : ∀ i < n, ∀ j < n, |(ov (hp hV (c i))) (hp hV (c j)) - d2✝ i j| ≤ ε * (w i * w j) ∧ |(ov (hp hV (c i))) (prim (c j)) - d1✝ i j| ≤ ε * (w i * s j)
  --> a : (ov H) H - quad n d2✝ x ≤ ε * ↑n / 2 * (∑ i ∈ range n, w i ^ 2 * x i ^ 2 + ∑ i ∈ range n, w i ^ 2 * x i ^ 2)
  --> d : … ≤ … - quad n d1✝ x ∧ … - quad n d1✝ x ≤ …;  b : … ≤ (ov H) Y - ((MB n d1✝) x) y
  --> d1 : δ * -(ε * ↑n / 2 * (∑ i ∈ range n, w i ^ 2 * x i ^ 2 + ∑ i ∈ range n, s i ^ 2 * x i ^ 2)) ≤ δ * ((ov H) ((LC n fun j => prim (c j)) x) - quad n d1✝ x)
  --> d2 : δ * ((ov H) ((LC n fun j => prim (c j)) x) - quad n d1✝ x) ≤ δ * (ε * ↑n / 2 * (∑ i ∈ range n, w i ^ 2 * x i ^ 2 + ∑ i ∈ range n, s i ^ 2 * x i ^ 2))
  --> ⊢ … ≤ δ * (ov u) u + (1 / δ * quad n d2✝ x + sg * quad n d1✝ x + …) + 1 / δ * (… - 2 * ((MB n d1✝) x) y)
  have p3 := mul_nonneg hδ.le p1; have p4 := mul_nonneg hδ.le p2; have p5 := mul_nonneg hδ.le p4
  --> p3 : 0 ≤ δ * (ε * ↑n * ∑ i ∈ range n, w i ^ 2 * x i ^ 2)
  --> p4 : 0 ≤ δ * (ε * ↑n * ∑ i ∈ range n, s i ^ 2 * x i ^ 2)
  --> p5 : 0 ≤ δ * (δ * (ε * ↑n * ∑ i ∈ range n, s i ^ 2 * x i ^ 2))
  generalize ∑ i ∈ range n, w i ^ 2 * x i ^ 2 = W1 at *
  --> W1 : ℝ;  p1 : 0 ≤ ε * ↑n * W1;  a : (ov H) H - quad n d2✝ x ≤ ε * ↑n / 2 * (W1 + W1)
  --> d : -(ε * ↑n / 2 * (W1 + ∑ i ∈ range n, s i ^ 2 * x i ^ 2)) ≤ … ∧ … ≤ ε * ↑n / 2 * (W1 + ∑ i ∈ range n, s i ^ 2 * x i ^ 2)
  --> b : -(ε * ↑n / 2 * (W1 + ∑ i ∈ range n, s i ^ 2 * y i ^ 2)) ≤ (ov H) Y - ((MB n d1✝) x) y
  --> d1 : δ * -(ε * ↑n / 2 * (W1 + ∑ i ∈ range n, s i ^ 2 * x i ^ 2)) ≤ …
  --> d2 : … ≤ δ * (ε * ↑n / 2 * (W1 + ∑ i ∈ range n, s i ^ 2 * x i ^ 2));  p3 : 0 ≤ δ * (ε * ↑n * W1)
  --> ⊢ … ≤ δ * (ov u) u + (… + ε * ↑n * (2 * (1 / δ) + 2) * (W1 + …)) + …
  generalize ∑ i ∈ range n, s i ^ 2 * x i ^ 2 = W2 at *
  --> W2 : ℝ;  p2 : 0 ≤ ε * ↑n * W2;  p4 : 0 ≤ δ * (ε * ↑n * W2);  p5 : 0 ≤ δ * (δ * (ε * ↑n * W2))
  --> d : -(ε * ↑n / 2 * (W1 + W2)) ≤ … ∧ … ≤ ε * ↑n / 2 * (W1 + W2)
  --> d1 : δ * -(ε * ↑n / 2 * (W1 + W2)) ≤ δ * ((ov H) ((LC n fun j => prim (c j)) x) - quad n d1✝ x)
  --> d2 : δ * ((ov H) ((LC n fun j => prim (c j)) x) - quad n d1✝ x) ≤ δ * (ε * ↑n / 2 * (W1 + W2))
  --> ⊢ … ≤ δ * (ov u) u + (… + ε * ↑n * (2 * (1 / δ) + 2) * (W1 + δ * W2)) + …
  generalize ∑ i ∈ range n, s i ^ 2 * y i ^ 2 = W3 at *
  --> W3 : ℝ;  b : -(ε * ↑n / 2 * (W1 + W3)) ≤ (ov H) Y - ((MB n d1✝) x) y
  --> ⊢ … ≤ … + 1 / δ * ((ov Y) Y + ε * ↑n * W3 - 2 * ((MB n d1✝) x) y)
  rcases abs_choice (ov H u - ov Y u) with z | z <;> rw [z] <;> rcases hs with rfl | rfl <;> field_simp <;> linarith
def Inst (δ sg : ℝ) (f : ℕ → Orb) (XX XH XS FF : ℕ → ℕ → ℝ) := ∃ L A D S, Core hV δ sg L A D S ∧ ∃ X F : ℕ → Co,
  (∀ i, f i = L (F i)) ∧ (∀ i j, XX i j = A (X i) (X j)) ∧ (∀ i j, XH i j = D (X i) (F j)) ∧
  (∀ i j, XS i j = ov (L (X i)) (L (F j))) ∧ ∀ i j, FF i j = S (F i) (F j)
variable {hV}
theorem atom {δ κ f XX XH XS FF n} (h : Inst hV δ 1 f XX XH XS FF) (hκ : 0 < κ) (ix : FewBelow Trial (form₁ V) 0 n)
    (p : psd n fun i j => -(XX i j + 1 / δ * (FF i j - 2 * XH i j)) - if i = j then κ + tiny else 0) (u : Orb) :
    0 ≤ κ * (F1 hV u u + δ * ov u u) + ∑ j ∈ range n, ov (f j) u ^ 2 := by
  obtain ⟨L, A, D, S, c, X, F, e1, e2, e3, -, e5⟩ := h
  --> L : Co →ₗ[ℝ] Orb;  A D S : Co →ₗ[ℝ] Co →ₗ[ℝ] ℝ;  c : Core hV δ 1 L A D S;  X F : ℕ → Co
  --> e1 : ∀ (i : ℕ), f i = L (F i);  e2 : ∀ (i j : ℕ), XX i j = (A (X i)) (X j)
  --> e3 : ∀ (i j : ℕ), XH i j = (D (X i)) (F j);  e5 : ∀ (i j : ℕ), FF i j = (S (F i)) (F j)
  have := (isL2Form_form₁ hV.weight).toIsForm.goerisch (k := 0) (n := n) (u := fun i => fn (L (X i)))
    (r := fun u => δ * (∫ x, u x * u x) + (∑ j ∈ range n, (∫ x, fn (f j) x * u x) ^ 2) / κ)
    (G := fun i j => (XX i j + 1 / δ * (FF i j - 2 * XH i j)) - F1 hV (L (X i)) (L (X j)) + if i = j then κ else 0)
    (by simpa [FewBelow] using ix) (fun _ _ => tr _) tiny_pos (by simp) (fun v hv y => by
      --> v : Space → ℝ;  hv : Trial v;  y : ℕ → ℝ
      --> ⊢ 2 * ∑ i ∈ range n, y i * form₁ V (fn (L (X i))) v - quad n (fun i j => XX i j + 1 / δ * (FF i j - 2 * XH i j) - ((F1 hV) (L (X i))) (L (X j)) + if i = j then κ else 0) y ≤ (δ * ∫ (x : Space), v x * v x) + (∑ j ∈ range n, (∫ (x : Space), fn (f j) x * v x) ^ 2) / κ
      have k := c (LC n X y) (LC n F y) (orb v hv)
      --> k : 2 * |((F1 hV) (L ((LC n X) y))) (orb v hv) - (ov (L ((LC n F) y))) (orb v hv)| + 1 * ((F1 hV) (L ((LC n X) y))) (L ((LC n X) y)) ≤ δ * (ov (orb v hv)) (orb v hv) + (A ((LC n X) y)) ((LC n X) y) + 1 / δ * ((S ((LC n F) y)) ((LC n F) y) - 2 * (D ((LC n X) y)) ((LC n F) y))
      simp only [quad_add, quad_sub, quad_mul, quad_diagonal, e2, e3, e5, quad_B, LC_map]
      --> ⊢ … - ((A ((LC n X) y)) ((LC n X) y) + 1 / δ * ((S ((LC n F) y)) ((LC n F) y) - 2 * (D ((LC n X) y)) ((LC n F) y)) - ((F1 hV) (L ((LC n X) y))) (L ((LC n X) y)) + ∑ i ∈ range n, κ * y i ^ 2) ≤ …
      have a : ∑ i ∈ range n, y i * form₁ V (fn (L (X i))) v = F1 hV (L (LC n X y)) (orb v hv) := by rw [← LC_map, LC_eq, bl]; /-> ⊢ ∑ i ∈ range n, y i * form₁ V (fn (L (X i))) v = ∑ i ∈ range n, y i * ((F1 hV) (L (X i))) (orb v hv) -/ rfl
      have b : 2 * ov (L (LC n F y)) (orb v hv) ≤ ∑ i ∈ range n, κ * y i ^ 2 + (∑ j ∈ range n, (∫ x, fn (f j) x * v x) ^ 2) / κ := by
        rw [← LC_map, LC_eq, bl, mul_sum, sum_div, ← sum_add_distrib]; refine sum_le_sum fun i _ => ?_
        --> i : ℕ;  x✝ : i ∈ range n
        --> ⊢ 2 * (y i * (ov (L (F i))) (orb v hv)) ≤ κ * y i ^ 2 + (∫ (x : Space), fn (f i) x * v x) ^ 2 / κ
        rw [← e1, ov_eq, fn_orb]; generalize ∫ x, fn (f i) x * v x = z
        --> z : ℝ  ⊢ 2 * (y i * z) ≤ κ * y i ^ 2 + z ^ 2 / κ
        field_simp; /-> ⊢ 2 * y i * z * κ ≤ y i ^ 2 * κ ^ 2 + z ^ 2 -/ linarith [sq_nonneg (κ * y i - z)]
      rw [ov_eq (orb v hv), fn_orb] at k
      --> k : … ≤ (δ * ∫ (x : Space), v x * v x) + (A ((LC n X) y)) ((LC n X) y) + …
      linarith [le_abs_self (F1 hV (L (LC n X y)) (orb v hv) - ov (L (LC n F y)) (orb v hv))])
    (psd_congr p fun i _ j _ => by rw [F1_eq]; /-> i : ℕ;  x✝¹ : i < n;  j : ℕ;  x✝ : j < n  ⊢ (-(XX i j + 1 / δ * (FF i j - 2 * XH i j)) - if i = j then κ + tiny else 0) = -form₁ V (fn (L (X i))) (fn (L (X j))) - (XX i j + 1 / δ * (FF i j - 2 * XH i j) - form₁ V (fn (L (X i))) (fn (L (X j))) + if i = j then κ else 0) - if i = j then tiny else 0 -/ split_ifs <;> ring)
  --> this : IndexLE Trial (fun f_1 => form₁ V f_1 f_1 + ((δ * ∫ (x : Space), f_1 x * f_1 x) + (∑ j ∈ range n, (∫ (x : Space), fn (f j) x * f_1 x) ^ 2) / κ)) 0
  refine (mul_nonneg hκ.le (indexLE_zero.1 this _ (tr u))).trans_eq ?_
  --> ⊢ κ * (form₁ V (fn u) (fn u) + ((δ * ∫ (x : Space), fn u x * fn u x) + (∑ j ∈ range n, (∫ (x : Space), fn (f j) x * fn u x) ^ 2) / κ)) = …
  simp only [← ov_eq, F1_eq]; field_simp; /-> ⊢ κ * form₁ V (fn u) (fn u) + (κ * δ * (ov u) u + ∑ x ∈ range n, (ov (f x)) u ^ 2) = κ * (form₁ V (fn u) (fn u) + δ * (ov u) u) + ∑ x ∈ range n, (ov (f x)) u ^ 2 -/ ring
theorem goer {δ f XX XH XS FF o m} (h : Inst hV δ (-1) f XX XH XS FF)
    (base : ∀ u, δ * ov u u ≤ F1 hV u u + ∑ j ∈ range m, ov (f (o + j)) u ^ 2) (n u y) :
    2 * ∑ i ∈ range n, y i * ov (f i) u - quad n (fun i j => XX i j + 1 / δ * (FF i j - 2 * XH i j) + 2 * XS i j + ∑ p ∈ range m, XS i (o + p) *
      (1 / δ * (2 * XH j (o + p) - FF j (o + p) - FF (o + p) j + ∑ q ∈ range m, XS j (o + q) * FF (o + p) (o + q)) - XS j (o + p))) y
    ≤ F1 hV u u + ∑ j ∈ range m, ov (f (o + j)) u ^ 2 := by
  obtain ⟨L, A, D, S, c, X, F, e1, e2, e3, e4, e5⟩ := h
  --> L : Co →ₗ[ℝ] Orb;  A D S : Co →ₗ[ℝ] Co →ₗ[ℝ] ℝ;  c : Core hV δ (-1) L A D S;  X F : ℕ → Co
  --> e1 : ∀ (i : ℕ), f i = L (F i);  e2 : ∀ (i j : ℕ), XX i j = (A (X i)) (X j)
  --> e3 : ∀ (i j : ℕ), XH i j = (D (X i)) (F j);  e4 : ∀ (i j : ℕ), XS i j = (ov (L (X i))) (L (F j))
  --> e5 : ∀ (i j : ℕ), FF i j = (S (F i)) (F j)
  obtain ⟨P, hP⟩ : ∃ P : Orb →ₗ[ℝ] Co, ∀ u, P u = ∑ p ∈ range m, ov u (L (F (o + p))) • F (o + p) :=
    ⟨∑ p ∈ range m, (ov.flip (L (F (o + p)))).smulRight (F (o + p)), by simp⟩
  have PP (u v) : ov (L (P u)) v = ∑ p ∈ range m, ov (f (o + p)) u * ov (f (o + p)) v := by simp [hP, e1, ov_comm u]
  have k (i j) : ∑ p ∈ range m, XS i (o + p) * (1 / δ * (2 * XH j (o + p) - FF j (o + p) - FF (o + p) j + ∑ q ∈ range m, XS j (o + q) * FF (o + p) (o + q)) - XS j (o + p)) =
      1 / δ * (2 * D.flip (P (L (X i))) (X j) - S.flip (P (L (X i))) (F j) - S (P (L (X i))) (F j) + S (P (L (X i))) (P (L (X j)))) - ov (L (P (L (X i)))) (L (X j)) := by
    rw [hP (L (X i)), map_sum L]; simp only [map_smul L, bl]
    simp only [mul_sum _ _ (2 : ℝ), mul_sum _ _ (1 / δ), ← sum_sub_distrib, ← sum_add_distrib]; congr! 1
    --> a✝ : x✝ ∈ range m  ⊢ (long)
    simp only [hP, br, e3, e4, e5, LinearMap.flip_apply, ov_comm (L (F _)) (L (X _))]; ring
  simp only [k]
  --> ⊢ … - quad n (fun i j => … + (1 / δ * (2 * (D.flip (P (L (X i)))) (X j) - (S.flip (P (L (X i)))) (F j) - (S (P (L (X i)))) (F j) + (S (P (L (X i)))) (P (L (X j)))) - (ov (L (P (L (X i))))) (L (X j)))) y ≤ …
  simp only [quad_add, quad_sub, quad_mul, e2, e3, e4, e5, quad_B, LC_map]
  --> ⊢ … - ((A ((LC n X) y)) ((LC n X) y) + 1 / δ * ((S ((LC n F) y)) ((LC n F) y) - 2 * (D ((LC n X) y)) ((LC n F) y)) + 2 * (ov (L ((LC n X) y))) (L ((LC n F) y)) + (1 / δ * (2 * (D.flip (P (L ((LC n X) y)))) ((LC n X) y) - (S.flip (P (L ((LC n X) y)))) ((LC n F) y) - (S (P (L ((LC n X) y)))) ((LC n F) y) + (S (P (L ((LC n X) y)))) (P (L ((LC n X) y)))) - (ov (L (P (L ((LC n X) y))))) (L ((LC n X) y)))) ≤ …
  rw [← bl, ← LC_eq, funext e1, LC_map]; simp only [← e1]
  --> ⊢ 2 * (ov (L ((LC n F) y))) u - … ≤ ((F1 hV) u) u + ∑ x ∈ range m, (ov (f (o + x))) u ^ 2
  generalize LC n X y = x; generalize LC n F y = g
  --> x g : Co
  --> ⊢ 2 * (ov (L g)) u - ((A x) x + 1 / δ * ((S g) g - 2 * (D x) g) + 2 * (ov (L x)) (L g) + (1 / δ * (2 * (D.flip (P (L x))) x - (S.flip (P (L x))) g - (S (P (L x))) g + (S (P (L x))) (P (L x))) - (ov (L (P (L x)))) (L x))) ≤ …
  have b := base (u - L x)
  --> b : δ * (ov (u - L x)) (u - L x) ≤ ((F1 hV) (u - L x)) (u - L x) + ∑ j ∈ range m, (ov (f (o + j))) (u - L x) ^ 2
  have d := c x (g - P (L x)) (u - L x)
  --> d : 2 * |((F1 hV) (L x)) (u - L x) - (ov (L (g - P (L x)))) (u - L x)| + -1 * ((F1 hV) (L x)) (L x) ≤ δ * (ov (u - L x)) (u - L x) + (A x) x + 1 / δ * ((S (g - P (L x))) (g - P (L x)) - 2 * (D x) (g - P (L x)))
  have a := neg_abs_le (F1 hV (L x) (u - L x) - ov (L (g - P (L x))) (u - L x))
  --> a : -|((F1 hV) (L x)) (u - L x) - (ov (L (g - P (L x)))) (u - L x)| ≤ ((F1 hV) (L x)) (u - L x) - (ov (L (g - P (L x)))) (u - L x)
  generalize |F1 hV (L x) (u - L x) - ov (L (g - P (L x))) (u - L x)| = z at a d
  --> z : ℝ;  a : -z ≤ ((F1 hV) (L x)) (u - L x) - (ov (L (g - P (L x)))) (u - L x)
  --> d : 2 * z + -1 * ((F1 hV) (L x)) (L x) ≤ …
  have s : ov (L (P u)) (L x) = ov (L (P (L x))) u := by simp only [PP, mul_comm]
  simp only [sq, ← PP] at b ⊢
  --> b : δ * (ov (u - L x)) (u - L x) ≤ ((F1 hV) (u - L x)) (u - L x) + (ov (L (P (u - L x)))) (u - L x)
  --> ⊢ … ≤ ((F1 hV) u) u + (ov (L (P u))) u
  simp only [map_sub, LinearMap.sub_apply, LinearMap.flip_apply, F1_comm hV u (L x), s] at a b d ⊢
  --> a : -z ≤ ((F1 hV) (L x)) u - ((F1 hV) (L x)) (L x) - ((ov (L g)) u - (ov (L (P (L x)))) u - ((ov (L g)) (L x) - (ov (L (P (L x)))) (L x)))
  --> b : δ * ((ov u) u - (ov (L x)) u - ((ov u) (L x) - (ov (L x)) (L x))) ≤ ((F1 hV) u) u - ((F1 hV) (L x)) u - (((F1 hV) (L x)) u - ((F1 hV) (L x)) (L x)) + ((ov (L (P u))) u - (ov (L (P (L x)))) u - ((ov (L (P (L x)))) u - (ov (L (P (L x)))) (L x)))
  --> d : 2 * z + -1 * ((F1 hV) (L x)) (L x) ≤ δ * ((ov u) u - (ov (L x)) u - ((ov u) (L x) - (ov (L x)) (L x))) + (A x) x + 1 / δ * ((S g) g - (S (P (L x))) g - ((S g) (P (L x)) - (S (P (L x))) (P (L x))) - 2 * ((D x) g - (D x) (P (L x))))
  --> ⊢ 2 * (ov (L g)) u - (… + (1 / δ * (2 * (D x) (P (L x)) - (S g) (P (L x)) - (S (P (L x))) g + (S (P (L x))) (P (L x))) - (ov (L (P (L x)))) (L x))) ≤ ((F1 hV) u) u + (ov (L (P u))) u
  linarith [ov_comm (L x) (L g)]
theorem dual {n} {G m : ℕ → ℕ → ℝ} (sy : ∀ i j, G i j = G j i) (pd : psd n fun i j => G i j - if i = j then tiny else 0)
    (h : psd n fun i j => if j ≤ i then (if i = j then 1 else 2 : ℕ) * (G i j - ∑ k ∈ range n, G i k * ∑ l ∈ range n, m k l * G j l) else 0)
    (sm : ∀ i j, m i j = m j i) (z : ℕ → ℝ) : ∃ y : ℕ → ℝ, quad n m z ≤ 2 * ∑ i ∈ range n, y i * z i - quad n G y := by
  let ext (y : Fin n → ℝ) (i : ℕ) : ℝ := if h : i < n then y ⟨i, h⟩ else 0
  let A : Matrix (Fin n) (Fin n) ℝ := .of fun i j => G i j
  have mv (y i) (h : i < n) : ∑ j ∈ range n, ext y j * G j i = A.mulVecLin y ⟨i, h⟩ := by
    simp [Finset.sum_range, ext, A, Matrix.mulVec, dotProduct, sy i, mul_comm]
  have qq (y) : quad n G y = ∑ i ∈ range n, y i * ∑ j ∈ range n, y j * G j i := by
    simp only [quad, mul_sum]; congr! 2; rw [sy]; /-> a✝¹ : x✝¹ ∈ range n;  a✝ : x✝ ∈ range n  ⊢ y x✝¹ * G x✝ x✝¹ * y x✝ = y x✝¹ * (y x✝ * G x✝ x✝¹) -/ ring
  have : Function.Injective A.mulVecLin := (injective_iff_map_eq_zero _).2 fun y hy => by
    --> y : Fin n → ℝ;  hy : A.mulVecLin y = 0  ⊢ y = 0
    have := quad_le pd (ext y)
    --> this : quad n (fun i j => if i = j then tiny else 0) (ext y) ≤ quad n G (ext y)
    rw [quad_diagonal, qq, sum_eq_zero (f := fun i => ext y i * _) fun i hi => by rw [mv y i (mem_range.1 hi), hy]; simp] at this
    --> this : ∑ i ∈ range n, tiny * ext y i ^ 2 ≤ 0
    ext i
    --> i : Fin n  ⊢ y i = 0 i
    have := (sum_eq_zero_iff_of_nonneg fun i _ => mul_nonneg tiny_pos.le (sq_nonneg (ext y i))).1
      (this.antisymm (sum_nonneg fun i _ => mul_nonneg tiny_pos.le (sq_nonneg _))) i (mem_range.2 i.2)
    --> this : tiny * ext y ↑i ^ 2 = 0
    simpa [ext, tiny_pos.ne'] using this
  obtain ⟨y0, hy⟩ := LinearMap.injective_iff_surjective.1 this fun i => z i
  --> y0 : Fin n → ℝ;  hy : A.mulVecLin y0 = fun i => z ↑i
  have e (i) (hi : i ∈ range n) : ∑ j ∈ range n, ext y0 j * G j i = z i := by rw [mv y0 i (mem_range.1 hi), hy]
  generalize ext y0 = y at e
  --> y : ℕ → ℝ;  e : ∀ i ∈ range n, ∑ j ∈ range n, y j * G j i = z i
  refine ⟨y, ?_⟩
  --> ⊢ quad n m z ≤ 2 * ∑ i ∈ range n, y i * z i - quad n G y
  have a : quad n G y = ∑ i ∈ range n, y i * z i := by rw [qq]; /-> ⊢ ∑ i ∈ range n, y i * ∑ j ∈ range n, y j * G j i = ∑ i ∈ range n, y i * z i -/ exact sum_congr rfl fun i hi => by rw [e i hi]
  have b : quad n m z = quad n m fun i => ∑ j ∈ range n, y j * G j i :=
    sum_congr rfl fun i hi => sum_congr rfl fun j hj => by simp only [e i hi, e j hj]
  rw [quad_conj, ← quad] at b
  --> b : quad n m z = quad n (fun a b => ∑ i ∈ range n, ∑ j ∈ range n, G a i * m i j * G b j) y
  have s2 (i j) : ∑ k ∈ range n, ∑ l ∈ range n, G i k * m k l * G j l = ∑ k ∈ range n, ∑ l ∈ range n, G j k * m k l * G i l := by
    rw [sum_comm]; congr! 2; rw [sm]; /-> a✝¹ : x✝¹ ∈ range n;  a✝ : x✝ ∈ range n  ⊢ G i x✝ * m x✝¹ x✝ * G j x✝¹ = G j x✝¹ * m x✝¹ x✝ * G i x✝ -/ ring
  have c := quad_le (A := fun i j => ∑ k ∈ range n, ∑ l ∈ range n, G i k * m k l * G j l) (B := G)
    (psd_congr (psd_mul one_half_pos.le (psd_add h (psd_transpose h))) fun i _ j _ => by
      --> i : ℕ;  x✝¹ : i < n;  j : ℕ;  x✝ : j < n
      --> ⊢ 1 / 2 * ((if j ≤ i then ↑(if i = j then 1 else 2) * (G i j - ∑ k ∈ range n, G i k * ∑ l ∈ range n, m k l * G j l) else 0) + if i ≤ j then ↑(if j = i then 1 else 2) * (G j i - ∑ k ∈ range n, G j k * ∑ l ∈ range n, m k l * G i l) else 0) = G i j - ∑ k ∈ range n, ∑ l ∈ range n, G i k * m k l * G j l
      simp only [mul_sum, ← mul_assoc, s2 j i, sy j i]
      --> ⊢ 1 / 2 * ((if j ≤ i then ↑(if i = j then 1 else 2) * (G i j - ∑ x ∈ range n, ∑ x_1 ∈ range n, G i x * m x x_1 * G j x_1) else 0) + if i ≤ j then ↑(if j = i then 1 else 2) * (G i j - …) else 0) = G i j - ∑ k ∈ range n, ∑ l ∈ range n, G i k * m k l * G j l
      rcases lt_trichotomy i j with k | rfl | k
      --> k : i < j
      · simp [k.le, k.ne', k.not_ge]
      --> ⊢ 1 / 2 * ((if i ≤ i then ↑(if i = i then 1 else 2) * (G i i - ∑ x ∈ range n, ∑ x_1 ∈ range n, G i x * m x x_1 * G i x_1) else 0) + if i ≤ i then ↑(if i = i then 1 else 2) * (G i i - ∑ k ∈ range n, ∑ l ∈ range n, G i k * m k l * G i l) else 0) = G i i - ∑ k ∈ range n, ∑ l ∈ range n, G i k * m k l * G i l
      · simp; /-> ⊢ 2⁻¹ * (G i i - … + …) = … -/ ring
      --> k : j < i
      · simp [k.le, k.ne', k.not_ge]) y
  --> c : quad n (fun i j => ∑ k ∈ range n, ∑ l ∈ range n, G i k * m k l * G j l) y ≤ quad n G y
  linarith
theorem quad_sym (n A y) : quad n (fun i j => 1 / 2 * (A i j + A j i)) y = quad n A y := by
  rw [quad_mul, quad_add, quad_transpose (A := A)]; /-> ⊢ 1 / 2 * (quad n A y + quad n A y) = quad n A y -/ ring
theorem GV_app (n m c g) (a : ℕ → ℕ) (c' g') (a' : ℕ → ℕ) (x) : GV (n + m) (fun e => if e < n then c e else c' (e - n)) (fun e => if e < n then g e else g' (e - n))
    (fun e => cen (if e < n then a e else a' (e - n))) x = GV n c g (fun e => cen (a e)) x + GV m c' g' (fun e => cen (a' e)) x := by
  simp only [GV, sum_range_add]; congr 1
  --> ⊢ ∑ x_1 ∈ range n, (if x_1 < n then c x_1 else c' (x_1 - n)) * Real.exp ((-if x_1 < n then g x_1 else g' (x_1 - n)) * ‖x - pt (cen (if x_1 < n then a x_1 else a' (x_1 - n)))‖ ^ 2) = ∑ x_1 ∈ range n, c x_1 * Real.exp (-g x_1 * ‖x - pt (cen (a x_1))‖ ^ 2)
  · exact sum_congr rfl fun i h => by simp [mem_range.1 h]
  --> ⊢ ∑ x_1 ∈ range m, (if n + x_1 < n then c (n + x_1) else c' (n + x_1 - n)) * Real.exp ((-if n + x_1 < n then g (n + x_1) else g' (n + x_1 - n)) * ‖x - pt (cen (if n + x_1 < n then a (n + x_1) else a' (n + x_1 - n)))‖ ^ 2) = ∑ x_1 ∈ range m, c' x_1 * Real.exp (-g' x_1 * ‖x - pt (cen (a' x_1))‖ ^ 2)
  · simp
def RT (n : ℕ) (c g : ℕ → ℝ) (C : ℕ → ℕ → ℝ) (a b L t u v : ℕ) : ℝ :=
  let nu e := (ex a + ex b) * g e / (ex a + ex b + g e)
  let X k e := PC a b k - C e k
  if t + u + v ≤ L then (if t + u + v ≤ L then ∑ e ∈ range n, (if t + u ≤ L then
    WT (c e) (ex a + ex b + g e) (nu e) (X 0 e) (X 1 e) (X 2 e) * gd t (nu e) (X 0 e) * gd u (nu e) (X 1 e) else 0) * gd v (nu e) (X 2 e) else 0)
  else RR n c g C a b t u v
theorem RT_eq (n c g C a b L) : RT n c g C a b L = RR n c g C a b := by
  ext t u v; by_cases h : t + u + v ≤ L
  --> t u v : ℕ;  h : t + u + v ≤ L  ⊢ RT n c g C a b L t u v = RR n c g C a b t u v
  · simp only [RT, h, show t + u ≤ L by omega, if_true]; /-> ⊢ ∑ x ∈ range n, WT (c x) (ex a + ex b + g x) ((ex a + ex b) * g x / (ex a + ex b + g x)) (PC a b 0 - C x 0) (PC a b 1 - C x 1) (PC a b 2 - C x 2) * gd t ((ex a + ex b) * g x / (ex a + ex b + g x)) (PC a b 0 - C x 0) * gd u ((ex a + ex b) * g x / (ex a + ex b + g x)) (PC a b 1 - C x 1) * gd v ((ex a + ex b) * g x / (ex a + ex b + g x)) (PC a b 2 - C x 2) = RR n c g C a b t u v -/ rfl
  --> t u v : ℕ;  h : ¬t + u + v ≤ L  ⊢ RT n c g C a b L t u v = RR n c g C a b t u v
  · simp only [RT, h, if_false]
end Y
end
end

-- Module Point
def Point.Facts : Prop :=
  (∀ «w» : ℕ, «w» < (4 : ℕ) → (∀ «l» : ℕ, «l» < (6 : ℕ) → (((Numerics.«rm» «w» «l» (0 : ℕ)) = (0 : ℝ)) ∧ (((0 : ℝ) ≤ (Numerics.«ry» «w» «l» (Numerics.«rn» «w» «l»))) ∧ (((0 : ℝ) ≤ (min (Numerics.«klow» «w» (1 : ℝ) (Numerics.«rm» «w» «l» (Numerics.«rn» «w» «l»)) (0 : ℝ) (0 : ℕ)) (Numerics.«klow» «w» (1 : ℝ) (Numerics.«rm» «w» «l» (Numerics.«rn» «w» «l»)) (0 : ℝ) (1 : ℕ)))) ∧ (∀ «i» : ℕ, «i» < (Numerics.«rn» «w» «l») → (((Numerics.«rm» «w» «l» «i») = (Numerics.«rm» «w» «l» («i» + (1 : ℕ)))) ∨ (((Numerics.«rm» «w» «l» «i») < (Numerics.«rm» «w» «l» («i» + (1 : ℕ)))) ∧ ((0 : ℝ) ≤ (Numerics.«ric» «w» «l» «i»)))))))))) ∧
  (∀ «w» : ℕ, «w» < (4 : ℕ) → (((Numerics.«nodes» «w» (5 : ℕ)) = (0 : ℕ)) ∧ ((∑ «l» ∈ Finset.range (5 : ℕ), ((((2 : ℕ) * «l») + (1 : ℕ)) * (Numerics.«nodes» «w» «l»))) ≤ (Numerics.«nP» «w»)))) ∧
  True
section
noncomputable section
namespace Y
open Finset QM Numerics

structure Cell (a b r : ℝ) : Prop where
  nn : 0 ≤ a
  pos : 0 < r
  lo : a ≤ r
  hi : a < b → r ≤ b
def tt (a b r : ℝ) : ℝ := if a < b then (r ^ 2 - a ^ 2) / (b ^ 2 - a ^ 2) else 0
def Low (a b r : ℝ) (l : ℕ → ℝ) (x : ℝ) : Prop := (1 - tt a b r) * l 0 + tt a b r * l 1 ≤ x
variable {a b r x y : ℝ} {l m : ℕ → ℝ}
theorem Cell.t01 (h : Cell a b r) : 0 ≤ tt a b r ∧ 0 ≤ 1 - tt a b r := by
  unfold tt; split_ifs with k
  --> k : a < b  ⊢ 0 ≤ (r ^ 2 - a ^ 2) / (b ^ 2 - a ^ 2) ∧ 0 ≤ 1 - (r ^ 2 - a ^ 2) / (b ^ 2 - a ^ 2)
  · obtain ⟨_, _, _, hi⟩ := h; have := hi k
    --> nn✝ : 0 ≤ a;  pos✝ : 0 < r;  lo✝ : a ≤ r;  hi : a < b → r ≤ b;  this : r ≤ b
    exact ⟨div_nonneg (by nlinarith) (by nlinarith), sub_nonneg.2 (div_le_one_of_le₀ (by nlinarith) (by nlinarith))⟩
  --> k : ¬a < b  ⊢ 0 ≤ 0 ∧ 0 ≤ 1 - 0
  simp
theorem Cell.sq (h : Cell a b r) (k : a < b) : r ^ 2 = a ^ 2 + tt a b r * (b ^ 2 - a ^ 2) := by
  rw [tt, if_pos k, div_mul_cancel₀ _ (by nlinarith [h.nn])]; /-> ⊢ r ^ 2 = a ^ 2 + (r ^ 2 - a ^ 2) -/ ring
theorem Low.add (h : Low a b r l x) (k : Low a b r m y) : Low a b r (fun z => l z + m z) (x + y) := by
  unfold Low at *; /-> h : (1 - tt a b r) * l 0 + tt a b r * l 1 ≤ x;  k : (1 - tt a b r) * m 0 + tt a b r * m 1 ≤ y  ⊢ (1 - tt a b r) * (fun z => l z + m z) 0 + tt a b r * (fun z => l z + m z) 1 ≤ x + y -/ linarith
theorem Low.mul (h : Low a b r l x) {c : ℝ} (k : 0 ≤ c) : Low a b r (fun z => c * l z) (c * x) := by
  unfold Low at *; /-> h : (1 - tt a b r) * l 0 + tt a b r * l 1 ≤ x  ⊢ (1 - tt a b r) * (fun z => c * l z) 0 + tt a b r * (fun z => c * l z) 1 ≤ c * x -/ nlinarith
theorem Low.const (c : ℝ) : Low a b r (fun _ => c) c := by unfold Low; /-> ⊢ (1 - tt a b r) * (fun x => c) 0 + tt a b r * (fun x => c) 1 ≤ c -/ linarith
theorem Low.sum (n) {l : ℕ → ℕ → ℝ} {x : ℕ → ℝ} (h : ∀ t, Low a b r (l t) (x t)) :
    Low a b r (fun z => ∑ t ∈ range n, l t z) (∑ t ∈ range n, x t) := by
  simp only [Low, mul_sum, ← sum_add_distrib]; /-> ⊢ ∑ x ∈ range n, ((1 - tt a b r) * l x 0 + tt a b r * l x 1) ≤ ∑ t ∈ range n, x t -/ exact sum_le_sum fun t _ => h t
theorem Low.min (h : Low a b r l x) (c : Cell a b r) : min (l 0) (l 1) ≤ x := by
  unfold Low at h; /-> h : (1 - tt a b r) * l 0 + tt a b r * l 1 ≤ x -/ nlinarith [c.t01.1, c.t01.2, min_le_left (l 0) (l 1), min_le_right (l 0) (l 1)]
theorem Low.nn (h : Low a b r l x) (c : Cell a b r) (k : ∀ z < 2, 0 ≤ l z) : 0 ≤ x :=
  (le_min (k 0 (by omega)) (k 1 (by omega))).trans (h.min c)
theorem Low.prod (h : Low a b r l x) (g : Low a b r m y) (c : Cell a b r) (k : ∀ z < 2, 0 < l z ∧ 1 ≤ l z * m z) (f u : ℝ) :
    2 * (f * u) - x * (f * f) ≤ y * u ^ 2 := by
  have := (((h.mul (mul_self_nonneg f)).add (g.mul (sq_nonneg u))).add (.const (-2 * (f * u)))).nn c fun z hz => by
    --> z : ℕ;  hz : z < 2  ⊢ 0 ≤ f * f * l z + u ^ 2 * m z + -2 * (f * u)
    obtain ⟨p, q⟩ := k z hz
    --> p : 0 < l z;  q : 1 ≤ l z * m z
    refine nonneg_of_mul_nonneg_right ?_ p
    --> ⊢ 0 ≤ l z * (f * f * l z + u ^ 2 * m z + -2 * (f * u))
    nlinarith [sq_nonneg (l z * f - u), sq_nonneg u]
  --> this : 0 ≤ f * f * x + u ^ 2 * y + -2 * (f * u)
  linarith
theorem Cell.chord (h : Cell a b r) (k : a < b) {f fa fb d : ℝ} (ha : f + d * (a ^ 2 - r ^ 2) ≤ fa) (hb : f + d * (b ^ 2 - r ^ 2) ≤ fb) :
    f ≤ (1 - tt a b r) * fa + tt a b r * fb := by
  rw [h.sq k] at ha hb
  --> ha : f + d * (a ^ 2 - (a ^ 2 + tt a b r * (b ^ 2 - a ^ 2))) ≤ fa
  --> hb : f + d * (b ^ 2 - (a ^ 2 + tt a b r * (b ^ 2 - a ^ 2))) ≤ fb
  linarith [mul_le_mul_of_nonneg_left ha h.t01.2, mul_le_mul_of_nonneg_left hb h.t01.1]
theorem gtan (g a r : ℝ) : Real.exp (-g * a ^ 2) + -g * Real.exp (-g * a ^ 2) * (r ^ 2 - a ^ 2) ≤ Real.exp (-g * r ^ 2) := by
  rw [show -g * r ^ 2 = -g * a ^ 2 + -g * (r ^ 2 - a ^ 2) by ring, Real.exp_add]
  --> ⊢ … ≤ Real.exp (-g * a ^ 2) * Real.exp (-g * (r ^ 2 - a ^ 2))
  linarith [mul_le_mul_of_nonneg_left (Real.add_one_le_exp (-g * (r ^ 2 - a ^ 2))) (Real.exp_nonneg (-g * a ^ 2))]
theorem Cell.g (h : Cell a b r) (c : ℝ) {g : ℝ} (hg : 0 ≤ g) : Low a b r (glow c g a b) (c * Real.exp (-g * r ^ 2)) := by
  by_cases k : a < b
  --> k : a < b
  · simp only [Low, glow, k, if_true, one_ne_zero, if_false]; split_ifs with p
    --> p : 0 ≤ c
    --> ⊢ (1 - tt a b r) * (c * Real.exp (-g * a ^ 2)) + tt a b r * (c * Real.exp (-g * a ^ 2) * (1 - g * (b ^ 2 - a ^ 2))) ≤ c * Real.exp (-g * r ^ 2)
    · have := mul_le_mul_of_nonneg_left (gtan g a r) p
      --> this : c * (Real.exp (-g * a ^ 2) + -g * Real.exp (-g * a ^ 2) * (r ^ 2 - a ^ 2)) ≤ c * Real.exp (-g * r ^ 2)
      refine le_trans (le_of_eq ?_) this; rw [h.sq k]; /-> ⊢ … = c * (Real.exp (-g * a ^ 2) + -g * Real.exp (-g * a ^ 2) * (a ^ 2 + tt a b r * (b ^ 2 - a ^ 2) - a ^ 2)) -/ ring
    --> p : ¬0 ≤ c
    --> ⊢ (1 - tt a b r) * (c * Real.exp (-g * a ^ 2)) + tt a b r * (c * Real.exp (-g * b ^ 2)) ≤ c * Real.exp (-g * r ^ 2)
    · linarith [mul_le_mul_of_nonpos_left (h.chord k (gtan g r a) (gtan g r b)) (le_of_not_ge p)]
  --> k : ¬a < b
  simp only [Low, glow, tt, k, if_false, sub_zero, one_mul, zero_mul, add_zero]; split_ifs with p
  --> p : g = 0  ⊢ c ≤ c * Real.exp (-g * r ^ 2)
  · simp [p]
  --> p : ¬g = 0  ⊢ min 0 (c * Real.exp (-g * a ^ 2)) ≤ c * Real.exp (-g * r ^ 2)
  rcases le_total 0 c with q | q
  --> q : 0 ≤ c
  · exact min_le_of_left_le (by positivity)
  --> q : c ≤ 0
  · refine min_le_of_right_le (mul_le_mul_of_nonpos_left (Real.exp_le_exp.2 ?_) q)
    --> ⊢ -g * r ^ 2 ≤ -g * a ^ 2
    nlinarith [pow_le_pow_left₀ h.nn h.lo 2]
theorem Cell.k (h : Cell a b r) (w c) : Low a b r (klow w c a b) (c * Kn w r) := by
  simp only [Kn, gs, mul_sum, ← mul_assoc]; /-> ⊢ Low a b r (klow w c a b) (∑ x ∈ range (kn w), c * kco w x * Real.exp (-kex w x * r ^ 2)) -/ exact .sum _ fun t => h.g _ (kex_nn w t)
theorem yuk_pos (h : 0 < r) : 0 < yuk r := by unfold yuk; /-> ⊢ 0 < Real.exp (-0.13 * r) / r -/ positivity
theorem yuk_anti (h : 0 < a) (k : a ≤ r) : yuk r ≤ yuk a :=
  div_le_div₀ (Real.exp_nonneg _) (Real.exp_le_exp.2 (by linarith)) h k
theorem yuk_le (h : 0 ≤ r) : |yuk r| ≤ 1 / r := by
  unfold yuk; rw [abs_of_nonneg (by positivity)]; gcongr; rw [Real.exp_le_one_iff]; linarith
theorem ytan (ha : 0 < a) (hr : 0 < r) : yuk a + -yuk a * ((0.13 + 1 / a) / (2 * a)) * (r ^ 2 - a ^ 2) ≤ yuk r := by
  have e : yuk r = yuk a * Real.exp (-0.13 * r - -0.13 * a - Real.log (r / a)) := by
    rw [Real.exp_sub, Real.exp_sub, Real.exp_log (by positivity)]; unfold yuk; /-> ⊢ Real.exp (-0.13 * r) / r = Real.exp (-0.13 * a) / a * (Real.exp (-0.13 * r) / Real.exp (-0.13 * a) / (r / a)) -/ field_simp
  have l := Real.log_le_sub_one_of_pos (div_pos hr ha)
  --> l : Real.log (r / a) ≤ r / a - 1
  have q : (0.13 + 1 / a) / (2 * a) * (r ^ 2 - a ^ 2) = 0.13 * (r - a) + (r / a - 1) + (0.13 + 1 / a) / (2 * a) * (r - a) ^ 2 := by
    generalize (0.13 : ℝ) = z; field_simp; /-> z : ℝ  ⊢ (z * a + 1) * (r ^ 2 - a ^ 2) = (z * a + 1) * (r - a) * (a * 2 + (r - a)) -/ ring
  have p : 0 ≤ (0.13 + 1 / a) / (2 * a) * (r - a) ^ 2 := by positivity
  rw [e]; refine le_trans (le_of_eq (by ring)) (mul_le_mul_of_nonneg_left (?_ : 1 - (0.13 + 1 / a) / (2 * a) * (r ^ 2 - a ^ 2) ≤ _) (yuk_pos ha).le)
  --> ⊢ 1 - (0.13 + 1 / a) / (2 * a) * (r ^ 2 - a ^ 2) ≤ Real.exp (-0.13 * r - -0.13 * a - Real.log (r / a))
  refine le_trans ?_ (Real.add_one_le_exp _); /-> ⊢ 1 - (0.13 + 1 / a) / (2 * a) * (r ^ 2 - a ^ 2) ≤ -0.13 * r - -0.13 * a - Real.log (r / a) + 1 -/ linarith
theorem yk_eq : yk = yuk := rfl
theorem Cell.yp (h : Cell a b r) : Low a b r (ypos a b) (yuk r) := by
  simp only [Low, ypos, yk_eq, if_true, one_ne_zero, if_false]; split_ifs with k z
  --> k : a < b;  z : a = 0  ⊢ (1 - tt a b r) * yuk b + tt a b r * yuk b ≤ yuk r
  · linarith [yuk_anti h.pos (h.hi k)]
  --> k : a < b;  z : ¬a = 0
  --> ⊢ (1 - tt a b r) * yuk a + tt a b r * (yuk a + -yuk a * ((0.13 + 1 / a) / (2 * a)) * (b ^ 2 - a ^ 2)) ≤ yuk r
  · refine le_trans (le_of_eq ?_) (ytan (h.nn.lt_of_ne' z) h.pos); rw [h.sq k]; /-> ⊢ … = yuk a + -yuk a * ((0.13 + 1 / a) / (2 * a)) * (a ^ 2 + tt a b r * (b ^ 2 - a ^ 2) - a ^ 2) -/ ring
  --> k : ¬a < b  ⊢ (1 - tt a b r) * 0 + tt a b r * 0 ≤ yuk r
  · linarith [yuk_pos h.pos]
theorem Cell.yn (h : Cell a b r) {e : ℝ} (he : 0 < e) : Low a b r (yneg e a b) (e * (1 / r ^ 2) - yuk r) := by
  have hr := h.pos
  --> hr : 0 < r
  have y := (le_abs_self _).trans (yuk_le hr.le)
  --> y : yuk r ≤ 1 / r
  simp only [Low, yneg, yk_eq, if_true, one_ne_zero, if_false]; split_ifs with z k k
  --> z : a = 0;  k : a < b ∧ b ≤ e  ⊢ (1 - tt a b r) * 0 + tt a b r * 0 ≤ e * (1 / r ^ 2) - yuk r
  · have : 1 / r ≤ e * (1 / r ^ 2) := by field_simp; /-> ⊢ r ≤ e -/ exact (h.hi k.1).trans k.2
    linarith
  --> z : a = 0;  k : ¬(a < b ∧ b ≤ e)
  --> ⊢ (1 - tt a b r) * (-1 / (4 * e)) + tt a b r * (-1 / (4 * e)) ≤ e * (1 / r ^ 2) - yuk r
  · have : -1 / (4 * e) ≤ e * (1 / r ^ 2) - 1 / r := by field_simp; /-> ⊢ -r ^ 2 ≤ 4 * e * (e - r) -/ nlinarith [sq_nonneg (r - 2 * e)]
    linarith
  --> z : ¬a = 0;  k : a < b
  --> ⊢ (1 - tt a b r) * (e / a ^ 2 - yuk a) + tt a b r * (e / a ^ 2 - e / a ^ 4 * (b ^ 2 - a ^ 2) - yuk b) ≤ e * (1 / r ^ 2) - yuk r
  · have ha := h.nn.lt_of_ne' z
    --> ha : 0 < a
    have c := h.chord k (ytan hr ha) (ytan hr (ha.trans k))
    --> c : yuk r ≤ (1 - tt a b r) * yuk a + tt a b r * yuk b
    have : e / a ^ 2 - e / a ^ 4 * (r ^ 2 - a ^ 2) ≤ e * (1 / r ^ 2) := by field_simp; /-> ⊢ r ^ 2 * (a ^ 2 - (r ^ 2 - a ^ 2)) ≤ a ^ 4 -/ nlinarith [sq_nonneg (r ^ 2 - a ^ 2)]
    nth_rw 1 [h.sq k] at this; /-> this : e / a ^ 2 - e / a ^ 4 * (a ^ 2 + tt a b r * (b ^ 2 - a ^ 2) - a ^ 2) ≤ e * (1 / r ^ 2) -/ linarith
  --> z : ¬a = 0;  k : ¬a < b  ⊢ (1 - tt a b r) * -yuk a + tt a b r * -yuk a ≤ e * (1 / r ^ 2) - yuk r
  · have : 0 ≤ e * (1 / r ^ 2) := by positivity
    linarith [yuk_anti (h.nn.lt_of_ne' z) h.lo]
theorem cover (w) (h : 0 < r) : ∃ i < meshn w + 1, Cell (mesh w i) (mesh w (i + 1)) r := by
  have nn (i) : 0 ≤ mesh w i := by unfold mesh; /-> ⊢ 0 ≤ if i = 0 ∨ meshn w < i then 0 else |meshO w + meshA w * (Real.exp (meshH w * ↑i) - 1)| -/ positivity
  by_contra! k
  --> k : ∀ i < meshn w + 1, ¬Cell (mesh w i) (mesh w (i + 1)) r  ⊢ False
  have : ∀ i ≤ meshn w, mesh w i ≤ r := by
    intro i; induction i with
    --> ⊢ 0 ≤ meshn w → mesh w 0 ≤ r
    | zero => simp [mesh, h.le]
    --> i : ℕ;  ih : i ≤ meshn w → mesh w i ≤ r  ⊢ i + 1 ≤ meshn w → mesh w (i + 1) ≤ r
    | succ i ih => intro hi; by_contra! c; /-> hi : i + 1 ≤ meshn w;  c : r < mesh w (i + 1)  ⊢ False -/ exact k i (by omega) ⟨nn _, h, ih (by omega), fun _ => c.le⟩
  refine k (meshn w) (by omega) ⟨nn _, h, this _ le_rfl, fun c => ?_⟩
  --> c : mesh w (meshn w) < mesh w (meshn w + 1)  ⊢ r ≤ mesh w (meshn w + 1)
  rw [show mesh w (meshn w + 1) = 0 by simp [mesh]] at c; /-> c : mesh w (meshn w) < 0 -/ linarith [nn (meshn w)]

@[fun_prop] theorem cont_Kn (w) : Continuous (Kn w) := by unfold Kn gs; /-> ⊢ Continuous fun r => ∑ t ∈ range (kn w), kco w t * Real.exp (-kex w t * r ^ 2) -/ fun_prop
theorem radial (F : Point.Facts) {w l : ℕ} (hw : w < 4) (hl : l < 6) {R : ℝ → ℝ} (hR : Test R)
    (z : ∀ i < rn w l, rm w l i = rm w l (i + 1) → R (rm w l i) = 0) : 0 ≤ radialEnergy 1 (Kn w) l R := by
  obtain ⟨f0, f1, f2, f3⟩ := F.1 w hw l hl
  --> f0 : rm w l 0 = 0;  f1 : 0 ≤ ry w l (rn w l)
  --> f2 : 0 ≤ min (klow w 1 (rm w l (rn w l)) 0 0) (klow w 1 (rm w l (rn w l)) 0 1)
  --> f3 : ∀ i < rn w l, rm w l i = rm w l (i + 1) ∨ rm w l i < rm w l (i + 1) ∧ 0 ≤ ric w l i
  have c1 := hR.smooth.continuous
  --> c1 : Continuous R
  have c2 := hR.smooth.continuous_deriv (by simp)
  --> c2 : Continuous (deriv R)
  let D (r : ℝ) := 1 * ((r ^ 2 * deriv R r ^ 2 + l * (l + 1) * R r ^ 2) / 2) + r ^ 2 * Kn w r * R r ^ 2
  have cD : Continuous D := by fun_prop
  have iD : Integrable D := cD.integrable_of_hasCompactSupport (.intro hR.compact fun x hx => by
    --> x : ℝ;  hx : x ∉ tsupport R  ⊢ D x = 0
    simp [D, image_eq_zero_of_notMem_tsupport hx, deriv_of_notMem_tsupport hx])
  have : ∀ i ≤ rn w l, 0 ≤ rm w l i ∧ rm w l i * ry w l i * R (rm w l i) ^ 2 / 2 ≤ ∫ r in 0..rm w l i, D r := by
    intro i; induction i with
    --> ⊢ 0 ≤ rn w l → 0 ≤ rm w l 0 ∧ rm w l 0 * ry w l 0 * R (rm w l 0) ^ 2 / 2 ≤ ∫ (r : ℝ) in 0..rm w l 0, D r
    | zero => simp [f0]
    | succ i ih =>
      --> i : ℕ
      --> ih : i ≤ rn w l → 0 ≤ rm w l i ∧ rm w l i * ry w l i * R (rm w l i) ^ 2 / 2 ≤ ∫ (r : ℝ) in 0..rm w l i, D r
      --> ⊢ i + 1 ≤ rn w l → 0 ≤ rm w l (i + 1) ∧ rm w l (i + 1) * ry w l (i + 1) * R (rm w l (i + 1)) ^ 2 / 2 ≤ ∫ (r : ℝ) in 0..rm w l (i + 1), D r
      intro hi; obtain ⟨nn, ih⟩ := ih (by omega)
      --> hi : i + 1 ≤ rn w l;  nn : 0 ≤ rm w l i
      --> ih : rm w l i * ry w l i * R (rm w l i) ^ 2 / 2 ≤ ∫ (r : ℝ) in 0..rm w l i, D r
      rcases f3 i hi with e | ⟨lt, k⟩
      --> e : rm w l i = rm w l (i + 1)
      · rw [← e]; /-> ⊢ 0 ≤ rm w l i ∧ rm w l i * ry w l (i + 1) * R (rm w l i) ^ 2 / 2 ≤ ∫ (r : ℝ) in 0..rm w l i, D r -/ exact ⟨nn, by simpa [z i hi e] using ih⟩
      --> lt : rm w l i < rm w l (i + 1);  k : 0 ≤ ric w l i
      simp only [ric] at k
      generalize rm w l i = a at nn ih lt k; generalize rm w l (i + 1) = b at lt k ⊢
      --> a : ℝ;  nn : 0 ≤ a;  ih : a * ry w l i * R a ^ 2 / 2 ≤ ∫ (r : ℝ) in 0..a, D r;  b : ℝ;  lt : a < b
      --> k : 0 ≤ ↑l * (↑l + 1) + 2 * min (a ^ 2 * min (klow w 1 a b 0) (klow w 1 a b 1)) (b ^ 2 * min (klow w 1 a b 0) (klow w 1 a b 1)) - max (ry w l i + a * ((ry w l (i + 1) - ry w l i) / (b - a)) + ry w l i ^ 2) (ry w l (i + 1) + b * ((ry w l (i + 1) - ry w l i) / (b - a)) + ry w l (i + 1) ^ 2)
      --> ⊢ 0 ≤ b ∧ b * ry w l (i + 1) * R b ^ 2 / 2 ≤ ∫ (r : ℝ) in 0..b, D r
      generalize ry w l i = p at ih k; generalize ry w l (i + 1) = q at k ⊢
      --> p : ℝ;  ih : a * p * R a ^ 2 / 2 ≤ ∫ (r : ℝ) in 0..a, D r;  q : ℝ
      --> k : 0 ≤ … - max (p + a * ((q - p) / (b - a)) + p ^ 2) (q + b * ((q - p) / (b - a)) + q ^ 2)
      --> ⊢ 0 ≤ b ∧ b * q * R b ^ 2 / 2 ≤ ∫ (r : ℝ) in 0..b, D r
      have eq : q = p + (q - p) / (b - a) * (b - a) := by rw [div_mul_cancel₀ _ (by linarith)]; /-> ⊢ q = p + (q - p) -/ ring
      generalize (q - p) / (b - a) = s at k eq
      --> s : ℝ;  k : 0 ≤ … - max (p + a * s + p ^ 2) (q + b * s + q ^ 2);  eq : q = p + s * (b - a)
      refine ⟨by linarith, ?_⟩
      --> ⊢ b * q * R b ^ 2 / 2 ≤ ∫ (r : ℝ) in 0..b, D r
      rw [← intervalIntegral.integral_add_adjacent_intervals (b := a) iD.intervalIntegrable iD.intervalIntegrable]
      --> ⊢ b * q * R b ^ 2 / 2 ≤ (∫ (x : ℝ) in 0..a, D x) + ∫ (x : ℝ) in a..b, D x
      have := intervalIntegral.sub_le_integral_of_hasDeriv_right_of_le (g := fun r => r * (p + s * (r - a)) * R r ^ 2 / 2) lt.le
        (by fun_prop) (fun r _ => ((((hasDerivAt_id' r).fun_mul ((((hasDerivAt_id' r).sub_const a).const_mul s).const_add p)).fun_mul
          ((hR.smooth.differentiable (by simp) r).hasDerivAt.fun_pow 2)).div_const 2).hasDerivWithinAt) iD.integrableOn fun r ⟨ra, rb⟩ => by
        --> r : ℝ;  x✝ : r ∈ Set.Ioo a b;  ra : a < r;  rb : r < b
        --> ⊢ ((1 * (p + s * (r - a)) + r * (s * 1)) * R r ^ 2 + r * (p + s * (r - a)) * (↑2 * R r ^ (2 - 1) * deriv R r)) / 2 ≤ D r
        have c : Cell a b r := ⟨nn, by linarith, ra.le, fun _ => rb.le⟩
        have hv := (c.k w 1).min c
        --> hv : min (klow w 1 a b 0) (klow w 1 a b 1) ≤ 1 * Kn w r
        generalize min (klow w 1 a b 0) (klow w 1 a b 1) = v at hv k
        --> v : ℝ;  hv : v ≤ 1 * Kn w r
        --> k : 0 ≤ ↑l * (↑l + 1) + 2 * min (a ^ 2 * v) (b ^ 2 * v) - max (p + a * s + p ^ 2) (q + b * s + q ^ 2)
        have m1 : min (a ^ 2 * v) (b ^ 2 * v) ≤ r ^ 2 * v := by
          rcases le_total 0 v with h | h
          --> h : 0 ≤ v
          · exact min_le_of_left_le (by gcongr)
          --> h : v ≤ 0
          · exact min_le_of_right_le (mul_le_mul_of_nonpos_right (pow_le_pow_left₀ c.pos.le rb.le 2) h)
        have m2 := le_max_left (p + a * s + p ^ 2) (q + b * s + q ^ 2)
        --> m2 : p + a * s + p ^ 2 ≤ max (p + a * s + p ^ 2) (q + b * s + q ^ 2)
        have m3 := le_max_right (p + a * s + p ^ 2) (q + b * s + q ^ 2)
        --> m3 : q + b * s + q ^ 2 ≤ max (p + a * s + p ^ 2) (q + b * s + q ^ 2)
        generalize max (p + a * s + p ^ 2) (q + b * s + q ^ 2) = m at k m2 m3
        --> m : ℝ;  k : 0 ≤ ↑l * (↑l + 1) + 2 * min (a ^ 2 * v) (b ^ 2 * v) - m;  m2 : p + a * s + p ^ 2 ≤ m
        --> m3 : q + b * s + q ^ 2 ≤ m
        subst eq
        --> m3 : p + s * (b - a) + b * s + (p + s * (b - a)) ^ 2 ≤ m
        have u := (sub_pos.2 ra).le; have u' := (sub_pos.2 rb).le
        --> u : 0 ≤ r - a;  u' : 0 ≤ b - r
        have m4 : p + s * (r - a) + r * s + (p + s * (r - a)) ^ 2 ≤ m := le_of_mul_le_mul_left (by
          --> ⊢ (b - a) * (p + s * (r - a) + r * s + (p + s * (r - a)) ^ 2) ≤ (b - a) * m
          linarith [mul_le_mul_of_nonneg_left m2 u', mul_le_mul_of_nonneg_left m3 u, mul_nonneg (mul_nonneg (mul_nonneg u u') (sub_pos.2 lt).le) (sq_nonneg s)]) (sub_pos.2 lt)
        have m5 : p + s * (r - a) + r * s + (p + s * (r - a)) ^ 2 ≤ l * (l + 1) + 2 * (r ^ 2 * Kn w r) := by
          linarith [mul_le_mul_of_nonneg_left hv (sq_nonneg r)]
        simp only [D, Nat.cast_ofNat, Nat.add_one_sub_one]
        --> ⊢ (… + r * (p + s * (r - a)) * (2 * R r ^ 1 * deriv R r)) / 2 ≤ 1 * ((r ^ 2 * deriv R r ^ 2 + ↑l * (↑l + 1) * R r ^ 2) / 2) + r ^ 2 * Kn w r * R r ^ 2
        linarith [mul_le_mul_of_nonneg_left m5 (sq_nonneg (R r)), sq_nonneg (r * deriv R r - (p + s * (r - a)) * R r)]
      --> this : b * (p + s * (b - a)) * R b ^ 2 / 2 - a * (p + s * (a - a)) * R a ^ 2 / 2 ≤ ∫ (y : ℝ) in a..b, D y
      rw [eq]; /-> ⊢ b * (p + s * (b - a)) * R b ^ 2 / 2 ≤ (∫ (x : ℝ) in 0..a, D x) + ∫ (x : ℝ) in a..b, D x -/ linarith
  obtain ⟨nn, h⟩ := this _ le_rfl
  --> nn : 0 ≤ rm w l (rn w l)
  --> h : rm w l (rn w l) * ry w l (rn w l) * R (rm w l (rn w l)) ^ 2 / 2 ≤ ∫ (r : ℝ) in 0..rm w l (rn w l), D r
  change 0 ≤ ∫ r in Set.Ioi 0, D r
  rw [← intervalIntegral.integral_interval_add_Ioi (b := rm w l (rn w l)) iD.integrableOn iD.integrableOn]
  --> ⊢ 0 ≤ (∫ (x : ℝ) in 0..rm w l (rn w l), D x) + ∫ (x : ℝ) in Set.Ioi (rm w l (rn w l)), D x ∂volume
  refine add_nonneg (le_trans (by positivity) h) (setIntegral_nonneg measurableSet_Ioi fun r (hr : _ < r) => ?_)
  --> r : ℝ;  hr : rm w l (rn w l) < r  ⊢ 0 ≤ D r
  have c : Cell _ 0 r := ⟨nn, by linarith, hr.le, fun _ => by linarith⟩
  --> c : Cell (rm w l (rn w l)) 0 r
  have := f2.trans ((c.k w 1).min c); rw [one_mul] at this
  --> this : 0 ≤ Kn w r
  simp only [D]; /-> ⊢ 0 ≤ 1 * ((r ^ 2 * deriv R r ^ 2 + ↑l * (↑l + 1) * R r ^ 2) / 2) + r ^ 2 * Kn w r * R r ^ 2 -/ positivity

def VA (w : ℕ) : Space → ℝ := GV (kn w) (kco w) (kex w) fun _ => cen w
theorem tVA (w) : Tempered (VA w) := tGV (kex_nn w) ..
open Classical in
theorem index (F : Point.Facts) {w : ℕ} (hw : w < 4) : FewBelow Trial (form₁ (VA w)) 0 (nP w) := by
  refine fewBelow_trial (tVA w).weight ?_
  --> ⊢ FewBelow Test (form₁ (VA w)) 0 (nP w)
  obtain ⟨n5, cnt⟩ := F.2.1 w hw
  --> n5 : nodes w 5 = 0;  cnt : ∑ l ∈ range 5, (2 * l + 1) * nodes w l ≤ nP w
  refine IndexLE.of_conditions (isL2Form_form₁ (tVA w).weight).test.toIsSubspace
    ((range 5).sigma fun l => Icc (-l : ℤ) l ×ˢ {i ∈ range (rn w l) | rm w l i = rm w l (i + 1)})
    (fun a f => partialWave (pt (cen w)) a.1 a.2.1 f (rm w a.1 a.2.2)) (fun a _ t f g hf hg => ?_) (le_trans (le_of_eq ?_) cnt) fun f hf z => ?_
  --> a : (_ : ℕ) × ℤ × ℕ
  --> x✝ : a ∈ (range 5).sigma fun l => Icc (-↑l) ↑l ×ˢ {i ∈ range (rn w l) | rm w l i = rm w l (i + 1)}
  --> t : ℝ;  f g : Space → ℝ;  hf : Test f;  hg : Test g
  --> ⊢ (fun f => partialWave (pt (cen w)) a.fst a.snd.1 f (rm w a.fst a.snd.2)) (t • f + g) = t * (fun f => partialWave (pt (cen w)) a.fst a.snd.1 f (rm w a.fst a.snd.2)) f + (fun f => partialWave (pt (cen w)) a.fst a.snd.1 f (rm w a.fst a.snd.2)) g
  · have := hf.smooth.continuous; have := hg.smooth.continuous
    --> this✝ : Continuous f;  this : Continuous g
    simp only [partialWave]
    --> ⊢ ∫ (ω : Space), solidHarmonic a.fst a.snd.1 ω * (t • f + g) (pt (cen w) + rm w a.fst a.snd.2 • ω) ∂solidAngle = t * ∫ (ω : Space), solidHarmonic a.fst a.snd.1 ω * f (pt (cen w) + rm w a.fst a.snd.2 • ω) ∂solidAngle + ∫ (ω : Space), solidHarmonic a.fst a.snd.1 ω * g (pt (cen w) + rm w a.fst a.snd.2 • ω) ∂solidAngle
    rw [← integral_const_mul, ← integral_add (integrable_solidAngle (by fun_prop)) (integrable_solidAngle (by fun_prop))]; congr 1; ext; simp; /-> x✝ : Space  ⊢ solidHarmonic a.fst a.snd.1 x✝ * (t * f (pt (cen w) + rm w a.fst a.snd.2 • x✝) + g (pt (cen w) + rm w a.fst a.snd.2 • x✝)) = t * (solidHarmonic a.fst a.snd.1 x✝ * f (pt (cen w) + rm w a.fst a.snd.2 • x✝)) + solidHarmonic a.fst a.snd.1 x✝ * g (pt (cen w) + rm w a.fst a.snd.2 • x✝) -/ ring
  --> ⊢ #((range 5).sigma fun l => Icc (-↑l) ↑l ×ˢ {i ∈ range (rn w l) | rm w l i = rm w l (i + 1)}) = ∑ l ∈ range 5, (2 * l + 1) * nodes w l
  · rw [card_sigma]; refine sum_congr rfl fun l _ => ?_
    --> l : ℕ;  x✝ : l ∈ range 5
    --> ⊢ #(Icc (-↑l) ↑l ×ˢ {i ∈ range (rn w l) | rm w l i = rm w l (i + 1)}) = (2 * l + 1) * nodes w l
    rw [card_product, card_filter, Int.card_Icc]; congr 1; /-> ⊢ (↑l + 1 - -↑l).toNat = 2 * l + 1 -/ omega
  --> f : Space → ℝ;  hf : Test f
  --> z : ∀ a ∈ (range 5).sigma fun l => Icc (-↑l) ↑l ×ˢ {i ∈ range (rn w l) | rm w l i = rm w l (i + 1)}, partialWave (pt (cen w)) a.fst a.snd.1 f (rm w a.fst a.snd.2) = 0
  --> ⊢ 0 ≤ form₁ (VA w) f f - 0 * ∫ (x : Space), f x ^ 2
  have := sum_radialEnergy_le (w := 1) (v := Kn w) (pt (cen w)) 5 hf (by simp) continuous_one.locallyIntegrable
    (Continuous.locallyIntegrable (by fun_prop)) measurable_one (cont_Kn w).measurable fun R hR => radial F hw (by omega) hR fun i hi e => by
      --> R : ℝ → ℝ;  hR : Test R;  i : ℕ;  hi : i < rn w 5;  e : rm w 5 i = rm w 5 (i + 1)  ⊢ R (rm w 5 i) = 0
      simpa [e] using sum_eq_zero_iff.1 n5 i (mem_range.2 hi)
  --> this : ∑ l ∈ range 5, ∑ m ∈ Icc (-↑l) ↑l, radialEnergy 1 (Kn w) l (partialWave (pt (cen w)) l m f) ≤ ∫ (x : Space), 1 ‖x - pt (cen w)‖ * (gradSq f x / 2) + Kn w ‖x - pt (cen w)‖ * f x ^ 2
  refine le_trans (sum_nonneg fun l hl => sum_nonneg fun m hm => radial F hw (by simp at hl; omega) (test_partialWave hf ..)
    fun i hi e => z ⟨l, m, i⟩ (mem_sigma.2 ⟨hl, mem_product.2 ⟨hm, mem_filter.2 ⟨mem_range.2 hi, e⟩⟩⟩)) (this.trans_eq ?_)
  --> ⊢ ∫ (x : Space), 1 ‖x - pt (cen w)‖ * (gradSq f x / 2) + Kn w ‖x - pt (cen w)‖ * f x ^ 2 = …
  simp only [zero_mul, sub_zero, form₁, gradSq, Pi.one_apply, one_mul, sum_div, ← sq]; /-> ⊢ ∫ (x : Space), ∑ i, pd (unit i) f x ^ 2 / 2 + Kn w ‖x - pt (cen w)‖ * f x ^ 2 = ∫ (x : Space), ∑ x_1, pd (unit x_1) f x ^ 2 / 2 + VA w x * f x ^ 2 -/ rfl
end Y
end
end

-- Module One
def One.Facts : Prop :=
  (∀ «i» : ℕ, «i» < Numerics.«lM» → ((0 : ℝ) < (Numerics.«lW» «i» «i»))) ∧
  (((0 : ℝ) < (Numerics.«dP»)) ∧ (((0 : ℝ) < (Numerics.«dM»)) ∧ (∀ «b» : ℕ, «b» < (4 : ℕ) → ((0 : ℝ) < (Numerics.«lam» «b»))))) ∧
  ((∀ «i» : ℕ, «i» < Numerics.«a0n» → (((Numerics.«a0own» «i») < … (the rest restates the numerics in Lean)
section
noncomputable section
namespace Y
open Finset QM Numerics

def lao : ℕ → Orb := sp loc loi lov prim
def lmo : ℕ → Orb := sp lmc lmi lmv lao
def lφ : ℕ → Orb := sp (fun _ => lM) (fun _ t => t) lU lmo
theorem lon (h : ∀ i < lM, 0 < lW i i) : ON lM lφ :=
  gsON lmo lS4 lC lW lU (fun p q => by
    --> ⊢ lS4 p q = (ov (lmo p)) (lmo q)
    simp only [lmo, spl]; simp only [spr]; simp only [lao, spl]; simp only [spr, ← OVc_eq]; rfl) (fun i j => by rw [lW]) (fun i p => by rw [lU]) h
theorem of_ite {c : Prop} [Decidable c] (h : (if c then 0 else 1) = (0 : ℕ)) : c := by simpa using h
def a0f : ℕ → Orb := sp a0fc a0fi a0fv fun i => prim (a0code i)
def a1f : ℕ → Orb := sp a1fc a1fi a1fv fun i => prim (a1code i)
def a2f : ℕ → Orb := sp a2fc a2fi a2fv fun i => prim (a2code i)
def a3f : ℕ → Orb := sp a3fc a3fi a3fv fun i => prim (a3code i)
def hf : ℕ → Orb := sp hfc hfi hfv fun i => prim (hcode i)
theorem a0vg_nn (e) : 0 ≤ a0vg e := kex_nn ..

theorem a0tV : Tempered (GV a0vn a0vc a0vg a0vC) := tGV a0vg_nn ..
theorem a0chunk (a b i0 ni j0 nj) (h : a0bad a b i0 ni j0 nj = 0) (i j) (h1 : i0 ≤ i) (h2 : i < i0 + ni) (h3 : j0 ≤ j) (h4 : j < j0 + nj) :
    let I l0 l1 l2 m0 m1 m2 := HS a l0 l1 l2 b m0 m1 m2 (RT a0vn a0vc a0vg a0vC a b (sL a + sL b + 2))
    let J l0 l1 l2 m0 m1 m2 := HS a l0 l1 l2 b m0 m1 m2 (RT (trN a0vn) a0wc a0wg a0wC a b (sL a + sL b))
    |H2f I J a b (cl (a0code i) 0) (cl (a0code i) 1) (cl (a0code i) 2) (cl (a0code j) 0) (cl (a0code j) 1) (cl (a0code j) 2) - a0d2 i j| ≤ epsH * (a0w i * a0w j) ∧
    |H1f I a b (cl (a0code i) 0) (cl (a0code i) 1) (cl (a0code i) 2) (cl (a0code j) 0) (cl (a0code j) 1) (cl (a0code j) 2) - a0d1 i j| ≤ min (epsH * (a0w i * a0sc j)) (epsH * (a0w j * a0sc i)) := by
  obtain ⟨i, rfl⟩ := Nat.exists_eq_add_of_le h1
  --> h1 : i0 ≤ i0 + i;  h2 : i0 + i < i0 + ni  ⊢ (long)
  obtain ⟨j, rfl⟩ := Nat.exists_eq_add_of_le h3
  --> h3 : j0 ≤ j0 + j;  h4 : j0 + j < j0 + nj  ⊢ (long)
  unfold a0bad at h
  exact of_ite (sum_eq_zero_iff.1 (sum_eq_zero_iff.1 h i (mem_range.2 (by omega))) j (mem_range.2 (by omega)))
theorem a0inst (F : (∀ i < a0n, a0own i < a0nsh ∧ a0st (a0own i) ≤ i ∧ i < a0st (a0own i) + a0ct (a0own i) ∧ a0sid (a0own i) = a0code i / 512) ∧
    ∀ a < a0nsh, ∀ b < a + 1, a0bad (a0sid a) (a0sid b) (a0st a) (a0ct a) (a0st b) (a0ct b) = 0) (hδ : 0 < a0de) :
    Inst a0tV a0de (1) a0f a0XX a0XH a0XS a0FF := by
  have k (i) (hi : i < a0n) (j) (hj : j < a0n) (le : a0own j ≤ a0own i) :
      |ov (hp a0tV (a0code i)) (hp a0tV (a0code j)) - a0d2 i j| ≤ epsH * (a0w i * a0w j) ∧
      |ov (prim (a0code i)) (hp a0tV (a0code j)) - a0d1 i j| ≤ min (epsH * (a0w i * a0sc j)) (epsH * (a0w j * a0sc i)) := by
    obtain ⟨a1, a2, a3, a4⟩ := F.1 i hi
    --> a1 : a0own i < a0nsh;  a2 : a0st (a0own i) ≤ i;  a3 : i < a0st (a0own i) + a0ct (a0own i)
    --> a4 : a0sid (a0own i) = a0code i / 512
    obtain ⟨b1, b2, b3, b4⟩ := F.1 j hj
    --> b1 : a0own j < a0nsh;  b2 : a0st (a0own j) ≤ j;  b3 : j < a0st (a0own j) + a0ct (a0own j)
    --> b4 : a0sid (a0own j) = a0code j / 512
    have := a0chunk _ _ _ _ _ _ (F.2 _ a1 (a0own j) (by omega)) i j a2 a3 b2 b3
    simp only [a4, b4, RT_eq] at this
    rwa [H1_eq a0tV fun _ _ _ _ _ _ => pot_eq a0vg_nn .., H2_eq a0tV (fun _ _ _ _ _ _ => pot_eq a0vg_nn ..)] at this
    --> ⊢ ∀ (l0 l1 l2 m0 m1 m2 : ℕ), HS (a0code i / 512) l0 l1 l2 (a0code j / 512) m0 m1 m2 (RR (trN a0vn) a0wc a0wg a0wC (a0code i / 512) (a0code j / 512)) = ∫ (x : Space), GV a0vn a0vc a0vg a0vC x * GV a0vn a0vc a0vg a0vC x * (fn (gp (a0code i / 512) l0 l1 l2) x * fn (gp (a0code j / 512) m0 m1 m2) x)
    intros; rw [pot_eq (g := a0wg) fun e => add_nonneg (a0vg_nn _) (a0vg_nn _)]; congr! 3
    --> x✝ : Space  ⊢ GV (trN a0vn) a0wc a0wg a0wC x✝ = GV a0vn a0vc a0vg a0vC x✝ * GV a0vn a0vc a0vg a0vC x✝
    exact GV_sq a0vg_nn a0vn a0vc a0va _
  have c := core a0tV (n := a0n) (ε := epsH) (sg := 1) (c := a0code) (d1 := a0d1) (d2 := a0d2) (w := a0w) (s := a0sc)
    (by unfold epsH; positivity) hδ (by simp) fun i hi j hj => by
      --> i : ℕ;  hi : i < a0n;  j : ℕ;  hj : j < a0n
      --> ⊢ |(ov (hp a0tV (a0code i))) (hp a0tV (a0code j)) - a0d2 i j| ≤ epsH * (a0w i * a0w j) ∧ |(ov (hp a0tV (a0code i))) (prim (a0code j)) - a0d1 i j| ≤ epsH * (a0w i * a0sc j)
      rcases le_total (a0own j) (a0own i) with h | h
      --> h : a0own j ≤ a0own i
      · rw [← hp_eq _ _ (prim _), F1_comm, hp_eq, ov_comm _ (prim _)]
        --> ⊢ … ∧ |(ov (prim (a0code i))) (hp a0tV (a0code j)) - a0d1 i j| ≤ epsH * (a0w i * a0sc j)
        exact (k i hi j hj h).imp id (·.trans (min_le_left _ _))
      --> h : a0own i ≤ a0own j
      · rw [ov_comm, ov_comm _ (prim _), show a0d1 i j = a0d1 j i by simp only [a0d1, max_comm, min_comm, mul_comm],
          show a0d2 i j = a0d2 j i by simp only [a0d2, max_comm, min_comm, mul_comm], mul_comm (a0w i) (a0w j)]
        --> ⊢ |(ov (hp a0tV (a0code j))) (hp a0tV (a0code i)) - a0d2 j i| ≤ epsH * (a0w j * a0w i) ∧ |(ov (prim (a0code j))) (hp a0tV (a0code i)) - a0d1 j i| ≤ epsH * (a0w i * a0sc j)
        exact (k j hj i hi h).imp id (·.trans (min_le_right _ _))
  --> c : Core a0tV a0de 1 (LC a0n fun i => prim (a0code i)) (MB a0n fun i j => 1 / a0de * a0d2 i j + 1 * a0d1 i j + epsH * ↑a0n * (2 * (1 / a0de) + 2) * if i = j then a0w i ^ 2 + a0de * a0sc i ^ 2 else 0) (MB a0n a0d1) (MB a0n fun i j => OVc (a0code i) (a0code j) + epsH * ↑a0n * if i = j then a0sc i ^ 2 else 0)
  refine ⟨_, _, _, _, c, sp a0cc a0ci a0cv (sp a0bc a0bi a0bv (sp a0ac a0ai a0av un)), sp a0fc a0fi a0fv un, ?_, ?_, ?_, ?_, ?_⟩
  --> ⊢ ∀ (i : ℕ), a0f i = (LC a0n fun i => prim (a0code i)) (sp a0fc a0fi a0fv un i)
  · intro i; /-> i : ℕ -/ simp only [a0f, sp, map_sum, map_smul, a0n, a0fi, LC_un]
  --> ⊢ ∀ (i j : ℕ), a0XX i j = ((MB a0n fun i j => 1 / a0de * a0d2 i j + 1 * a0d1 i j + epsH * ↑a0n * (2 * (1 / a0de) + 2) * if i = j then a0w i ^ 2 + a0de * a0sc i ^ 2 else 0) (sp a0cc a0ci a0cv (sp a0bc a0bi a0bv (sp a0ac a0ai a0av un)) i)) (sp a0cc a0ci a0cv (sp a0bc a0bi a0bv (sp a0ac a0ai a0av un)) j)
  · intro i j; rw [spl]; simp only [spr _ a0cc]; simp only [spl _ a0bc]; simp only [spr _ a0bc]; simp only [spl]; simp only [spr, a0n, a0ai, MB_un]; /-> i j : ℕ  ⊢ (long) -/ rfl
  --> ⊢ ∀ (i j : ℕ), a0XH i j = ((MB a0n a0d1) (sp a0cc a0ci a0cv (sp a0bc a0bi a0bv (sp a0ac a0ai a0av un)) i)) (sp a0fc a0fi a0fv un j)
  · intro i j; simp only [spl]; simp only [spr, a0n, a0ai, a0fi, MB_un]; /-> i j : ℕ  ⊢ a0XH i j = ∑ x ∈ range (a0cc i), a0cv i x * ∑ x_1 ∈ range (a0bc (a0ci i x)), a0bv (a0ci i x) x_1 * ∑ x_2 ∈ range (a0ac (a0bi (a0ci i x) x_1)), a0av (a0bi (a0ci i x) x_1) x_2 * ∑ x_3 ∈ range (a0fc j), a0fv j x_3 * a0d1 (min (a0ar (a0bi (a0ci i x) x_1) x_2) a0n0) (min (a0fr j x_3) a0n0) -/ rfl
  --> ⊢ ∀ (i j : ℕ), a0XS i j = (ov ((LC a0n fun i => prim (a0code i)) (sp a0cc a0ci a0cv (sp a0bc a0bi a0bv (sp a0ac a0ai a0av un)) i))) ((LC a0n fun i => prim (a0code i)) (sp a0fc a0fi a0fv un j))
  · intro i j; simp only [map_sp (LC _ _)]; simp only [spl]; simp only [spr, a0n, a0ai, a0fi, LC_un, ← OVc_eq]; /-> i j : ℕ  ⊢ a0XS i j = ∑ x ∈ range (a0cc i), a0cv i x * ∑ x_1 ∈ range (a0bc (a0ci i x)), a0bv (a0ci i x) x_1 * ∑ x_2 ∈ range (a0ac (a0bi (a0ci i x) x_1)), a0av (a0bi (a0ci i x) x_1) x_2 * ∑ x_3 ∈ range (a0fc j), a0fv j x_3 * OVc (a0code (min (a0ar (a0bi (a0ci i x) x_1) x_2) a0n0)) (a0code (min (a0fr j x_3) a0n0)) -/ rfl
  --> ⊢ ∀ (i j : ℕ), a0FF i j = ((MB a0n fun i j => OVc (a0code i) (a0code j) + epsH * ↑a0n * if i = j then a0sc i ^ 2 else 0) (sp a0fc a0fi a0fv un i)) (sp a0fc a0fi a0fv un j)
  · intro i j; simp only [spl]; simp only [spr, a0n, a0fi, MB_un]; /-> i j : ℕ  ⊢ a0FF i j = ∑ x ∈ range (a0fc i), a0fv i x * ∑ x_1 ∈ range (a0fc j), a0fv j x_1 * (OVc (a0code (min (a0fr i x) a0n0)) (a0code (min (a0fr j x_1) a0n0)) + epsH * ↑(a0n0 + 1) * if min (a0fr i x) a0n0 = min (a0fr j x_1) a0n0 then a0sc (min (a0fr i x) a0n0) ^ 2 else 0) -/ rfl
theorem a0pos (P : Point.Facts) (F : One.Facts) (u : Orb) :
    0 ≤ lam 0 * (form₁ (VA 0) (fn u) (fn u) + dP * ov u u) + ∑ j ∈ range (nP 0), ov (hf (oP + (pof 0 + j))) u ^ 2 := by
  refine (atom (a0inst F.2.2.1 F.2.1.1) (F.2.1.2.2 0 (by omega)) (index P (show 0 < 4 by omega)) F.2.2.2.1.2 u).trans_eq ?_
  --> ⊢ lam 0 * (((F1 a0tV) u) u + a0de * (ov u) u) + ∑ j ∈ range (nP 0), (ov (a0f j)) u ^ 2 = …
  refine congrArg₂ (· + ·) rfl (sum_congr rfl fun j hj => ?_)
  --> j : ℕ;  hj : j ∈ range (nP 0)  ⊢ (ov (a0f j)) u ^ 2 = (ov (hf (oP + (pof 0 + j)))) u ^ 2
  rw [show a0f j = hf (oP + (pof 0 + j)) from sum_congr rfl fun t ht =>
    congrArg (a0fv j t • prim ·) (F.2.2.2.1.1 j (mem_range.1 hj) t (mem_range.1 ht))]

-- Left out here: 9 repetitive declarations (a1vg_nn, a1tV, a1chunk, …, a2inst).
theorem a2pos (P : Point.Facts) (F : One.Facts) (u : Orb) :
    0 ≤ lam 2 * (form₁ (VA 2) (fn u) (fn u) + dP * ov u u) + ∑ j ∈ range (nP 2), ov (hf (oP + (pof 2 + j))) u ^ 2 := by
  refine (atom (a2inst F.2.2.2.2.2.2.1 F.2.1.1) (F.2.1.2.2 2 (by omega)) (index P (show 2 < 4 by omega)) F.2.2.2.2.2.2.2.1.2 u).trans_eq ?_
  --> ⊢ lam 2 * (((F1 a2tV) u) u + a2de * (ov u) u) + ∑ j ∈ range (nP 2), (ov (a2f j)) u ^ 2 = …
  refine congrArg₂ (· + ·) rfl (sum_congr rfl fun j hj => ?_)
  --> j : ℕ;  hj : j ∈ range (nP 2)  ⊢ (ov (a2f j)) u ^ 2 = (ov (hf (oP + (pof 2 + j)))) u ^ 2
  rw [show a2f j = hf (oP + (pof 2 + j)) from sum_congr rfl fun t ht =>
    congrArg (a2fv j t • prim ·) (F.2.2.2.2.2.2.2.1.1 j (mem_range.1 hj) t (mem_range.1 ht))]
theorem a3vg_nn (e) : 0 ≤ a3vg e := kex_nn ..

theorem a3tV : Tempered (GV a3vn a3vc a3vg a3vC) := tGV a3vg_nn ..
theorem a3chunk (a b i0 ni j0 nj) (h : a3bad a b i0 ni j0 nj = 0) (i j) (h1 : i0 ≤ i) (h2 : i < i0 + ni) (h3 : j0 ≤ j) (h4 : j < j0 + nj) :
    let I l0 l1 l2 m0 m1 m2 := HS a l0 l1 l2 b m0 m1 m2 (RT a3vn a3vc a3vg a3vC a b (sL a + sL b + 2))
    let J l0 l1 l2 m0 m1 m2 := HS a l0 l1 l2 b m0 m1 m2 (RT (trN a3vn) a3wc a3wg a3wC a b (sL a + sL b))
    |H2f I J a b (cl (a3code i) 0) (cl (a3code i) 1) (cl (a3code i) 2) (cl (a3code j) 0) (cl (a3code j) 1) (cl (a3code j) 2) - a3d2 i j| ≤ epsH * (a3w i * a3w j) ∧
    |H1f I a b (cl (a3code i) 0) (cl (a3code i) 1) (cl (a3code i) 2) (cl (a3code j) 0) (cl (a3code j) 1) (cl (a3code j) 2) - a3d1 i j| ≤ min (epsH * (a3w i * a3sc j)) (epsH * (a3w j * a3sc i)) := …  -- left out, as it's much like another proof
theorem a3inst (F : (∀ i < a3n, a3own i < a3nsh ∧ a3st (a3own i) ≤ i ∧ i < a3st (a3own i) + a3ct (a3own i) ∧ a3sid (a3own i) = a3code i / 512) ∧
    ∀ a < a3nsh, ∀ b < a + 1, a3bad (a3sid a) (a3sid b) (a3st a) (a3ct a) (a3st b) (a3ct b) = 0) (hδ : 0 < a3de) :
    Inst a3tV a3de (1) a3f a3XX a3XH a3XS a3FF := …  -- left out, as it's much like another proof
theorem a3pos (P : Point.Facts) (F : One.Facts) (u : Orb) :
    0 ≤ lam 3 * (form₁ (VA 3) (fn u) (fn u) + dP * ov u u) + ∑ j ∈ range (nP 3), ov (hf (oP + (pof 3 + j))) u ^ 2 := …  -- left out, as it's much like another proof
theorem hvg_nn (e) : 0 ≤ hvg e := by unfold hvg; /-> ⊢ 0 ≤ if e < kn 0 then kex 0 e else if e - kn 0 < kn 1 then kex 1 (e - kn 0) else if e - kn 0 - kn 1 < kn 2 then kex 2 (e - kn 0 - kn 1) else if e - kn 0 - kn 1 - kn 2 < kn 3 then kex 3 (e - kn 0 - kn 1 - kn 2) else 0 -/ split_ifs <;> simp [kex_nn]

theorem htV : Tempered (GV hvn hvc hvg hvC) := tGV hvg_nn ..
theorem hchunk (a b i0 ni j0 nj) (h : hbad a b i0 ni j0 nj = 0) (i j) (h1 : i0 ≤ i) (h2 : i < i0 + ni) (h3 : j0 ≤ j) (h4 : j < j0 + nj) :
    let I l0 l1 l2 m0 m1 m2 := HS a l0 l1 l2 b m0 m1 m2 (RT hvn hvc hvg hvC a b (sL a + sL b + 2))
    let J l0 l1 l2 m0 m1 m2 := HS a l0 l1 l2 b m0 m1 m2 (RT (trN hvn) hwc hwg hwC a b (sL a + sL b))
    |H2f I J a b (cl (hcode i) 0) (cl (hcode i) 1) (cl (hcode i) 2) (cl (hcode j) 0) (cl (hcode j) 1) (cl (hcode j) 2) - hd2 i j| ≤ epsH * (hw i * hw j) ∧
    |H1f I a b (cl (hcode i) 0) (cl (hcode i) 1) (cl (hcode i) 2) (cl (hcode j) 0) (cl (hcode j) 1) (cl (hcode j) 2) - hd1 i j| ≤ min (epsH * (hw i * hsc j)) (epsH * (hw j * hsc i)) := by
  obtain ⟨i, rfl⟩ := Nat.exists_eq_add_of_le h1
  --> h1 : i0 ≤ i0 + i;  h2 : i0 + i < i0 + ni  ⊢ (long)
  obtain ⟨j, rfl⟩ := Nat.exists_eq_add_of_le h3
  --> h3 : j0 ≤ j0 + j;  h4 : j0 + j < j0 + nj  ⊢ (long)
  unfold hbad at h
  exact of_ite (sum_eq_zero_iff.1 (sum_eq_zero_iff.1 h i (mem_range.2 (by omega))) j (mem_range.2 (by omega)))
theorem hinst (F : (∀ i < hn, hown i < hnsh ∧ hst (hown i) ≤ i ∧ i < hst (hown i) + hct (hown i) ∧ hsid (hown i) = hcode i / 512) ∧
    ∀ a < hnsh, ∀ b < a + 1, hbad (hsid a) (hsid b) (hst a) (hct a) (hst b) (hct b) = 0) (hδ : 0 < hde) :
    Inst htV hde (-1) hf hXX hXH hXS hFF := by
  have k (i) (hi : i < hn) (j) (hj : j < hn) (le : hown j ≤ hown i) :
      |ov (hp htV (hcode i)) (hp htV (hcode j)) - hd2 i j| ≤ epsH * (hw i * hw j) ∧
      |ov (prim (hcode i)) (hp htV (hcode j)) - hd1 i j| ≤ min (epsH * (hw i * hsc j)) (epsH * (hw j * hsc i)) := by
    obtain ⟨a1, a2, a3, a4⟩ := F.1 i hi
    --> a1 : hown i < hnsh;  a2 : hst (hown i) ≤ i;  a3 : i < hst (hown i) + hct (hown i)
    --> a4 : hsid (hown i) = hcode i / 512
    obtain ⟨b1, b2, b3, b4⟩ := F.1 j hj
    --> b1 : hown j < hnsh;  b2 : hst (hown j) ≤ j;  b3 : j < hst (hown j) + hct (hown j)
    --> b4 : hsid (hown j) = hcode j / 512
    have := hchunk _ _ _ _ _ _ (F.2 _ a1 (hown j) (by omega)) i j a2 a3 b2 b3
    simp only [a4, b4, RT_eq] at this
    rwa [H1_eq htV fun _ _ _ _ _ _ => pot_eq hvg_nn .., H2_eq htV (fun _ _ _ _ _ _ => pot_eq hvg_nn ..)] at this
    --> ⊢ ∀ (l0 l1 l2 m0 m1 m2 : ℕ), HS (hcode i / 512) l0 l1 l2 (hcode j / 512) m0 m1 m2 (RR (trN hvn) hwc hwg hwC (hcode i / 512) (hcode j / 512)) = ∫ (x : Space), GV hvn hvc hvg hvC x * GV hvn hvc hvg hvC x * (fn (gp (hcode i / 512) l0 l1 l2) x * fn (gp (hcode j / 512) m0 m1 m2) x)
    intros; rw [pot_eq (g := hwg) fun e => add_nonneg (hvg_nn _) (hvg_nn _)]; congr! 3
    --> x✝ : Space  ⊢ GV (trN hvn) hwc hwg hwC x✝ = GV hvn hvc hvg hvC x✝ * GV hvn hvc hvg hvC x✝
    exact GV_sq hvg_nn hvn hvc hva _
  have c := core htV (n := hn) (ε := epsH) (sg := -1) (c := hcode) (d1 := hd1) (d2 := hd2) (w := hw) (s := hsc)
    (by unfold epsH; positivity) hδ (by simp) fun i hi j hj => by
      --> i : ℕ;  hi : i < hn;  j : ℕ;  hj : j < hn
      --> ⊢ |(ov (hp htV (hcode i))) (hp htV (hcode j)) - hd2 i j| ≤ epsH * (hw i * hw j) ∧ |(ov (hp htV (hcode i))) (prim (hcode j)) - hd1 i j| ≤ epsH * (hw i * hsc j)
      rcases le_total (hown j) (hown i) with h | h
      --> h : hown j ≤ hown i
      · rw [← hp_eq _ _ (prim _), F1_comm, hp_eq, ov_comm _ (prim _)]
        --> ⊢ … ∧ |(ov (prim (hcode i))) (hp htV (hcode j)) - hd1 i j| ≤ epsH * (hw i * hsc j)
        exact (k i hi j hj h).imp id (·.trans (min_le_left _ _))
      --> h : hown i ≤ hown j
      · rw [ov_comm, ov_comm _ (prim _), show hd1 i j = hd1 j i by simp only [hd1, max_comm, min_comm, mul_comm],
          show hd2 i j = hd2 j i by simp only [hd2, max_comm, min_comm, mul_comm], mul_comm (hw i) (hw j)]
        --> ⊢ |(ov (hp htV (hcode j))) (hp htV (hcode i)) - hd2 j i| ≤ epsH * (hw j * hw i) ∧ |(ov (prim (hcode j))) (hp htV (hcode i)) - hd1 j i| ≤ epsH * (hw i * hsc j)
        exact (k j hj i hi h).imp id (·.trans (min_le_right _ _))
  --> c : Core htV hde (-1) (LC hn fun i => prim (hcode i)) (MB hn fun i j => 1 / hde * hd2 i j + -1 * hd1 i j + epsH * ↑hn * (2 * (1 / hde) + 2) * if i = j then hw i ^ 2 + hde * hsc i ^ 2 else 0) (MB hn hd1) (MB hn fun i j => OVc (hcode i) (hcode j) + epsH * ↑hn * if i = j then hsc i ^ 2 else 0)
  refine ⟨_, _, _, _, c, sp hcc hci hcv (sp hbc hbi hbv (sp hac hai hav un)), sp hfc hfi hfv un, ?_, ?_, ?_, ?_, ?_⟩
  --> ⊢ ∀ (i : ℕ), hf i = (LC hn fun i => prim (hcode i)) (sp hfc hfi hfv un i)
  · intro i; simp only [hf, sp, map_sum, map_smul, hn, hfi, LC_un]
  --> ⊢ ∀ (i j : ℕ), hXX i j = ((MB hn fun i j => 1 / hde * hd2 i j + -1 * hd1 i j + epsH * ↑hn * (2 * (1 / hde) + 2) * if i = j then hw i ^ 2 + hde * hsc i ^ 2 else 0) (sp hcc hci hcv (sp hbc hbi hbv (sp hac hai hav un)) i)) (sp hcc hci hcv (sp hbc hbi hbv (sp hac hai hav un)) j)
  · intro i j; rw [spl]; simp only [spr _ hcc]; simp only [spl _ hbc]; simp only [spr _ hbc]; simp only [spl]; simp only [spr, hn, hai, MB_un]; rfl
  --> ⊢ ∀ (i j : ℕ), hXH i j = ((MB hn hd1) (sp hcc hci hcv (sp hbc hbi hbv (sp hac hai hav un)) i)) (sp hfc hfi hfv un j)
  · intro i j; simp only [spl]; simp only [spr, hn, hai, hfi, MB_un]; /-> i j : ℕ  ⊢ hXH i j = ∑ x ∈ range (hcc i), hcv i x * ∑ x_1 ∈ range (hbc (hci i x)), hbv (hci i x) x_1 * ∑ x_2 ∈ range (hac (hbi (hci i x) x_1)), hav (hbi (hci i x) x_1) x_2 * ∑ x_3 ∈ range (hfc j), hfv j x_3 * hd1 (min (har (hbi (hci i x) x_1) x_2) hn0) (min (if j < lM then aidx x_3 else fir j x_3) hn0) -/ rfl
  --> ⊢ ∀ (i j : ℕ), hXS i j = (ov ((LC hn fun i => prim (hcode i)) (sp hcc hci hcv (sp hbc hbi hbv (sp hac hai hav un)) i))) ((LC hn fun i => prim (hcode i)) (sp hfc hfi hfv un j))
  · intro i j; simp only [map_sp (LC _ _)]; simp only [spl]; simp only [spr, hn, hai, hfi, LC_un, ← OVc_eq]; /-> i j : ℕ  ⊢ hXS i j = ∑ x ∈ range (hcc i), hcv i x * ∑ x_1 ∈ range (hbc (hci i x)), hbv (hci i x) x_1 * ∑ x_2 ∈ range (hac (hbi (hci i x) x_1)), hav (hbi (hci i x) x_1) x_2 * ∑ x_3 ∈ range (hfc j), hfv j x_3 * OVc (hcode (min (har (hbi (hci i x) x_1) x_2) hn0)) (hcode (min (if j < lM then aidx x_3 else fir j x_3) hn0)) -/ rfl
  --> ⊢ ∀ (i j : ℕ), hFF i j = ((MB hn fun i j => OVc (hcode i) (hcode j) + epsH * ↑hn * if i = j then hsc i ^ 2 else 0) (sp hfc hfi hfv un i)) (sp hfc hfi hfv un j)
  · intro i j; simp only [spl]; simp only [spr, hn, hfi, MB_un]; /-> i j : ℕ  ⊢ hFF i j = ∑ x ∈ range (hfc i), hfv i x * ∑ x_1 ∈ range (hfc j), hfv j x_1 * (OVc (hcode (min (if i < lM then aidx x else fir i x) hn0)) (hcode (min (if j < lM then aidx x_1 else fir j x_1) hn0)) + epsH * ↑(hn0 + 1) * if min (if i < lM then aidx x else fir i x) hn0 = min (if j < lM then aidx x_1 else fir j x_1) hn0 then hsc (min (if i < lM then aidx x else fir i x) hn0) ^ 2 else 0) -/ rfl

theorem hV_eq (x) : GV hvn hvc hvg hvC x = ∑ b ∈ range 4, lam b * VA b x + (dP + dM) := by
  have k (b m c g a) := GV_app (kn b) m (fun e => lam b * kco b e) (kex b) (fun _ => b) c g a x
  --> k : ∀ (b m : ℕ) (c g : ℕ → ℝ) (a : ℕ → ℕ), GV (kn b + m) (fun e => if e < kn b then lam b * kco b e else c (e - kn b)) (fun e => if e < kn b then kex b e else g (e - kn b)) (fun e => cen (if e < kn b then b else a (e - kn b))) x = GV (kn b) (fun e => lam b * kco b e) (kex b) (fun e => cen b) x + GV m c g (fun e => cen (a e)) x
  have s (b) : GV (kn b) (fun e => lam b * kco b e) (kex b) (fun _ => cen b) x = lam b * VA b x := by simp only [VA, GV, mul_sum, mul_assoc]
  --> s : ∀ (b : ℕ), GV (kn b) (fun e => lam b * kco b e) (kex b) (fun x => cen b) x = lam b * VA b x
  simp only [s] at k
  --> k : ∀ (b m : ℕ) (c g : ℕ → ℝ) (a : ℕ → ℕ), … = lam b * VA b x + GV m c g (fun e => cen (a e)) x
  have z : dP + dM = GV 1 (fun _ => dP + dM) (fun _ => 0) (fun _ => cen 0) x := by simp [GV]
  --> z : dP + dM = GV 1 (fun x => dP + dM) (fun x => 0) (fun x => cen 0) x
  rw [z]; simp only [sum_range_succ, sum_range_zero, zero_add, add_assoc]
  --> ⊢ GV hvn hvc hvg hvC x = lam 0 * VA 0 x + (lam 1 * VA 1 x + (lam 2 * VA 2 x + (lam 3 * VA 3 x + GV 1 (fun x => dP + dM) (fun x => 0) (fun x => cen 0) x)))
  rw [← k 3 _ _ _ fun _ => 0, ← k 2, ← k 1, ← k 0]; rfl
theorem iu {V : Space → ℝ} (h : Weight V) (u : Orb) : Integrable fun x => V x * fn u x ^ 2 := by
  have := tr u; generalize fn u = f at *; /-> f : Space → ℝ;  this : Trial f  ⊢ Integrable (fun x => V x * f x ^ 2) volume -/ fun_prop
theorem hF1 (u : Orb) : F1 htV u u = (∫ x, gradSq (fn u) x) / 2 + ∑ b ∈ range 4, lam b * (∫ x, VA b x * fn u x ^ 2) + (dP + dM) * ov u u := by
  rw [F1_eq, form₁_self htV.weight (tr u), ov_eq, add_assoc]; congr 1
  --> ⊢ ∫ (x : Space), GV hvn hvc hvg hvC x * fn u x ^ 2 = (∑ b ∈ range 4, …) + (dP + dM) * ∫ (x : Space), fn u x * fn u x
  simp only [hV_eq, add_mul (∑ _ ∈ _, _)]
  --> ⊢ ∫ (x : Space), (∑ b ∈ range 4, lam b * VA b x) * fn u x ^ 2 + (dP + dM) * fn u x ^ 2 = …
  rw [integral_add (iu (Tempered.sum _ fun b _ => (Tempered.const _).mul (tVA b)).weight u) (iu (Tempered.const _).weight u),
    Calculus.integral_sum_mul _ _ fun b _ => iu (tVA b).weight u, integral_const_mul]; /-> ⊢ (∑ i ∈ range 4, lam i * ∫ (x : Space), VA i x * fn u x ^ 2) + (dP + dM) * ∫ (a : Space), fn u a ^ 2 = … -/ simp only [sq]
theorem hbase (P : Point.Facts) (F : One.Facts) (u) : hde * ov u u ≤ F1 htV u u + ∑ j ∈ range (pof 4), ov (hf (oP + j)) u ^ 2 := by
  have a := a0pos P F u; have b := a1pos P F u; have c := a2pos P F u; have d := a3pos P F u
  --> a : 0 ≤ lam 0 * (form₁ (VA 0) (fn u) (fn u) + dP * (ov u) u) + ∑ j ∈ range (nP 0), (ov (hf (oP + (pof 0 + j)))) u ^ 2
  --> b : 0 ≤ lam 1 * (form₁ (VA 1) (fn u) (fn u) + dP * (ov u) u) + ∑ j ∈ range (nP 1), (ov (hf (oP + (pof 1 + j)))) u ^ 2
  --> c : 0 ≤ lam 2 * (form₁ (VA 2) (fn u) (fn u) + dP * (ov u) u) + ∑ j ∈ range (nP 2), (ov (hf (oP + (pof 2 + j)))) u ^ 2
  --> d : 0 ≤ lam 3 * (form₁ (VA 3) (fn u) (fn u) + dP * (ov u) u) + ∑ j ∈ range (nP 3), (ov (hf (oP + (pof 3 + j)))) u ^ 2
  rw [form₁_self (tVA _).weight (tr u)] at a b c d
  --> a : 0 ≤ lam 0 * (((∫ (x : Space), gradSq (fn u) x) / 2 + ∫ (x : Space), VA 0 x * fn u x ^ 2) + dP * (ov u) u) + …
  --> b : 0 ≤ lam 1 * (((∫ (x : Space), gradSq (fn u) x) / 2 + ∫ (x : Space), VA 1 x * fn u x ^ 2) + dP * (ov u) u) + …
  --> c : 0 ≤ lam 2 * (((∫ (x : Space), gradSq (fn u) x) / 2 + ∫ (x : Space), VA 2 x * fn u x ^ 2) + dP * (ov u) u) + …
  --> d : 0 ≤ lam 3 * (((∫ (x : Space), gradSq (fn u) x) / 2 + ∫ (x : Space), VA 3 x * fn u x ^ 2) + dP * (ov u) u) + …
  have s (n) (g : ℕ → ℝ) : ∑ j ∈ range (pof n), g j = ∑ b ∈ range n, ∑ j ∈ range (nP b), g (pof b + j) := by
    induction n with
    --> ⊢ ∑ j ∈ range (pof 0), g j = ∑ b ∈ range 0, ∑ j ∈ range (nP b), g (pof b + j)
    | zero => simp [pof]
    --> h : ∑ j ∈ range (pof n), g j = ∑ b ∈ range n, ∑ j ∈ range (nP b), g (pof b + j)
    --> ⊢ ∑ j ∈ range (pof (n + 1)), g j = ∑ b ∈ range (n + 1), ∑ j ∈ range (nP b), g (pof b + j)
    | succ n h => rw [sum_range_succ, ← h, ← sum_range_add, pof, sum_range_succ]; /-> ⊢ ∑ j ∈ range (∑ x ∈ range n, nP x + nP n), g j = ∑ x ∈ range (pof n + nP n), g x -/ rfl
  have l : lam 0 = 1 - lam 1 - lam 2 - lam 3 := by simp [lam]
  rw [hF1, s, hde]; simp only [sum_range_succ, sum_range_zero]; rw [l] at a ⊢; /-> a : 0 ≤ (1 - lam 1 - lam 2 - lam 3) * … + …  ⊢ (long) -/ linarith
theorem one_body (P : Point.Facts) (F : One.Facts) {m : ℕ → ℕ → ℝ} (pd : psd hnf fun i j => GG i j - if i = j then tiny else 0)
    (h : psd hnf fun i j => if j ≤ i then (if i = j then 1 else 2 : ℕ) * (GG i j - ∑ k ∈ range hnf, GG i k * ∑ l ∈ range hnf,
      (1 / 2 * (m k l + m l k) + if k = l then (if k < oP then 0 else 1) else 0) * GG j l) else 0) (u) :
    quad hnf m (fun i => ov (hf i) u) ≤ F1 htV u u := by
  obtain ⟨y, hy⟩ := dual (fun i j => by by_cases e : i = j <;> simp [GG, e, eq_comm (a := j), add_comm]) pd h
    (fun i j => by by_cases e : i = j <;> simp [e, eq_comm (a := j), add_comm]) fun i => ov (hf i) u
  --> y : ℕ → ℝ
  --> hy : (quad hnf (fun k l => 1 / 2 * (m k l + m l k) + if k = l then if k < oP then 0 else 1 else 0) fun i => (ov (hf i)) u) ≤ 2 * ∑ i ∈ range hnf, y i * (ov (hf i)) u - quad hnf GG y
  have g : _ - quad hnf GG0 y ≤ _ := goer (hinst F.2.2.2.2.2.2.2.2.2.2.1 F.2.1.2.1) (hbase P F) hnf u y
  --> g : 2 * ∑ i ∈ range hnf, y i * (ov (hf i)) u - quad hnf GG0 y ≤ ((F1 htV) u) u + ∑ j ∈ range (pof 4), (ov (hf (oP + j))) u ^ 2
  unfold GG at hy
  --> hy : … ≤ … - quad hnf (fun i j => 1 / 2 * (GG0 i j + GG0 j i) + if i = j then |greg i| else 0) y
  rw [quad_add, quad_add, quad_sym, quad_sym, quad_diagonal, quad_diagonal] at hy
  --> hy : (quad hnf m fun i => (ov (hf i)) u) + ∑ i ∈ range hnf, (if i < oP then 0 else 1) * (ov (hf i)) u ^ 2 ≤ … - (quad hnf GG0 y + ∑ i ∈ range hnf, |greg i| * y i ^ 2)
  have p : 0 ≤ ∑ i ∈ range hnf, |greg i| * y i ^ 2 := by positivity
  have e : ∑ i ∈ range hnf, (if i < oP then 0 else 1) * ov (hf i) u ^ 2 = ∑ j ∈ range (pof 4), ov (hf (oP + j)) u ^ 2 := by
    rw [hnf, sum_range_add, sum_eq_zero fun i h => by simp [mem_range.1 h]]; /-> ⊢ 0 + ∑ x ∈ range (pof 4), (if oP + x < oP then 0 else 1) * (ov (hf (oP + x))) u ^ 2 = … -/ simp
  linarith
theorem lφ_eq (i) : lφ i = ∑ t ∈ range (nap0 + 1), Cd i t • prim (acode t) := by
  have : Cd i = sp (fun _ => lM) (fun _ t => t) lU (sp lmc lmi lmv (sp loc (fun i t => min (Numerics.lor i t) nap0) lov un)) i := by
    ext p; simp only [sp, Finset.sum_apply, Pi.smul_apply]; /-> p : ℕ  ⊢ Cd i p = ∑ x ∈ range lM, lU i x • ∑ x_1 ∈ range (lmc x), lmv x x_1 • ∑ x_2 ∈ range (loc (lmi x x_1)), lov (lmi x x_1) x_2 • un (min (lor (lmi x x_1) x_2) nap0) p -/ rfl
  --> this : Cd i = sp (fun x => lM) (fun x t => t) lU (sp lmc lmi lmv (sp loc (fun i t => min (lor i t) nap0) lov un)) i
  rw [← LC_eq, this]; simp only [sp, map_sum, map_smul, LC_un]; /-> ⊢ lφ i = ∑ x ∈ range lM, lU i x • ∑ x_1 ∈ range (lmc x), lmv x x_1 • ∑ x_2 ∈ range (loc (lmi x x_1)), lov (lmi x x_1) x_2 • prim (acode (min (lor (lmi x x_1) x_2) nap0)) -/ rfl
theorem hf_act {i} (h : i < lM) : hf i = lφ i := by simp only [lφ_eq, hf, sp, hfc, hfi, hfv, h, if_true]; /-> ⊢ ∑ x ∈ range (nap0 + 1), Cd i x • prim (hcode (min (aidx x) hn0)) = ∑ t ∈ range (nap0 + 1), Cd i t • prim (acode t) -/ rfl
theorem hSf_eq (j i) : hSf j i = ov (prim (hcode i)) (hf j) := by simp only [hf, spr, ← OVc_eq]; /-> ⊢ hSf j i = ∑ x ∈ range (hfc j), hfv j x * OVc (hcode i) (hcode (hfi j x)) -/ rfl
theorem hFO_eq (i j) : hFO i j = ov (hf i) (hf j) := by nth_rw 1 [hf, spl]; simp only [← hSf_eq]; /-> ⊢ hFO i j = ∑ x ∈ range (hfc i), hfv i x * hSf j (hfi i x) -/ rfl
end Y
end
end

-- Module Link
section
noncomputable section
namespace Y
open Finset QM Fock
open Numerics (psd)
local notation "⟪" a ", " b "⟫" => inner ℝ a b
variable {N up : ℕ} {ψ : Config N → ℝ}

theorem NN_embed {ψ : Config 17 → ℝ} (hψ : Rapid ψ) : NN (embed 9 ψ) = (17 : ℝ) • embed 9 ψ := by
  have this (s) : number s (fun _ => 1) (embed 9 ψ) = (spinCount 17 9 s : ℝ) • embed 9 ψ := by
    simp [number_embed s hψ measurable_const fun _ => le_refl |(1 : ℝ)|, card_spin (show 9 ≤ 17 by omega), embed_smul hψ]
  --> this : ∀ (s : ℕ), (number s fun x => 1) (embed 9 ψ) = ↑(spinCount 17 9 s) • embed 9 ψ
  rw [NN, this, this, ← add_smul]; /-> ⊢ (↑(spinCount 17 9 0) + ↑(spinCount 17 9 1)) • embed 9 ψ = 17 • embed 9 ψ -/ norm_num [spinCount]

theorem one_lift {ψ : Config 17 → ℝ} (hP : Pauli 9 ψ) (hψ : Test ψ) {v} (hv : Weight v) (n : ℕ) (f : ℕ → Orb) (m) (ρ : ℝ)
    (h : ∀ u : Orb, Test (fn u) → ρ * ov u u + quad n m (fun i => ov (f i) u) ≤ form₁ v (fn u) (fn u)) :
    17 * ρ * (∫ x, ψ x ^ 2) + S2 n m (fun i j => g1 (embed 9 ψ) (f i) (f j)) ≤
      ∑ i, ((∫ x, gradSqOf i ψ x) / 2 + ∫ x, v (x i) * ψ x ^ 2) := by
  have k (s) := lift_spin (up := 9) (t := range n) (M := fun a b => -m a b) (f := fun a => fn (f a)) (e := ρ) s (by omega) hψ hv
    (fun a _ => (tr _).rapid) fun u hu => by
      --> s : ℕ;  u : Space → ℝ;  hu : Test u
      --> ⊢ ρ * ∫ (y : Space), u y ^ 2 ≤ form₁ v u u + ∑ a ∈ range n, ∑ b ∈ range n, -m a b * ((∫ (y : Space), fn (f a) y * u y) * ∫ (y : Space), fn (f b) y * u y)
      have := h (orb u hu.trial) hu
      --> this : (ρ * (ov (orb u ⋯)) (orb u ⋯) + quad n m fun i => (ov (f i)) (orb u ⋯)) ≤ form₁ v (fn (orb u ⋯)) (fn (orb u ⋯))
      simp only [ov_eq, fn_orb, quad, ← sq, mul_comm _ (m _ _), mul_assoc] at this
      --> this : (ρ * ∫ (x : Space), u x ^ 2) + ∑ x ∈ range n, ∑ x_1 ∈ range n, m x x_1 * ((∫ (x_2 : Space), fn (f x) x_2 * u x_2) * ∫ (x : Space), fn (f x_1) x * u x) ≤ form₁ v u u
      simp only [neg_mul, sum_neg_distrib]; /-> ⊢ ρ * ∫ (y : Space), u y ^ 2 ≤ form₁ v u u + -∑ x ∈ range n, ∑ x_1 ∈ range n, m x x_1 * ((∫ (y : Space), fn (f x) y * u y) * ∫ (y : Space), fn (f x_1) y * u y) -/ linarith
  --> k : ∀ (s : ℕ), (↑(spinCount 17 9 s) * ρ * ∫ (x : Config 17), ψ x ^ 2) - ∑ a ∈ range n, ∑ b ∈ range n, -m a b * spinRdm₁ 9 ψ s (fn (f a)) (fn (f b)) ≤ ∑ i with spin 9 i = s, ((∫ (x : Config 17), gradSqOf i ψ x) / 2 + ∫ (x : Config 17), v (x i) * ψ x ^ 2)
  refine le_trans (le_of_eq ?_) (add_spins (k 0) (k 1))
  --> ⊢ … = (↑(spinCount 17 9 0) * ρ * ∫ (x : Config 17), ψ x ^ 2) - ∑ a ∈ range n, ∑ b ∈ range n, -m a b * spinRdm₁ 9 ψ 0 (fn (f a)) (fn (f b)) + ((↑(spinCount 17 9 1) * ρ * ∫ (x : Config 17), ψ x ^ 2) - ∑ a ∈ range n, ∑ b ∈ range n, -m a b * spinRdm₁ 9 ψ 1 (fn (f a)) (fn (f b)))
  have e (s a b) : ⟪an s a (embed 9 ψ), an s b (embed 9 ψ)⟫ = spinRdm₁ 9 ψ s (fn a) (fn b) :=
    inner_destroy₁ s hP hψ.rapid (tr a).rapid (tr b).rapid
  simp [S2, g1_eq, e, sum_range_succ, mul_add, sum_add_distrib, spinCount]; /-> ⊢ … + (∑ x ∈ range n, ∑ x_1 ∈ range n, m x x_1 * spinRdm₁ 9 ψ 0 (fn (f x)) (fn (f x_1)) + ∑ x ∈ range n, ∑ x_1 ∈ range n, m x x_1 * spinRdm₁ 9 ψ 1 (fn (f x)) (fn (f x_1))) = (9 * ρ * ∫ (x : Config 17), ψ x ^ 2) + ∑ x ∈ range n, ∑ x_1 ∈ range n, m x x_1 * spinRdm₁ 9 ψ 0 (fn (f x)) (fn (f x_1)) + ((8 * ρ * ∫ (x : Config 17), ψ x ^ 2) + ∑ x ∈ range n, ∑ x_1 ∈ range n, m x x_1 * spinRdm₁ 9 ψ 1 (fn (f x)) (fn (f x_1))) -/ ring

def R2 (hψ : Rapid ψ) (i j : Fin N) : Pair →ₗ[ℝ] Pair →ₗ[ℝ] ℝ := if h : i = j then 0 else by
  --> ⊢ Pair →ₗ[ℝ] Pair →ₗ[ℝ] ℝ
  let s := Slice.several ![i, j] (Slice.injective_pair h)
  have l (a b : ℝ) (F G H : Pair) : s.rdm ψ (fn2 (a • F + b • G)) (fn2 H) = a * s.rdm ψ (fn2 F) (fn2 H) + b * s.rdm ψ (fn2 G) (fn2 H) := by
    have := s.rdm_sum (t := univ) (f := fun k => fn2 (![F, G] k)) hψ (fun _ _ => (tr2 _).weight) (tr2 H).weight ![a, b]
    --> this : s.rdm ψ (fun y => ∑ a_1, ![a, b] a_1 * fn2 (![F, G] a_1) y) (fn2 H) = ∑ a_1, ![a, b] a_1 * s.rdm ψ (fn2 (![F, G] a_1)) (fn2 H)
    simpa [Pi.add_def] using this
  have c (F G : Pair) := s.rdm_comm hψ (tr2 F).weight (tr2 G).weight
  --> c : ∀ (F G : Pair), s.rdm ψ (fn2 F) (fn2 G) = s.rdm ψ (fn2 G) (fn2 F)
  exact LinearMap.mk₂ ℝ (fun F G => s.rdm ψ (fn2 F) (fn2 G)) (fun F G H => by simpa using l 1 1 F G H)
    (fun a F H => by simpa using l a 0 F F H) (fun H F G => by simp only [c H]; /-> H F G : Pair  ⊢ s.rdm ψ (fn2 (F + G)) (fn2 H) = s.rdm ψ (fn2 F) (fn2 H) + s.rdm ψ (fn2 G) (fn2 H) -/ simpa using l 1 1 F G H)
    (fun a H F => by simp only [c H]; /-> a : ℝ;  H F : Pair  ⊢ s.rdm ψ (fn2 (a • F)) (fn2 H) = a • s.rdm ψ (fn2 F) (fn2 H) -/ simpa using l a 0 F F H)
theorem R2_eq (hψ : Rapid ψ) {i j : Fin N} (h : i ≠ j) (F G) : R2 hψ i j F G = rdm₂ ψ i j (fn2 F) (fn2 G) := by
  simp [R2, h]
theorem G2_R2 (hP : Pauli up ψ) (hψ : Rapid ψ) : G2 (embed up ψ) = ∑ i, ∑ j ∈ Iio i, (R2 hψ i j + R2 hψ j i) := by
  refine TensorProduct.ext' fun p q => TensorProduct.ext' fun r s => ?_
  --> p q r s : Orb
  --> ⊢ ((G2 (embed up ψ)) (p ⊗ₜ[ℝ] q)) (r ⊗ₜ[ℝ] s) = ((∑ i, ∑ j < i, (R2 hψ i j + R2 hψ j i)) (p ⊗ₜ[ℝ] q)) (r ⊗ₜ[ℝ] s)
  simp only [LinearMap.sum_apply, LinearMap.add_apply]
  --> ⊢ … = ∑ x, ∑ x_1 < x, (((R2 hψ x x_1) (p ⊗ₜ[ℝ] q)) (r ⊗ₜ[ℝ] s) + ((R2 hψ x_1 x) (p ⊗ₜ[ℝ] q)) (r ⊗ₜ[ℝ] s))
  rw [sum_pairs_by_spin up fun i j => R2 hψ i j _ _, G2_eq]
  --> ⊢ ∑ s_1 ∈ range 2, ∑ t ∈ range 2, ⟪(CC (embed up ψ) s_1 t) (p ⊗ₜ[ℝ] q), (CC (embed up ψ) s_1 t) (r ⊗ₜ[ℝ] s)⟫ = ∑ s_1 ∈ range 2, ∑ t ∈ range 2, ∑ i with spin up i = s_1, ∑ j with spin up j = t ∧ j ≠ i, ((R2 hψ i j) (p ⊗ₜ[ℝ] q)) (r ⊗ₜ[ℝ] s)
  congr! 2 with a _ b _
  --> a : ℕ;  a✝¹ : a ∈ range 2;  b : ℕ;  a✝ : b ∈ range 2
  --> ⊢ ⟪(CC (embed up ψ) a b) (p ⊗ₜ[ℝ] q), (CC (embed up ψ) a b) (r ⊗ₜ[ℝ] s)⟫ = ∑ i with spin up i = a, ∑ j with spin up j = b ∧ j ≠ i, …
  refine (inner_destroy₂ a b hP hψ (tr p).rapid (tr q).rapid (tr r).rapid (tr s).rapid).trans ?_
  --> ⊢ spinRdm₂ up ψ a b (fn p) (fn q) (fn r) (fn s) = …
  exact sum_congr rfl fun i _ => sum_congr rfl fun j hj => (R2_eq hψ (mem_filter.1 hj).2.2.symm (p ⊗ₜ q) (r ⊗ₜ s)).symm
theorem two_lift (hP : Pauli up ψ) (hψ : Test ψ) {w : ℝ → ℝ} (hw : Weight fun y : Config 2 => w ‖y 0 - y 1‖) (n : ℕ) (T : ℕ → Pair) (m)
    (h : ∀ u, Test u → quad n m (fun i => ∫ y, fn2 (T i) y * u y) ≤ ∫ y, w ‖y 0 - y 1‖ * u y ^ 2) :
    S2 n m (fun i j => G2 (embed up ψ) (T i) (T j)) ≤ 2 * ∑ i, ∑ j ∈ Iio i, ∫ x, w ‖x i - x j‖ * ψ x ^ 2 := by
  have k {i j : Fin N} (ne : i ≠ j) : S2 n m (fun a b => R2 hψ.rapid i j (T a) (T b)) ≤ ∫ x, w ‖x i - x j‖ * ψ x ^ 2 := by
    have := lift₂ (t := range n) (M := fun a b => -m a b) (c := 0) (e := 0) (f := fun a => fn2 (T a)) hψ ne hw
      (fun _ _ => (tr2 _).weight) fun u hu _ => by
        --> u : (Fin 2 → Space) → ℝ;  hu : Test u
        --> x✝ : (∀ (x : Fin N → Space), ψ (x ∘ ⇑(Equiv.swap i j)) = -ψ x) → Pauli 2 u
        --> ⊢ 0 * ∫ (y : Fin 2 → Space), u y ^ 2 ≤ (0 * ((∫ (y : Config 2), gradSqOf 0 u y) + ∫ (y : Config 2), gradSqOf 1 u y) + ∫ (y : Config 2), w ‖y 0 - y 1‖ * u y ^ 2) + ∑ a ∈ range n, ∑ b ∈ range n, -m a b * ((∫ (y : Config 2), fn2 (T a) y * u y) * ∫ (y : Config 2), fn2 (T b) y * u y)
        have := h u hu
        --> this : (quad n m fun i => ∫ (y : Config 2), fn2 (T i) y * u y) ≤ ∫ (y : Config 2), w ‖y 0 - y 1‖ * u y ^ 2
        simp only [quad, mul_comm _ (m _ _), mul_assoc] at this
        --> this : ∑ x ∈ range n, ∑ x_1 ∈ range n, m x x_1 * ((∫ (y : Config 2), fn2 (T x) y * u y) * ∫ (y : Config 2), fn2 (T x_1) y * u y) ≤ …
        simp only [neg_mul, sum_neg_distrib]; /-> ⊢ 0 * ∫ (y : Fin 2 → Space), u y ^ 2 ≤ … + -∑ x ∈ range n, ∑ x_1 ∈ range n, m x x_1 * ((∫ (y : Config 2), fn2 (T x) y * u y) * ∫ (y : Config 2), fn2 (T x_1) y * u y) -/ linarith
    --> this : 0 * ∫ (x : Config N), ψ x ^ 2 ≤ (0 * ((∫ (x : Config N), gradSqOf i ψ x) + ∫ (x : Config N), gradSqOf j ψ x) + ∫ (x : Config N), w ‖![x i, x j] 0 - ![x i, x j] 1‖ * ψ x ^ 2) + ∑ a ∈ range n, ∑ b ∈ range n, -m a b * rdm₂ ψ i j (fn2 (T a)) (fn2 (T b))
    simpa [S2, R2_eq _ ne] using this
  have c (g) : S2 n m g = S2 n g m := by simp only [S2, mul_comm]
  simp only [c] at k ⊢
  --> k : ∀ {i j : Fin N}, i ≠ j → S2 n (fun a b => ((R2 ⋯ i j) (T a)) (T b)) m ≤ …
  --> ⊢ S2 n (fun i j => ((G2 (embed up ψ)) (T i)) (T j)) m ≤ …
  simp only [G2_R2 hP hψ.rapid, LinearMap.sum_apply, LinearMap.add_apply, S2_sum, S2_add, mul_sum]
  --> ⊢ ∑ x, ∑ x_1 < x, (S2 n (fun i j => ((R2 ⋯ x x_1) (T i)) (T j)) m + S2 n (fun i j => ((R2 ⋯ x_1 x) (T i)) (T j)) m) ≤ ∑ x, ∑ i < x, 2 * ∫ (x_1 : Config N), w ‖x_1 x - x_1 i‖ * ψ x_1 ^ 2
  gcongr with i _ j hj
  --> i : Fin N;  a✝ : i ∈ univ;  j : Fin N;  hj : j ∈ Iio i
  --> ⊢ S2 n (fun i_1 j_1 => ((R2 ⋯ i j) (T i_1)) (T j_1)) m + S2 n (fun i_1 j_1 => ((R2 ⋯ j i) (T i_1)) (T j_1)) m ≤ 2 * ∫ (x : Config N), w ‖x i - x j‖ * ψ x ^ 2
  have a := k (mem_Iio.1 hj).ne; have b := k (mem_Iio.1 hj).ne'
  --> a : S2 n (fun a b => ((R2 ⋯ j i) (T a)) (T b)) m ≤ ∫ (x : Config N), w ‖x j - x i‖ * ψ x ^ 2
  --> b : S2 n (fun a b => ((R2 ⋯ i j) (T a)) (T b)) m ≤ ∫ (x : Config N), w ‖x i - x j‖ * ψ x ^ 2
  have e (x : Config N) : ‖x j - x i‖ = ‖x i - x j‖ := norm_sub_rev ..
  simp only [e] at a; /-> a : S2 n (fun a b => ((R2 ⋯ j i) (T a)) (T b)) m ≤ ∫ (x : Config N), w ‖x i - x j‖ * ψ x ^ 2 -/ linarith

theorem pauli_excite (hP : Pauli up ψ) (s f g) : Pauli up (excite up s f g ψ) := …  -- left out, as it's proved elsewhere

def Rep (up : ℕ) (ξ : Config N → ℝ) (Φ : Fock) : Prop := Rapid ξ ∧ (∀ η, Rapid η → ⟪Φ, embed up η⟫ = ∫ x, ξ x * η x) ∧
  ∀ ξ' Φ', Rapid ξ' → (∀ η, Rapid η → ⟪Φ', embed up η⟫ = ∫ x, ξ' x * η x) → ⟪Φ, Φ'⟫ = ∫ x, ξ x * ξ' x
theorem Rep.of (hP : Pauli up ψ) (hψ : Rapid ψ) : Rep up ψ (embed up ψ) :=
  ⟨hψ, fun _ h => inner_embed hP hψ h, fun _ _ _ h => by rw [real_inner_comm, h _ hψ]; /-> ⊢ ∫ (x : Config N), x✝² x * ψ x = ∫ (x : Config N), ψ x * x✝² x -/ simp only [mul_comm]⟩
theorem Rep.lin {ξ η : Config N → ℝ} {Φ Θ} (a : Rep up ξ Φ) (b : Rep up η Θ) (c : ℝ) : Rep up (fun x => c * ξ x + η x) (c • Φ + Θ) := by
  have := a.1; have := b.1
  --> this✝ : Rapid ξ;  this : Rapid η
  have e (ζ : Config N → ℝ) (h : Rapid ζ) : ∫ x, (c * ξ x + η x) * ζ x = c * (∫ x, ξ x * ζ x) + ∫ x, η x * ζ x := by
    simp only [add_mul, mul_assoc]; /-> ⊢ ∫ (x : Config N), c * (ξ x * ζ x) + η x * ζ x = … -/ rw [integral_add (by fun_prop) (by fun_prop), integral_const_mul]
  refine ⟨by fun_prop, fun ζ h => ?_, fun ζ Z h k => ?_⟩ <;> rw [e ζ h, inner_add_left, real_inner_smul_left]
  --> ζ : Config N → ℝ;  h : Rapid ζ
  --> ⊢ c * ⟪Φ, embed up ζ⟫ + ⟪Θ, embed up ζ⟫ = (c * ∫ (x : Config N), ξ x * ζ x) + ∫ (x : Config N), η x * ζ x
  · rw [a.2.1 ζ h, b.2.1 ζ h]
  --> ζ : Config N → ℝ;  Z : Fock;  h : Rapid ζ
  --> k : ∀ (η : Config N → ℝ), Rapid η → ⟪Z, embed up η⟫ = ∫ (x : Config N), ζ x * η x
  --> ⊢ c * ⟪Φ, Z⟫ + ⟪Θ, Z⟫ = (c * ∫ (x : Config N), ξ x * ζ x) + ∫ (x : Config N), η x * ζ x
  · rw [a.2.2 ζ Z h k, b.2.2 ζ Z h k]
def Reps (N up : ℕ) : Submodule ℝ Fock :=
  have z : Rep (N := N) up (fun _ => 0) 0 := ⟨Trial.zero.rapid, by simp, by simp⟩
  { carrier := {Φ | ∃ ξ : Config N → ℝ, Rep up ξ Φ}
    zero_mem' := ⟨_, z⟩
    add_mem' := fun ⟨_, a⟩ ⟨_, b⟩ => ⟨_, by simpa only [one_smul] using a.lin b 1⟩
    smul_mem' := fun c _ ⟨_, a⟩ => ⟨_, by simpa only [add_zero] using a.lin z c⟩ }

theorem onsager (hP : Pauli up ψ) (hψ : Rapid ψ) (h1 : ⟪embed up ψ, embed up ψ⟫ = 1) {M φ} (on : ON M φ)
    (n : ℕ) (G : ℕ → Space → ℝ) (hG : ∀ j, Tempered (G j)) (bd : ∀ j, ∃ C, ∀ y, |G j y| ≤ C)
    (K : ℕ → ℕ → ℝ) {V : Config N → ℝ} (hV : Weight V)
    (pos : ∀ (x : Config N) (a : ℝ) (t : ℕ → ℝ), 2 * ∑ j ∈ range n, t j * ((∑ i, G j (x i)) * a) ≤ V x * a ^ 2 + S2 n K fun j k => t j * t k)
    (q : ℕ → ℝ) (A : ℕ → ℕ → ℕ → ℝ) (hA : ∀ j p r, A j p r = -A j r p) (L : ℕ → ℕ → ℕ → ℕ → ℝ)
    (hL : ∀ p q r s, L p q r s = ∑ j ∈ range n, A j p q * ∑ k ∈ range n, K j k * A k r s) :
    2 * ∑ j ∈ range n, (q j * (∫ x, (∑ i, G j (x i)) * ψ x ^ 2) + S2 M (A j) fun p r => g1 (embed up ψ) (φ p) (mulO _ (hG j) (φ r))) ≤
      (∫ x, V x * ψ x ^ 2) + (S2 n K fun j k => q j * q k) +
      Lin (embed up ψ) M φ 0 (fun p q => ∑ r ∈ range M, ∑ s ∈ range M, L p r q s * kd r s) (fun p q r s => L p r s q) := by
  have g0 := G0_eq h1 on L fun _ _ => 0
  --> g0 : (Lin (embed up ψ) M φ (S4 (range M) fun p q r s => L p q r s * 0 * 0) (fun p q => ∑ r ∈ range M, ∑ s ∈ range M, (L p r q s * kd r s - L p q r s * 0 - L r s p q * 0)) fun p q r s => L p r s q) = S4 (range M) fun p q r s => L p q r s * ⟪EE (embed up ψ) (φ p) (φ q) - 0 • embed up ψ, EE (embed up ψ) (φ r) (φ s) - 0 • embed up ψ⟫
  simp only [mul_zero, sub_zero, zero_smul] at g0
  --> g0 : (Lin (embed up ψ) M φ (S4 (range M) fun p q r s => 0) (fun p q => ∑ x ∈ range M, ∑ x_1 ∈ range M, L p x q x_1 * kd x x_1) fun p q r s => L p r s q) = S4 (range M) fun p q r s => L p q r s * ⟪EE (embed up ψ) (φ p) (φ q), EE (embed up ψ) (φ r) (φ s)⟫
  rw [show (S4 (range M) fun _ _ _ _ => (0 : ℝ)) = 0 by simp [S4]] at g0
  --> g0 : (Lin (embed up ψ) M φ 0 … fun p q r s => L p r s q) = …
  rw [g0]
  --> ⊢ … ≤ … + S4 (range M) fun p q r s => L p q r s * ⟪EE (embed up ψ) (φ p) (φ q), EE (embed up ψ) (φ r) (φ s)⟫
  set Ψ := embed up ψ with hΨ
  --> ⊢ 2 * ∑ j ∈ range n, (… + S2 M (A j) fun p r => ((g1 Ψ) (φ p)) ((mulO (G j) ⋯) (φ r))) ≤ … + S4 (range M) fun p q r s => L p q r s * ⟪EE Ψ (φ p) (φ q), EE Ψ (φ r) (φ s)⟫
  obtain ⟨B, hB⟩ : ∃ B : ℕ → Fock, ∀ j, B j = ∑ p ∈ range M, ∑ r ∈ range M, A j p r • EE Ψ (φ p) (φ r) := ⟨_, fun _ => rfl⟩
  have mem (j) : q j • Ψ + B j ∈ Reps N up := by
    rw [hB]
    --> ⊢ q j • Ψ + ∑ p ∈ range M, ∑ r ∈ range M, A j p r • EE Ψ (φ p) (φ r) ∈ Reps N up
    refine add_mem (Submodule.smul_mem _ _ ⟨_, .of hP hψ⟩) (sum_mem fun p _ => sum_mem fun r _ => Submodule.smul_mem _ _ (sum_mem fun s _ => ?_))
    --> p : ℕ;  x✝² : p ∈ range M;  r : ℕ;  x✝¹ : r ∈ range M;  s : ℕ;  x✝ : s ∈ range 2
    --> ⊢ ((cr s) (φ r)) (((an s) (φ p)) Ψ) ∈ Reps N up
    have := Rep.of (pauli_excite hP s _ _) (FockSpace.rapid_excite s (tr (φ r)).rapid (tr (φ p)).rapid hψ)
    --> this : Rep up (excite up s (fn (φ r)) (fn (φ p)) ψ) (embed up (excite up s (fn (φ r)) (fn (φ p)) ψ))
    rw [← create_destroy_embed s hψ (tr _).rapid (tr _).rapid] at this
    --> this : Rep up (excite up s (fn (φ r)) (fn (φ p)) ψ) ((create s (fn (φ r))) ((destroy s (fn (φ p))) (embed up ψ)))
    exact ⟨_, this⟩
  choose ξ hξ using mem
  --> ξ : ℕ → Config N → ℝ;  hξ : ∀ (j : ℕ), Rep up (ξ j) (q j • Ψ + B j)
  have rξ (j) := (hξ j).1
  --> rξ : ∀ (j : ℕ), Rapid (ξ j)
  have zero (j) (g : ℕ → ℕ → ℝ) (h : ∀ p r, g p r = g r p) : S2 M (A j) g = 0 := by
    have : S2 M (A j) g = -S2 M (A j) g := by
      simp only [S2, ← sum_neg_distrib]; rw [sum_comm]; congr! 2; rw [hA, h]; /-> a✝¹ : x✝¹ ∈ range M;  a✝ : x✝ ∈ range M  ⊢ -A j x✝¹ x✝ * g x✝¹ x✝ = -(A j x✝¹ x✝ * g x✝¹ x✝) -/ ring
    linarith
  have BI (j u) : ⟪B j, u⟫ = S2 M (A j) fun p r => ⟪EE Ψ (φ p) (φ r), u⟫ := by
    simp only [hB, sum_inner, real_inner_smul_left, S2]
  have B0 (j) : ⟪B j, Ψ⟫ = 0 := by
    rw [BI]; /-> ⊢ (S2 M (A j) fun p r => ⟪EE Ψ (φ p) (φ r), Ψ⟫) = 0 -/ exact zero _ _ fun p r => by rw [real_inner_comm, EE_one, real_inner_comm, EE_one, g1_comm]
  have sl (j) (i : Fin N) : Slow fun x : Config N => G j (x i) :=
    (bd j).elim fun C h => .of_bounded ((hG j).measurable.comp (measurable_pi_apply i)) C fun _ => h _
  have rL (j) (I : Finset (Fin N)) : Rapid fun x => (∑ i ∈ I, G j (x i)) * ψ x := by
    have : Slow fun x : Config N => ∑ i ∈ I, G j (x i) := Slow.sum _ fun i _ => sl j i
    have k (S : Config N → ℝ) (h : Slow S) : Rapid fun x => S x * ψ x := by fun_prop
    exact k _ this
  have im {a b : Config N → ℝ} (ha : Rapid a) (hb : Rapid b) : Integrable fun x => a x * b x := by fun_prop
  have num (j) {η Φ} (h : Rep up η Φ) : ∫ x, η x * ((∑ i, G j (x i)) * ψ x) = ∑ s ∈ range 2, ⟪Φ, number s (G j) Ψ⟫ := by
    obtain ⟨C, hC⟩ := bd j
    --> C : ℝ;  hC : ∀ (y : Space), |G j y| ≤ C
    simp only [hΨ, number_embed _ hψ (hG j).measurable hC, h.2.1 _ (rL _ _)]
    --> ⊢ … = ∑ x ∈ range 2, ∫ (x_1 : Config N), η x_1 * ((∑ i with spin up i = x, G j (x_1 i)) * ψ x_1)
    rw [← integral_finsetSum _ fun _ _ => im h.1 (rL _ _)]; /-> ⊢ … = ∫ (a : Config N), ∑ i ∈ range 2, η a * ((∑ i with spin up i = i, G j (a i)) * ψ a) -/ simp only [← mul_sum, ← sum_mul, ← sum_by_spin]
  have e1 (j) : ∫ x, ξ j x * ((∑ i, G j (x i)) * ψ x) =
      q j * (∫ x, (∑ i, G j (x i)) * ψ x ^ 2) + S2 M (A j) fun p r => g1 Ψ (φ p) (mulO _ (hG j) (φ r)) := by
    obtain ⟨C, hC⟩ := bd j
    --> C : ℝ;  hC : ∀ (y : Space), |G j y| ≤ C
    rw [num j (hξ j)]
    --> ⊢ ∑ s ∈ range 2, ⟪q j • Ψ + B j, (number s (G j)) Ψ⟫ = …
    simp only [inner_add_left, sum_add_distrib, real_inner_smul_left, ← mul_sum]
    --> ⊢ q j * ∑ i ∈ range 2, ⟪Ψ, (number i (G j)) Ψ⟫ + ∑ x ∈ range 2, ⟪B j, (number x (G j)) Ψ⟫ = …
    congr 1
    --> ⊢ q j * ∑ i ∈ range 2, ⟪Ψ, (number i (G j)) Ψ⟫ = q j * ∫ (x : Config N), (∑ i, G j (x i)) * ψ x ^ 2
    · rw [← num j (.of hP hψ)]; congr 2; ext; /-> x✝ : Config N  ⊢ ψ x✝ * ((∑ i, G j (x✝ i)) * ψ x✝) = (∑ i, G j (x✝ i)) * ψ x✝ ^ 2 -/ ring
    --> ⊢ ∑ x ∈ range 2, ⟪B j, (number x (G j)) Ψ⟫ = S2 M (A j) fun p r => ((g1 Ψ) (φ p)) ((mulO (G j) ⋯) (φ r))
    rw [← inner_sum, BI, ← zero_add (S2 M (A j) fun p r => g1 Ψ _ _),
      ← zero j (fun p r => ∑ s ∈ range 2, ∑ t ∈ range 2, ⟪an t (φ p) Ψ, number s (G j) (an t (φ r) Ψ)⟫) fun p r => by
        --> p r : ℕ
        --> ⊢ ∑ s ∈ range 2, ∑ t ∈ range 2, ⟪((an t) (φ p)) Ψ, (number s (G j)) (((an t) (φ r)) Ψ)⟫ = ∑ s ∈ range 2, ∑ t ∈ range 2, ⟪((an t) (φ r)) Ψ, (number s (G j)) (((an t) (φ p)) Ψ)⟫
        congr! 2; /-> a✝¹ : x✝¹ ∈ range 2;  a✝ : x✝ ∈ range 2  ⊢ ⟪((an x✝) (φ p)) Ψ, (number x✝¹ (G j)) (((an x✝) (φ r)) Ψ)⟫ = ⟪((an x✝) (φ r)) Ψ, (number x✝¹ (G j)) (((an x✝) (φ p)) Ψ)⟫ -/ rw [← inner_number _ _ _ (hG j).measurable hC, real_inner_comm]]
    --> ⊢ (S2 M (A j) fun p r => ⟪EE Ψ (φ p) (φ r), ∑ i ∈ range 2, (number i (G j)) Ψ⟫) = (S2 M (A j) fun p r => ∑ s ∈ range 2, ∑ t ∈ range 2, ⟪((an t) (φ p)) Ψ, (number s (G j)) (((an t) (φ r)) Ψ)⟫) + …
    simp only [S2, ← sum_add_distrib, ← mul_add]; congr! 3 with p _ r _
    --> p : ℕ;  a✝¹ : p ∈ range M;  r : ℕ;  a✝ : r ∈ range M
    --> ⊢ ⟪EE Ψ (φ p) (φ r), ∑ i ∈ range 2, (number i (G j)) Ψ⟫ = ∑ s ∈ range 2, ∑ t ∈ range 2, ⟪((an t) (φ p)) Ψ, (number s (G j)) (((an t) (φ r)) Ψ)⟫ + ((g1 Ψ) (φ p)) ((mulO (G j) ⋯) (φ r))
    have this (s t) : number s (G j) (an t (φ r) Ψ) = an t (φ r) (number s (G j) Ψ) - if t = s then an t (mulO _ (hG j) (φ r)) Ψ else 0 :=
      number_destroy s t Ψ (tr _).rapid (hG j).measurable hC
    --> this : ∀ (s t : ℕ), (number s (G j)) (((an t) (φ r)) Ψ) = ((an t) (φ r)) ((number s (G j)) Ψ) - if t = s then ((an t) ((mulO (G j) ⋯) (φ r))) Ψ else 0
    simp [this, EE, g1_eq, sum_range_succ, inner_add_left, inner_add_right, inner_sub_right, adj]
  --> e1 : ∀ (j : ℕ), ∫ (x : Config N), ξ j x * ((∑ i, G j (x i)) * ψ x) = (q j * ∫ (x : Config N), (∑ i, G j (x i)) * ψ x ^ 2) + S2 M (A j) fun p r => ((g1 Ψ) (φ p)) ((mulO (G j) ⋯) (φ r))
  have e2 (j k) : ∫ x, ξ j x * ξ k x = q j * q k + ⟪B j, B k⟫ := by
    rw [← (hξ j).2.2 _ _ (rξ k) (hξ k).2.1]
    --> ⊢ ⟪q j • Ψ + B j, q k • Ψ + B k⟫ = q j * q k + ⟪B j, B k⟫
    simp only [inner_add_left, inner_add_right, real_inner_smul_left, real_inner_smul_right, h1, B0, real_inner_comm (B k) Ψ]; /-> ⊢ q k * (q j * 1) + q k * 0 + (q j * 0 + ⟪B j, B k⟫) = q j * q k + ⟪B j, B k⟫ -/ ring
  have i1 (j) := im (rξ j) (rL j univ)
  --> i1 : ∀ (j : ℕ), Integrable (fun x => ξ j x * ((∑ i, G j (x i)) * ψ x)) volume
  have i2 (j k) := (im (rξ j) (rξ k)).const_mul (K j k)
  --> i2 : ∀ (j k : ℕ), Integrable (fun x => K j k * (ξ j x * ξ k x)) volume
  have i3 (j) := integrable_finsetSum (range n) fun k _ => i2 j k
  --> i3 : ∀ (j : ℕ), Integrable (fun a => ∑ i ∈ range n, K j i * (ξ j a * ξ i a)) volume
  have i4 := integrable_finsetSum (range n) fun j _ => i3 j
  --> i4 : Integrable (fun a => ∑ i ∈ range n, ∑ i_1 ∈ range n, K i i_1 * (ξ i a * ξ i_1 a)) volume
  have i5 : Integrable fun x => V x * ψ x ^ 2 := by fun_prop
  have := integral_mono ((integrable_finsetSum (range n) fun j _ => i1 j).const_mul 2) (i5.add i4) fun x => pos x (ψ x) (ξ · x)
  --> this : ∫ (x : Config N), 2 * ∑ i ∈ range n, ξ i x * ((∑ i_1, G i (x i_1)) * ψ x) ≤ ∫ (x : Config N), ((fun x => V x * ψ x ^ 2) + fun a => ∑ i ∈ range n, ∑ i_1 ∈ range n, K i i_1 * (ξ i a * ξ i_1 a)) x
  simp only [Pi.add_apply] at this
  --> this : … ≤ ∫ (x : Config N), V x * ψ x ^ 2 + ∑ i ∈ range n, ∑ i_1 ∈ range n, K i i_1 * (ξ i x * ξ i_1 x)
  rw [integral_const_mul, integral_finsetSum _ fun j _ => i1 j, integral_add i5 i4, integral_finsetSum _ fun j _ => i3 j] at this
  --> this : 2 * ∑ i ∈ range n, ∫ (a : Config N), ξ i a * ((∑ i_1, G i (a i_1)) * ψ a) ≤ (∫ (a : Config N), V a * ψ a ^ 2) + ∑ i ∈ range n, ∫ (a : Config N), ∑ i_1 ∈ range n, K i i_1 * (ξ i a * ξ i_1 a)
  simp only [e1, fun j => integral_finsetSum (range n) fun k _ => i2 j k, integral_const_mul, e2] at this
  --> this : 2 * ∑ x ∈ range n, ((q x * ∫ (x_1 : Config N), (∑ i, G x (x_1 i)) * ψ x_1 ^ 2) + S2 M (A x) fun p r => ((g1 Ψ) (φ p)) ((mulO (G x) ⋯) (φ r))) ≤ (∫ (a : Config N), V a * ψ a ^ 2) + ∑ x ∈ range n, ∑ x_1 ∈ range n, K x x_1 * (q x * q x_1 + ⟪B x, B x_1⟫)
  refine this.trans_eq ?_
  --> ⊢ (∫ (a : Config N), V a * ψ a ^ 2) + ∑ x ∈ range n, ∑ x_1 ∈ range n, K x x_1 * (q x * q x_1 + ⟪B x, B x_1⟫) = …
  simp only [mul_add, sum_add_distrib, add_assoc, S2]; congr 2
  --> ⊢ ∑ x ∈ range n, ∑ x_1 ∈ range n, K x x_1 * ⟪B x, B x_1⟫ = …
  have ss (F : ℕ → ℕ → ℕ → ℕ → ℕ → ℝ) : (S4 (range M) fun p q r s => ∑ j ∈ range n, F j p q r s) = ∑ j ∈ range n, S4 (range M) (F j) := by
    simp only [S4, sum_comm (s := range n) (t := range M)]
  simp only [hL, mul_sum, sum_mul, ss]; congr! 2
  --> a✝¹ : x✝¹ ∈ range n;  a✝ : x✝ ∈ range n
  --> ⊢ K x✝¹ x✝ * ⟪B x✝¹, B x✝⟫ = S4 (range M) fun p q r s => A x✝¹ p q * (K x✝¹ x✝ * A x✝ r s) * …
  simp only [BI, S2]; simp only [hB, inner_sum, real_inner_smul_right, mul_sum, S4]; /-> ⊢ ∑ x ∈ range M, ∑ x_1 ∈ range M, ∑ x_2 ∈ range M, ∑ i ∈ range M, K x✝¹ x✝ * (A x✝¹ x x_1 * (A x✝ x_2 i * ⟪EE Ψ (φ x) (φ x_1), EE Ψ (φ x_2) (φ i)⟫)) = ∑ x ∈ range M, ∑ x_1 ∈ range M, ∑ x_2 ∈ range M, ∑ x_3 ∈ range M, A x✝¹ x x_1 * (K x✝¹ x✝ * A x✝ x_2 x_3) * ⟪EE Ψ (φ x) (φ x_1), EE Ψ (φ x_2) (φ x_3)⟫ -/ congr! 4 <;> ring
end Y
end
end

-- Module Mirror
section
noncomputable section
namespace Y
open Finset QM Numerics

def rf : Space ≃ₗᵢ[ℝ] Space := .piLpCongrRight 2 fun k : Fin 3 => if k = 2 then LinearIsometryEquiv.neg ℝ else .refl ℝ ℝ
theorem rf_ap (x : Space) (k) : rf x k = if k = 2 then -x k else x k := by by_cases h : k = 2 <;> simp [rf, h]
def Mir (f g : Orb) (n : ℕ) := ∀ x, fn g (rf x) = (-1) ^ n * fn f x
theorem sgn_eq (n x) : sgn n x = (-1) ^ n * x := …  -- left out, as it's much like another proof
theorem mok_mir {a b} (h : mok a b = 1) : Mir (prim a) (prim b) (cl a 2) := by
  unfold mok at h; split_ifs at h with k
  --> k : (sct (a / 512) = 0 ∧ sct (b / 512) = 0 ∨ sct (a / 512) = 1 ∧ sct (b / 512) = 1 ∨ sct (a / 512) = 2 ∧ sct (b / 512) = 3 ∨ sct (a / 512) = 3 ∧ sct (b / 512) = 2) ∧ cl b 0 = cl a 0 ∧ cl b 1 = cl a 1 ∧ cl b 2 = cl a 2 ∧ sx (b / 512) = sx (a / 512)
  --> h : 1 = 1
  obtain ⟨c, l0, l1, l2, e⟩ := k
  --> c : sct (a / 512) = 0 ∧ sct (b / 512) = 0 ∨ sct (a / 512) = 1 ∧ sct (b / 512) = 1 ∨ sct (a / 512) = 2 ∧ sct (b / 512) = 3 ∨ sct (a / 512) = 3 ∧ sct (b / 512) = 2
  --> l0 : cl b 0 = cl a 0;  l1 : cl b 1 = cl a 1;  l2 : cl b 2 = cl a 2;  e : sx (b / 512) = sx (a / 512)
  intro x
  --> x : Space  ⊢ fn (prim b) (rf x) = (-1) ^ cl a 2 * fn (prim a) x
  have n : ‖rf x - pt (sC (b / 512))‖ ^ 2 = ‖x - pt (sC (a / 512))‖ ^ 2 ∧ sC (b / 512) 0 = sC (a / 512) 0 ∧ sC (b / 512) 1 = sC (a / 512) 1 ∧
      -x 2 - sC (b / 512) 2 = -1 * (x 2 - sC (a / 512) 2) := by
    rw [nsq, nsq]; /-> ⊢ (rf x - pt (sC (b / 512))).ofLp 0 ^ 2 + (rf x - pt (sC (b / 512))).ofLp 1 ^ 2 + (rf x - pt (sC (b / 512))).ofLp 2 ^ 2 = (x - pt (sC (a / 512))).ofLp 0 ^ 2 + (x - pt (sC (a / 512))).ofLp 1 ^ 2 + (x - pt (sC (a / 512))).ofLp 2 ^ 2 ∧ … -/ refine ⟨?_, ?_, ?_, ?_⟩ <;> rcases c with c | c | c | c <;> simp [rf_ap, sC, c, cen] <;> ring
  have ee : ex (b / 512) = ex (a / 512) := by simp only [ex, e]
  simp only [prim, gp, fn_orb, gto, ee, n.1, Fin.prod_univ_three, l0, l1, l2, pt_ap, rf_ap, Fin.val_zero, Fin.val_one, Fin.val_two,
    if_true, Fin.reduceEq, if_false, n.2, mul_pow, Matrix.cons_val]; /-> ⊢ (x.ofLp 0 - sC (a / 512) 0) ^ cl a 0 * (x.ofLp 1 - sC (a / 512) 1) ^ cl a 1 * ((-1) ^ cl a 2 * (x.ofLp 2 - sC (a / 512) 2) ^ cl a 2) * Real.exp (-ex (a / 512) * ‖x - pt (sC (a / 512))‖ ^ 2) = (-1) ^ cl a 2 * ((x.ofLp 0 - sC (a / 512) 0) ^ cl a 0 * (x.ofLp 1 - sC (a / 512) 1) ^ cl a 1 * (x.ofLp 2 - sC (a / 512) 2) ^ cl a 2 * Real.exp (-ex (a / 512) * ‖x - pt (sC (a / 512))‖ ^ 2)) -/ ring
theorem ER_mir {a b c d a' b' c' d' i j k l} (w) (h1 : Mir a a' i) (h2 : Mir b b' j) (h3 : Mir c c' k) (h4 : Mir d d' l) :
    ER w a' b' c' d' = sgn (i + j + k + l) (ER w a b c d) := by
  have r (f : Space → ℝ) : ∫ x, f x = ∫ x, f (rf x) := (rf.measurePreserving.integral_comp rf.toHomeomorph.measurableEmbedding f).symm
  rw [sgn_eq, ER_eq, ER_eq, r, ← integral_const_mul]; refine congrArg _ (funext fun x => ?_)
  --> x : Space
  --> ⊢ ∫ (y : Space), fn a' (rf x) * fn b' (rf x) * (fn c' y * fn d' y) * Kn w ‖rf x - y‖ = (-1) ^ (i + j + k + l) * ∫ (y : Space), fn a x * fn b x * (fn c y * fn d y) * Kn w ‖x - y‖
  rw [r, ← integral_const_mul]; refine congrArg _ (funext fun y => ?_)
  --> y : Space
  --> ⊢ fn a' (rf x) * fn b' (rf x) * (fn c' (rf y) * fn d' (rf y)) * Kn w ‖rf x - rf y‖ = (-1) ^ (i + j + k + l) * (fn a x * fn b x * (fn c y * fn d y) * Kn w ‖x - y‖)
  rw [h1, h2, h3, h4, ← map_sub, rf.norm_map]; /-> ⊢ (-1) ^ i * fn a x * ((-1) ^ j * fn b x) * ((-1) ^ k * fn c y * ((-1) ^ l * fn d y)) * Kn w ‖x - y‖ = … -/ ring
theorem sp_mir {c : ℕ → ℕ} {x v p q n} (h : (if c q = c p then ∑ t ∈ range (c p),
    if mok (x q t) (x p t) = 1 ∧ v q t = v p t ∧ cl (x q t) 2 = n then 0 else 1 else 1) = (0 : ℕ)) : Mir (sp c x v prim q) (sp c x v prim p) n := by
  split_ifs at h with e
  --> e : c q = c p
  --> h : (∑ t ∈ range (c p), if mok (x q t) (x p t) = 1 ∧ v q t = v p t ∧ cl (x q t) 2 = n then 0 else 1) = 0
  intro y; simp only [sp, e, map_sum, map_smul, Finset.sum_apply, Pi.smul_apply, smul_eq_mul, mul_sum]
  --> y : Space
  --> ⊢ ∑ x_1 ∈ range (c p), v p x_1 * fn (prim (x p x_1)) (rf y) = ∑ i ∈ range (c p), (-1) ^ n * (v q i * fn (prim (x q i)) y)
  refine sum_congr rfl fun t k => ?_
  --> t : ℕ;  k : t ∈ range (c p)
  --> ⊢ v p t * fn (prim (x p t)) (rf y) = (-1) ^ n * (v q t * fn (prim (x q t)) y)
  have := sum_eq_zero_iff.1 h t k; split_ifs at this with z
  --> z : mok (x q t) (x p t) = 1 ∧ v q t = v p t ∧ cl (x q t) 2 = n;  this : 0 = 0
  rw [mok_mir z.1, z.2.1, z.2.2]; /-> ⊢ v p t * ((-1) ^ n * fn (prim (x q t)) y) = (-1) ^ n * (v p t * fn (prim (x q t)) y) -/ ring
end Y
end
end

-- Module Two
def Two.Facts : Prop :=
  (∀ «i» : ℕ, «i» < Numerics.«nT» → (((Numerics.«pw» «i») < Numerics.«nT») ∧ (((Numerics.«pw» (Numerics.«pw» «i»)) = «i») ∧ (((«i» < Numerics.«M2») ∧ (((Numerics.«pw» «i») < Numerics.«M2») ∧ ((((Numerics.«pw» «i») / Numerics.«lM») = («i» % Numerics.«lM»)) ∧ (((Numerics.«pw» … (the rest restates the numerics in Lean)
section
noncomputable section
namespace Y
open Finset QM Numerics

theorem lFl_eq (a b c d n) : lFl a b c d n = FS 5 a b c d n := by
  unfold lFl; dsimp only; split_ifs with h
  --> h : loff ≤ a ∧ loff ≤ b ∧ loff ≤ c ∧ loff ≤ d ∧ n < lLm (max (tri (a - loff) (b - loff)) (tri (c - loff) (d - loff))) (min (tri (a - loff) (b - loff)) (tri (c - loff) (d - loff)))
  --> ⊢ lFt (max (tri (a - loff) (b - loff)) (tri (c - loff) (d - loff))) (min (tri (a - loff) (b - loff)) (tri (c - loff) (d - loff))) n = FS 5 a b c d n
  · rw [lFt, if_pos ⟨min_le_max, h.2.2.2.2⟩, FS_tri]; /-> ⊢ FS 5 (loff + (a - loff)) (loff + (b - loff)) (loff + (c - loff)) (loff + (d - loff)) n = FS 5 a b c d n -/ simp only [Nat.add_sub_cancel', h]
  --> h : ¬(loff ≤ a ∧ loff ≤ b ∧ loff ≤ c ∧ loff ≤ d ∧ n < lLm (max (tri (a - loff) (b - loff)) (tri (c - loff) (d - loff))) (min (tri (a - loff) (b - loff)) (tri (c - loff) (d - loff))))
  --> ⊢ FS 5 a b c d n = FS 5 a b c d n
  rfl
theorem lerj_eq (a b c e) : lerj a b c e = ER 5 (prim a) (prim b) (prim c) (prim e) := by
  simp only [eri_eq, ← lFl_eq]; /-> ⊢ lerj a b c e = ∑ x ∈ range (deg a b c e 0 + 1), cpo a b c e 0 x * ∑ x_1 ∈ range (deg a b c e 1 + 1), cpo a b c e 1 x_1 * ∑ x_2 ∈ range (deg a b c e 2 + 1), cpo a b c e 2 x_2 * lFl (a / 512) (b / 512) (c / 512) (e / 512) (x + x_1 + x_2) -/ rfl
theorem leri_eq (a b c e) : leri a b c e = ER 5 (prim a) (prim b) (prim c) (prim e) := by
  unfold leri; split_ifs with h
  --> h : (cl a 2 + cl b 2 + cl c 2 + cl e 2) % 2 = 1 ∧ mok a a = 1 ∧ mok b b = 1 ∧ mok c c = 1 ∧ mok e e = 1
  --> ⊢ 0 = ER 5 (prim a) (prim b) (prim c) (prim e)
  · have := ER_mir 5 (mok_mir h.2.1) (mok_mir h.2.2.1) (mok_mir h.2.2.2.1) (mok_mir h.2.2.2.2)
    --> this : ER 5 (prim a) (prim b) (prim c) (prim e) = sgn (cl a 2 + cl b 2 + cl c 2 + cl e 2) (ER 5 (prim a) (prim b) (prim c) (prim e))
    rw [sgn, if_neg (by omega)] at this; /-> this : ER 5 (prim a) (prim b) (prim c) (prim e) = -ER 5 (prim a) (prim b) (prim c) (prim e) -/ linarith
  --> h : ¬((cl a 2 + cl b 2 + cl c 2 + cl e 2) % 2 = 1 ∧ mok a a = 1 ∧ mok b b = 1 ∧ mok c c = 1 ∧ mok e e = 1)
  --> ⊢ lerj a b c e = ER 5 (prim a) (prim b) (prim c) (prim e)
  · exact lerj_eq ..
theorem lpk : Packed 5 lφ lq4 := by
  have e1 (a b c l) : le1 a b c l = ER 5 (prim a) (prim b) (lao l) (prim c) := by rw [ER_34, lao, ER_sp]; /-> ⊢ le1 a b c l = ∑ t ∈ range (loc l), lov l t * ER 5 (prim a) (prim b) (prim c) (prim (loi l t)) -/ simp only [le1, leri_eq]
  have e2 (a b k l) : le2 a b k l = ER 5 (lao l) (lao k) (prim a) (prim b) := by rw [ER_sw]; simp only [le2, e1]; /-> ⊢ ∑ x ∈ range (loc k), lov k x * ER 5 (prim a) (prim b) (lao l) (prim (loi k x)) = ER 5 (prim a) (prim b) (lao l) (lao k) -/ exact (ER_sp ..).symm
  have e3 (a j k l) : le3 a j k l = ER 5 (lao l) (lao k) (lao j) (prim a) := by rw [ER_34]; simp only [le3, e2]; /-> ⊢ ∑ x ∈ range (loc j), lov j x * ER 5 (lao l) (lao k) (prim a) (prim (loi j x)) = ER 5 (lao l) (lao k) (prim a) (lao j) -/ exact (ER_sp ..).symm
  have e4 (u v) (h : v ≤ u) : le4 u v = ER 5 (lao (thi v)) (lao (tlo v)) (lao (thi u)) (lao (tlo u)) := by
    rw [ER_34, ER_12]; simp only [le4, e3, h, if_true]; /-> ⊢ ∑ x ∈ range (loc (thi u)), lov (thi u) x * ER 5 (lao (tlo v)) (lao (thi v)) (lao (tlo u)) (prim (loi (thi u) x)) = ER 5 (lao (tlo v)) (lao (thi v)) (lao (tlo u)) (lao (thi u)) -/ exact (ER_sp ..).symm
  have e7 : Packed 5 lao le7 := fun u v => by
    --> u v : ℕ  ⊢ le7 u v = ER 5 (lao (thi u)) (lao (tlo u)) (lao (thi v)) (lao (tlo v))
    rw [le7, le6, cache]
    --> ⊢ le4 (max u v) (min u v) = ER 5 (lao (thi u)) (lao (tlo u)) (lao (thi v)) (lao (tlo v))
    rcases le_total u v with h | h
    --> h : u ≤ v
    · rw [max_eq_right h, min_eq_left h, e4 _ _ h]
    --> h : v ≤ u
    · rw [max_eq_left h, min_eq_right h, e4 _ _ h, ER_sw]
  have e5 : Packed 5 lao le8 := fun u v => by
    --> u v : ℕ  ⊢ le8 u v = ER 5 (lao (thi u)) (lao (tlo u)) (lao (thi v)) (lao (tlo v))
    rw [le8, le5]; split_ifs with h
    --> h : lzk u v = 1 ∧ lzb (thi u) = 0 ∧ lzb (tlo u) = 0 ∧ lzb (thi v) = 0 ∧ lzb (tlo v) = 0
    --> ⊢ sgn (lzp (thi u) + lzp (tlo u) + lzp (thi v) + lzp (tlo v)) (le7 (lzu u) (lzu v)) = …
    · rw [lzu, lzu, e7.get]; /-> ⊢ sgn … (ER 5 (lao (lzm (thi u))) (lao (lzm (tlo u))) (lao (lzm (thi v))) (lao (lzm (tlo v)))) = … -/ exact (ER_mir 5 (sp_mir h.2.1) (sp_mir h.2.2.1) (sp_mir h.2.2.2.1) (sp_mir h.2.2.2.2)).symm
    --> h : ¬(lzk u v = 1 ∧ lzb (thi u) = 0 ∧ lzb (tlo u) = 0 ∧ lzb (thi v) = 0 ∧ lzb (tlo v) = 0)
    --> ⊢ le7 u v = ER 5 (lao (thi u)) (lao (tlo u)) (lao (thi v)) (lao (tlo v))
    · exact e7 u v
  have p2 (z u) : lp2 z u = ER 5 (lmo (thi z)) (lmo (tlo z)) (lao (thi u)) (lao (tlo u)) := half 5 (n := lmc) (x := lmi) (v := lmv) lao _ _ e5 u z
  have p4 : Packed 5 lmo lp4 := fun z u => half 5 (n := lmc) (x := lmi) (v := lmv) lao _ _ p2 u z
  have q2 (z u) : lq2 z u = ER 5 (lφ (thi z)) (lφ (tlo z)) (lmo (thi u)) (lmo (tlo u)) := half 5 (n := lgc) (x := lgi) (v := lgv) lmo _ _ p4 u z
  exact fun z u => half 5 (n := lgc) (x := lgi) (v := lgv) lmo _ _ q2 u z

def Dic (d : ℕ) : Pair := prim (dca d) ⊗ₜ prim (dcb d)
def gem : ℕ → Pair := sp tc ti tv Dic
def TT (i : ℕ) : Pair := if i < M2 then lφ (i / lM) ⊗ₜ lφ (i % lM) else gem (i - M2) + sw (gem (pw i - M2))
theorem spt1 (B : Pair →ₗ[ℝ] ℝ) (c x w) (b : ℕ → Orb) (i v) : B (sp c x w b i ⊗ₜ v) = ∑ t ∈ range (c i), w i t * B (b (x i t) ⊗ₜ v) := by
  simp only [sp, TensorProduct.sum_tmul, ← TensorProduct.smul_tmul', br]
theorem spt2 (B : Pair →ₗ[ℝ] ℝ) (c x w) (b : ℕ → Orb) (i v) : B (v ⊗ₜ sp c x w b i) = ∑ t ∈ range (c i), w i t * B (v ⊗ₜ b (x i t)) := by
  simp only [sp, TensorProduct.tmul_sum, TensorProduct.tmul_smul, br]
theorem spt (B : Pair →ₗ[ℝ] ℝ) (c x w) (b : ℕ → Orb) {g : ℕ → ℕ → ℝ} (h : ∀ p q, g p q = B (b p ⊗ₜ b q)) (i j) :
    ∑ t ∈ range (c i), w i t * ∑ s ∈ range (c j), w j s * g (x i t) (x j s) = B (sp c x w b i ⊗ₜ sp c x w b j) := by
  rw [spt1]; /-> ⊢ … = ∑ t ∈ range (c i), w i t * B (b (x i t) ⊗ₜ[ℝ] sp c x w b j) -/ simp only [spt2, h]
theorem UE_eq (i j) : UE i j = UU 5 (TT i) (TT j) := by
  have s (F G) : UU 5 (sw F) G = UU 5 F (sw G) := by rw [← UU_sw, sw_sw]
  have ma (d p q) : MXa p q d = UU 5 (Dic d) (lao p ⊗ₜ lao q) := spt _ loc loi lov prim (fun p q => leri_eq (dca d) p (dcb d) q) p q
  have m0 (d p q) : MX p q d = UU 5 (Dic d) (lao p ⊗ₜ lao q) := by
    have mc (d p q) : MXc p q d = UU 5 (Dic d) (lao p ⊗ₜ lao q) := by rw [MXc, MXb, cache, ma]
    rw [MX, mc, mc]; split_ifs with h
    --> h : MXk p q d = 1 ∧ dzo d = 1 ∧ lzb p = 0 ∧ lzb q = 0
    --> ⊢ sgn (cl (dca (dzm d)) 2 + lzp p + cl (dcb (dzm d)) 2 + lzp q) (((UU 5) (Dic (dzm d))) (lao (lzm p) ⊗ₜ[ℝ] lao (lzm q))) = …
    · have k := h.2.1; rw [dzo] at k; split_ifs at k with z
      --> z : mok (dca (dzm d)) (dca d) = 1 ∧ mok (dcb (dzm d)) (dcb d) = 1;  k : 1 = 1
      exact (ER_mir 5 (mok_mir z.1) (sp_mir h.2.2.1) (mok_mir z.2) (sp_mir h.2.2.2)).symm
    --> h : ¬(MXk p q d = 1 ∧ dzo d = 1 ∧ lzb p = 0 ∧ lzb q = 0)
    --> ⊢ ((UU 5) (Dic d)) (lao p ⊗ₜ[ℝ] lao q) = ((UU 5) (Dic d)) (lao p ⊗ₜ[ℝ] lao q)
    rfl
  have m1 (m p q) : MX1 p q m = UU 5 (gem m) (lao p ⊗ₜ lao q) := by
    simp only [gem, spl, MX1, m0]; refine sum_congr rfl fun t _ => ite_eq_right_iff.2 fun h => ?_
    --> t : ℕ;  x✝ : t ∈ range (tc m);  h : tz m t = 1
    --> ⊢ 0 = tv m t * ((UU 5) (Dic (ti m t))) (lao p ⊗ₜ[ℝ] lao q)
    rw [tz] at h; split_ifs at h with z
    --> z : t < tc m ∧ tv m t = 0;  h : 1 = 1
    rw [z.2, zero_mul]
  have m3 (m p q) : MX3 p q m = UU 5 (gem m) (lmo p ⊗ₜ lmo q) := spt _ lmc lmi lmv lao (m1 m) p q
  have m5 (m p q) : MX5 p q m = UU 5 (gem m) (lφ p ⊗ₜ lφ q) := spt _ lgc lgi lgv lmo (m3 m) p q
  have d0 (d e) : GDt (max d e) (min d e) = UU 5 (Dic d) (Dic e) := by
    rw [GDt, if_pos min_le_max, leri_eq, ER, ← Dic, ← Dic]
    --> ⊢ ((UU 5) (Dic (max d e))) (Dic (min d e)) = ((UU 5) (Dic d)) (Dic e)
    rcases le_total d e with h | h <;> simp [h, UU_comm 5 (Dic e) (Dic d)]
  have x0 (d e) : GDt (min d e) (max d e + 1) = UU 5 (Dic d) (sw (Dic e)) := by
    rw [GDt, if_neg (by omega), leri_eq, Nat.add_sub_cancel]; change UU 5 (Dic _) (sw (Dic _)) = _
    --> ⊢ ((UU 5) (Dic (min d e))) (sw (Dic (max d e))) = ((UU 5) (Dic d)) (sw (Dic e))
    rcases le_total d e with h | h
    --> h : d ≤ e
    · simp [h]
    --> h : e ≤ d
    · rw [← s, UU_comm]; /-> ⊢ ((UU 5) (Dic (max d e))) (sw (Dic (min d e))) = ((UU 5) (Dic d)) (sw (Dic e)) -/ simp [h]
  have d2 (k m) : GD2 k m = UU 5 (gem k) (gem m) := by rw [gem, spl]; /-> ⊢ GD2 k m = ∑ t ∈ range (tc k), tv k t * ((UU 5) (Dic (ti k t))) (sp tc ti tv Dic m) -/ simp only [spr, GD2, GD1, d0]
  have x2 (k m) : GX2 k m = UU 5 (gem k) (sw (gem m)) := by rw [gem, spl, map_sp]; /-> ⊢ GX2 k m = ∑ t ∈ range (tc k), tv k t * ((UU 5) (Dic (ti k t))) (sp tc ti tv (fun j => sw (Dic j)) m) -/ simp only [spr, GX2, GX1, x0]
  unfold UE TT; split_ifs
  --> h✝¹ : i < M2;  h✝ : j < M2
  --> ⊢ lq4 (tri (i / lM) (j / lM)) (tri (i % lM) (j % lM)) = ((UU 5) (lφ (i / lM) ⊗ₜ[ℝ] lφ (i % lM))) (lφ (j / lM) ⊗ₜ[ℝ] lφ (j % lM))
  · exact lpk.get ..
  --> h✝¹ : i < M2;  h✝ : ¬j < M2
  --> ⊢ UM j i = ((UU 5) (lφ (i / lM) ⊗ₜ[ℝ] lφ (i % lM))) (gem (j - M2) + sw (gem (pw j - M2)))
  · rw [UU_comm]; /-> ⊢ UM j i = ((UU 5) (gem (j - M2) + sw (gem (pw j - M2)))) (lφ (i / lM) ⊗ₜ[ℝ] lφ (i % lM)) -/ simp only [UM, m5, map_add, LinearMap.add_apply, s, sw_t]
  --> h✝¹ : ¬i < M2;  h✝ : j < M2
  --> ⊢ UM i j = ((UU 5) (gem (i - M2) + sw (gem (pw i - M2)))) (lφ (j / lM) ⊗ₜ[ℝ] lφ (j % lM))
  · simp only [UM, m5, map_add, LinearMap.add_apply, s, sw_t]
  --> h✝¹ : ¬i < M2;  h✝ : ¬j < M2
  --> ⊢ GD2 (i - M2) (j - M2) + GD2 (pw i - M2) (pw j - M2) + GX2 (i - M2) (pw j - M2) + GX2 (pw i - M2) (j - M2) = ((UU 5) (gem (i - M2) + sw (gem (pw i - M2)))) (gem (j - M2) + sw (gem (pw j - M2)))
  · simp only [d2, x2, map_add, LinearMap.add_apply, s, sw_sw]; /-> ⊢ ((UU 5) (gem (i - M2))) (gem (j - M2)) + ((UU 5) (gem (pw i - M2))) (gem (pw j - M2)) + ((UU 5) (gem (i - M2))) (sw (gem (pw j - M2))) + ((UU 5) (gem (pw i - M2))) (sw (gem (j - M2))) = ((UU 5) (gem (i - M2))) (gem (j - M2)) + ((UU 5) (gem (pw i - M2))) (sw (gem (j - M2))) + (((UU 5) (gem (i - M2))) (sw (gem (pw j - M2))) + ((UU 5) (gem (pw i - M2))) (gem (pw j - M2))) -/ ring
theorem sp_dense {n c} {x : ℕ → ℕ} (h : ∀ t < c, x t < n) (v g : ℕ → ℝ) :
    ∑ t ∈ range c, v t * g (x t) = ∑ i ∈ range n, (∑ t ∈ range c, v t * kdn i (x t)) * g i := by
  simp only [sum_mul]; rw [sum_comm]; /-> ⊢ ∑ t ∈ range c, v t * g (x t) = ∑ y ∈ range c, ∑ x_1 ∈ range n, v y * kdn x_1 (x y) * g x_1 -/ exact sum_congr rfl fun t k => by simp [kdn, h t (mem_range.1 k)]
theorem quad_bd (n B) (A : ℕ → ℕ → ℕ → ℝ) (y : ℕ → ℕ → ℝ) : quad (n * B) (fun r s => if r / B = s / B then A (r / B) (r % B) (s % B) else 0)
    (fun r => y (r / B) (r % B)) = ∑ c ∈ range n, quad B (A c) (y c) := by
  unfold quad
  --> ⊢ ∑ i ∈ range (n * B), ∑ j ∈ range (n * B), (fun r => y (r / B) (r % B)) i * … i j * (fun r => y (r / B) (r % B)) j = ∑ c ∈ range n, ∑ i ∈ range B, ∑ j ∈ range B, y c i * A c i j * y c j
  rw [sum_range_div_mod n B fun c r => ∑ s ∈ range (n * B), y c r * (if c = s / B then A c r (s % B) else 0) * y (s / B) (s % B)]
  --> ⊢ ∑ i ∈ range n, ∑ j ∈ range B, ∑ s ∈ range (n * B), (y i j * if i = s / B then A i j (s % B) else 0) * y (s / B) (s % B) = …
  refine sum_congr rfl fun c h => sum_congr rfl fun r _ => ?_
  --> c : ℕ;  h : c ∈ range n;  r : ℕ;  x✝ : r ∈ range B
  --> ⊢ ∑ s ∈ range (n * B), (y c r * if c = s / B then A c r (s % B) else 0) * y (s / B) (s % B) = ∑ j ∈ range B, y c r * A c r j * y c j
  rw [sum_range_div_mod n B fun d s => y c r * (if c = d then A c r s else 0) * y d s]; /-> ⊢ ∑ i ∈ range n, ∑ j ∈ range B, (y c r * if c = i then A c r j else 0) * y i j = … -/ simp [mem_range.1 h]
theorem two_body (F : Two.Facts) {W : ℕ → ℕ → ℝ} {L : ℕ → ℕ → ℕ → ℝ} (sy : ∀ c r s, L c r s = L c s r)
    (h1 : psd nT fun i j => (∑ t ∈ range (Kc i), Kv i t * ∑ s ∈ range (Kc j), Kv j s *
      if Ki i t / nB = Ki j s / nB then L (Ki i t / nB) (Ki i t % nB) (Ki j s % nB) else 0) - W i j)
    (h2 : ∀ c < 4, psd nB fun i j => if j ≤ i then (if i = j then 1 else 2 : ℕ) * (UB c i j - ∑ k ∈ range nB, UB c i k * ∑ l ∈ range nB, L c k l * UB c j l) else 0)
    (l : Pair →ₗ[ℝ] ℝ) : ∃ X, quad nT W (fun i => l (TT i)) ≤ 2 * l X - UU 5 X X := by
  obtain ⟨-, ⟨jl, kl, jk⟩, p1, p2, -⟩ := F
  --> jl : ∀ r < 4 * nB, ∀ t < Jc r, Ji r t < nT;  kl : ∀ i < nT, ∀ t < Kc i, Ki i t < 4 * nB
  --> jk : ∀ r < 4 * nB, ∀ i < nT, ∑ t ∈ range (Jc r), Jv r t * kdn i (Ji r t) = ∑ t ∈ range (Kc i), Kv i t * kdn r (Ki i t)
  --> p1 : psd (4 * nB) fun r s => (if r / nB = s / nB then UB (r / nB) (r % nB) (s % nB) else 0) - UJ r s
  --> p2 : ∀ c < 4, psd nB fun r s => UB c r s - if r = s then tiny else 0
  let z (r) := l (sp Jc Ji Jv TT r)
  choose! y hy using fun c (h : c < 4) => dual (G := UB c) (fun i j => by rw [UB, UB, add_comm (UJ _ _), kdn, kdn, if_congr eq_comm rfl rfl]) (p2 c h) (h2 c h) (sy c) fun r => z (c * nB + r)
  --> y : ℕ → ℕ → ℝ
  --> hy : ∀ c < 4, (quad nB (L c) fun r => z (c * nB + r)) ≤ 2 * ∑ i ∈ range nB, y c i * z (c * nB + i) - quad nB (UB c) (y c)
  refine ⟨LC (4 * nB) (sp Jc Ji Jv TT) fun r => y (r / nB) (r % nB), (quad_le h1 _).trans ?_⟩
  --> ⊢ (quad nT (fun i j => ∑ t ∈ range (Kc i), Kv i t * ∑ s ∈ range (Kc j), Kv j s * if Ki i t / nB = Ki j s / nB then L (Ki i t / nB) (Ki i t % nB) (Ki j s % nB) else 0) fun i => l (TT i)) ≤ 2 * l ((LC (4 * nB) (sp Jc Ji Jv TT)) fun r => y (r / nB) (r % nB)) - ((UU 5) ((LC (4 * nB) (sp Jc Ji Jv TT)) fun r => y (r / nB) (r % nB))) ((LC (4 * nB) (sp Jc Ji Jv TT)) fun r => y (r / nB) (r % nB))
  have a := quad_le p1 fun r => y (r / nB) (r % nB)
  --> a : (quad (4 * nB) UJ fun r => y (r / nB) (r % nB)) ≤ quad (4 * nB) (fun i j => if i / nB = j / nB then UB (i / nB) (i % nB) (j % nB) else 0) fun r => y (r / nB) (r % nB)
  rw [quad_bd, show UJ = fun r s => UU 5 (sp Jc Ji Jv TT r) (sp Jc Ji Jv TT s) by ext r s; rw [spl]; simp only [spr, UJ, UJ1, UE_eq], quad_B] at a
  --> a : ((UU 5) ((LC (4 * nB) (sp Jc Ji Jv TT)) fun r => y (r / nB) (r % nB))) ((LC (4 * nB) (sp Jc Ji Jv TT)) fun r => y (r / nB) (r % nB)) ≤ ∑ c ∈ range 4, quad nB (UB c) (y c)
  have b := sum_le_sum fun c h => hy c (mem_range.1 h)
  --> b : (∑ i ∈ range 4, quad nB (L i) fun r => z (i * nB + r)) ≤ ∑ i ∈ range 4, (2 * ∑ i_1 ∈ range nB, y i i_1 * z (i * nB + i_1) - quad nB (UB i) (y i))
  rw [← quad_bd 4 nB L fun c r => z (c * nB + r), sum_sub_distrib, ← mul_sum, ← sum_range_div_mod] at b
  --> b : (quad (4 * nB) (fun r s => if r / nB = s / nB then L (r / nB) (r % nB) (s % nB) else 0) fun r => z (r / nB * nB + r % nB)) ≤ 2 * ∑ p ∈ range (4 * nB), y (p / nB) (p % nB) * z (p / nB * nB + p % nB) - ∑ x ∈ range 4, quad nB (UB x) (y x)
  simp only [Nat.div_add_mod'] at b
  --> b : (quad (4 * nB) … fun r => z r) ≤ 2 * ∑ x ∈ range (4 * nB), y (x / nB) (x % nB) * z x - ∑ x ∈ range 4, quad nB (UB x) (y x)
  nth_rw 1 [LC_eq, br]
  --> ⊢ … ≤ 2 * ∑ i ∈ range (4 * nB), y (i / nB) (i % nB) * l (sp Jc Ji Jv TT i) - …
  refine le_trans (le_of_eq ?_) (b.trans (sub_le_sub_left a _))
  --> ⊢ … = quad (4 * nB) (fun r s => if r / nB = s / nB then L (r / nB) (r % nB) (s % nB) else 0) fun r => z r
  obtain ⟨A, hA⟩ : ∃ A : ℕ → ℕ → ℝ, ∀ r s, (if r / nB = s / nB then L (r / nB) (r % nB) (s % nB) else 0) = A r s := ⟨_, fun _ _ => rfl⟩
  simp only [hA]
  --> ⊢ (quad nT (fun i j => ∑ x ∈ range (Kc i), Kv i x * ∑ x_1 ∈ range (Kc j), Kv j x_1 * A (Ki i x) (Ki j x_1)) fun i => l (TT i)) = quad (4 * nB) (fun r s => A r s) fun r => z r
  have e (r) (h : r ∈ range (4 * nB)) : z r = ∑ i ∈ range nT, l (TT i) * ∑ t ∈ range (Kc i), Kv i t * kdn r (Ki i t) := by
    rw [mem_range] at h
    --> h : r < 4 * nB
    simp only [z, spr]; rw [sp_dense (jl r h) _ fun i => l (TT i)]
    --> ⊢ ∑ i ∈ range nT, (∑ t ∈ range (Jc r), Jv r t * kdn i (Ji r t)) * l (TT i) = …
    exact sum_congr rfl fun i k => by rw [jk r h i (mem_range.1 k), mul_comm]
  trans quad (4 * nB) A fun r => ∑ i ∈ range nT, l (TT i) * ∑ t ∈ range (Kc i), Kv i t * kdn r (Ki i t)
  --> ⊢ … = quad (4 * nB) A fun r => ∑ i ∈ range nT, l (TT i) * ∑ t ∈ range (Kc i), Kv i t * kdn r (Ki i t)
  · rw [quad_conj]; refine sum_congr rfl fun i hi => sum_congr rfl fun j hj => ?_
    --> i : ℕ;  hi : i ∈ range nT;  j : ℕ;  hj : j ∈ range nT
    --> ⊢ (fun i => l (TT i)) i * … i j * (fun i => l (TT i)) j = (l (TT i) * ∑ i_1 ∈ range (4 * nB), ∑ j_1 ∈ range (4 * nB), (∑ t ∈ range (Kc i), Kv i t * kdn i_1 (Ki i t)) * A i_1 j_1 * ∑ t ∈ range (Kc j), Kv j t * kdn j_1 (Ki j t)) * l (TT j)
    congr 2; dsimp only
    --> ⊢ ∑ x ∈ range (Kc i), Kv i x * ∑ x_1 ∈ range (Kc j), Kv j x_1 * A (Ki i x) (Ki j x_1) = ∑ i_1 ∈ range (4 * nB), ∑ j_1 ∈ range (4 * nB), (∑ t ∈ range (Kc i), Kv i t * kdn i_1 (Ki i t)) * A i_1 j_1 * ∑ t ∈ range (Kc j), Kv j t * kdn j_1 (Ki j t)
    rw [sp_dense (kl i (mem_range.1 hi)) _ fun r => ∑ s ∈ range (Kc j), Kv j s * A r (Ki j s)]
    --> ⊢ ∑ i_1 ∈ range (4 * nB), … * ∑ s ∈ range (Kc j), Kv j s * A i_1 (Ki j s) = ∑ i_1 ∈ range (4 * nB), ∑ j_1 ∈ range (4 * nB), (∑ t ∈ range (Kc i), Kv i t * kdn i_1 (Ki i t)) * A i_1 j_1 * …
    refine sum_congr rfl fun r _ => ?_
    --> r : ℕ;  x✝ : r ∈ range (4 * nB)
    --> ⊢ (∑ t ∈ range (Kc i), Kv i t * kdn r (Ki i t)) * ∑ s ∈ range (Kc j), Kv j s * A r (Ki j s) = ∑ j_1 ∈ range (4 * nB), (∑ t ∈ range (Kc i), Kv i t * kdn r (Ki i t)) * A r j_1 * …
    rw [sp_dense (kl j (mem_range.1 hj)), mul_sum]; /-> ⊢ ∑ i_1 ∈ range (4 * nB), … * ((∑ t ∈ range (Kc j), Kv j t * kdn i_1 (Ki j t)) * A r i_1) = … -/ exact sum_congr rfl fun _ _ => by ring
  --> ⊢ (quad (4 * nB) A fun r => ∑ i ∈ range nT, l (TT i) * ∑ t ∈ range (Kc i), Kv i t * kdn r (Ki i t)) = …
  · exact sum_congr rfl fun i hi => sum_congr rfl fun j hj => by simp only [e i hi, e j hj]
theorem W_sym (F : Two.Facts) (Ψ) (W : ℕ → ℕ → ℝ) : S2 nT (fun i j => 1 / 2 * (W i j + W (pw i) (pw j))) (fun i j => G2 Ψ (TT i) (TT j)) =
    S2 nT W fun i j => G2 Ψ (TT i) (TT j) := by
  have f (i) (h : i ∈ range nT) := F.1 i (mem_range.1 h)
  --> f : ∀ i ∈ range nT, pw i < nT ∧ pw (pw i) = i ∧ (i < M2 ∧ pw i < M2 ∧ pw i / lM = i % lM ∧ pw i % lM = i / lM ∨ M2 ≤ i ∧ M2 ≤ pw i)
  have r (g : ℕ → ℝ) : ∑ i ∈ range nT, g i = ∑ i ∈ range nT, g (pw i) :=
    (sum_nbij' pw pw (fun i h => mem_range.2 (f i h).1) (fun i h => mem_range.2 (f i h).1) (fun i h => (f i h).2.1) (fun i h => (f i h).2.1) fun _ _ => rfl).symm
  have t (i) (h : i ∈ range nT) : TT (pw i) = sw (TT i) := by
    obtain ⟨-, e, k | k⟩ := f i h
    --> e : pw (pw i) = i;  k : i < M2 ∧ pw i < M2 ∧ pw i / lM = i % lM ∧ pw i % lM = i / lM
    · simp [TT, k]
    --> e : pw (pw i) = i;  k : M2 ≤ i ∧ M2 ≤ pw i
    · simp [TT, k.1.not_gt, k.2.not_gt, e, add_comm]
  have : S2 nT W (fun i j => G2 Ψ (TT i) (TT j)) = S2 nT (fun i j => W (pw i) (pw j)) fun i j => G2 Ψ (TT i) (TT j) := by
    unfold S2; rw [r]; refine sum_congr rfl fun i h => ?_
    --> i : ℕ;  h : i ∈ range nT
    --> ⊢ ∑ j ∈ range nT, W (pw i) j * (fun i j => ((G2 Ψ) (TT i)) (TT j)) (pw i) j = ∑ j ∈ range nT, (fun i j => W (pw i) (pw j)) i j * (fun i j => ((G2 Ψ) (TT i)) (TT j)) i j
    rw [r]; /-> ⊢ ∑ i_1 ∈ range nT, W (pw i) (pw i_1) * (fun i j => ((G2 Ψ) (TT i)) (TT j)) (pw i) (pw i_1) = … -/ exact sum_congr rfl fun j k => by simp only [t i h, t j k, G2_sw]
  rw [S2_mul, S2_add]; /-> ⊢ 1 / 2 * ((S2 nT W fun i j => ((G2 Ψ) (TT i)) (TT j)) + S2 nT (fun i j => W (pw i) (pw j)) fun i j => ((G2 Ψ) (TT i)) (TT j)) = … -/ linarith
theorem S2_lt {m n} (h : m ≤ n) (A B : ℕ → ℕ → ℝ) : S2 n (fun i j => if i < m ∧ j < m then A i j else 0) B = S2 m A B := by
  simp only [S2, ite_and, ite_mul, zero_mul, sum_ite_irrel, sum_const_zero, sum_lt h]
theorem emb {n m} {x y : ℕ → ℕ} (h1 : ∀ a < m, x a < n ∧ y (x a) = a) (h2 : ∀ i < n, m ≤ y i ∨ x (y i) = i) (A B : ℕ → ℕ → ℝ) :
    S2 n (fun i j => if y i < m ∧ y j < m then A (y i) (y j) else 0) B = S2 m A fun a b => B (x a) (x b) := by
  have r (g : ℕ → ℕ → ℝ) : ∑ a ∈ range m, g a (x a) = ∑ i ∈ range n, if y i < m then g (y i) i else 0 := by
    rw [← sum_filter]; refine sum_nbij' x y ?_ ?_ ?_ ?_ ?_ <;> simp +contextual [h1]
    --> ⊢ ∀ a < n, y a < m → x (y a) = a
    exact fun i a b => (h2 i a).resolve_left (by omega)
  unfold S2; rw [r fun a i => ∑ b ∈ range m, A a b * B i (x b)]; refine sum_congr rfl fun i _ => ?_
  --> i : ℕ;  x✝ : i ∈ range n
  --> ⊢ ∑ j ∈ range n, … i j * B i j = if y i < m then ∑ b ∈ range m, A (y i) b * B i (x b) else 0
  rw [r fun b j => A (y i) b * B i j]; /-> ⊢ … = if y i < m then ∑ i_1 ∈ range n, if y i_1 < m then A (y i) (y i_1) * B i i_1 else 0 else 0 -/ by_cases h : y i < m <;> simp [h]
theorem Ten_act {n} {e : ℕ → Orb} (h : lM ≤ n) (he : ∀ a < lM, e a = lφ a) (A : ℕ → ℕ → ℝ) :
    Ten n e (fun a b => if a < lM ∧ b < lM then A a b else 0) = ∑ x ∈ range nT, (if x < M2 then A (x / lM) (x % lM) else 0) • TT x := by
  simp only [Ten, ite_and, ite_smul, zero_smul, sum_ite_irrel, sum_const_zero, sum_lt h, sum_lt (show M2 ≤ nT from Nat.le_add_right ..)]
  --> ⊢ ∑ i ∈ range lM, ∑ i_1 ∈ range lM, A i i_1 • e i ⊗ₜ[ℝ] e i_1 = ∑ i ∈ range M2, A (i / lM) (i % lM) • TT i
  trans ∑ a ∈ range lM, ∑ b ∈ range lM, A a b • (lφ a ⊗ₜ[ℝ] lφ b)
  --> ⊢ … = ∑ a ∈ range lM, ∑ b ∈ range lM, A a b • lφ a ⊗ₜ[ℝ] lφ b
  · exact sum_congr rfl fun a p => sum_congr rfl fun b q => by rw [he a (mem_range.1 p), he b (mem_range.1 q)]
  --> ⊢ ∑ a ∈ range lM, ∑ b ∈ range lM, A a b • lφ a ⊗ₜ[ℝ] lφ b = ∑ i ∈ range M2, A (i / lM) (i % lM) • TT i
  rw [← sum_range_div_mod]; /-> ⊢ ∑ p ∈ range (lM * lM), A (p / lM) (p % lM) • lφ (p / lM) ⊗ₜ[ℝ] lφ (p % lM) = … -/ exact sum_congr rfl fun x k => by rw [TT, if_pos (mem_range.1 k)]
theorem ov_lc (n e x y) : ov (lc n e x) (lc n e y) = ∑ a ∈ range n, x a * ∑ b ∈ range n, y b * ov (e a) (e b) := by
  rw [lc, bl]; /-> ⊢ ∑ i ∈ range n, x i * (ov (e i)) (lc n e y) = ∑ a ∈ range n, x a * ∑ b ∈ range n, y b * (ov (e a)) (e b) -/ simp only [lc, br]
end Y
end
end

-- Module Grp
def Grp.Facts : Prop :=
  (∀ «i» : ℕ, «i» < (5 : ℕ) → ((0 : ℝ) < (Numerics.«g0xW» «i» «i»))) ∧
  (((0 : ℝ) < (Numerics.«g0xsg»)) ∧ ((∀ «a» : ℕ, «a» < Numerics.«g0xne» → (((Numerics.«g0xix» «a») < Numerics.«hnf») ∧ ((Numerics.«g0xiv» (Numerics.«g0xix» «a»)) = «a»))) ∧ ((∀ «i» : ℕ, «i» < … (the rest restates the numerics in Lean)
section
noncomputable section
namespace Y
open Finset QM Numerics

theorem g0xnn (F : Grp.Facts) {Ψ : Fock} (h1 : inner ℝ Ψ Ψ = 1) :
    0 ≤ g0xc + S2 hnf g0xme (fun i j => g1 Ψ (hf i) (hf j)) + S2 nT g0xWe fun i j => G2 Ψ (TT i) (TT j) := by
  have gs := F.1
  --> gs : ∀ i < 5, 0 < g0xW i i
  obtain ⟨sg, i1, i2, tk, dd⟩ := F.2.1
  --> sg : 0 < g0xsg;  i1 : ∀ a < g0xne, g0xix a < hnf ∧ g0xiv (g0xix a) = a
  --> i2 : ∀ i < hnf, g0xne ≤ g0xiv i ∨ g0xix (g0xiv i) = i
  --> tk : ∀ i < 5, ∀ j < 5, tc (0 + 5 * i + j) = g0xnd ∧ «to» (0 + 5 * i + j) = g0xdo ∧ pw (M2 + (0 + 5 * i + j)) = M2 + (0 + 5 * j + i)
  --> dd : ∀ d < g0xnd, g0xla d < g0xne ∧ g0xlb d < g0xne ∧ dfa (g0xdo + d) = g0xix (g0xla d) ∧ dfb (g0xdo + d) = g0xix (g0xlb d) ∧ hfc (g0xix (g0xla d)) = 1 ∧ hfc (g0xix (g0xlb d)) = 1 ∧ hfv (g0xix (g0xla d)) 0 = 1 ∧ hfv (g0xix (g0xlb d)) 0 = 1
  clear F
  obtain ⟨e, he⟩ : ∃ e : ℕ → Orb, ∀ a, hf (g0xix a) = e a := ⟨_, fun _ => rfl⟩
  have le : lM ≤ g0xne := Nat.le_add_right ..
  have ea (a) (h : a < lM) : e a = lφ a := by rw [← he, g0xix, if_pos h, hf_act h]
  have S (a b) : ov (e a) (e b) = g0xS a b := by rw [g0xS, hFO_eq, he, he]
  have on : ON 5 fun i => lc g0xne e (g0xUe i) := by
    convert gsON hf hFO g0xC g0xW g0xU hFO_eq (fun i j => by rw [g0xW]) (fun i p => by rw [g0xU]) gs using 2 with i
    --> i : ℕ  ⊢ lc g0xne e (g0xUe i) = lc lM hf (g0xU i)
    simp only [lc, g0xUe, ite_smul, zero_smul, sum_lt le]
    --> ⊢ ∑ i_1 ∈ range lM, g0xU i i_1 • e i_1 = ∑ a ∈ range lM, g0xU i a • hf a
    exact sum_congr rfl fun a h => by rw [← he, g0xix, if_pos (mem_range.1 h)]
  have z {i j} (h : g0xuse i j = 0) (c a) : g0xff i j c a = 0 := if_pos (.inl h)
  have g := group h1 g0xne g0xng e g0xUe g0xX g0xs g0xSF g0xOm g0xOO g0xff g0xt g0xrep g0xG (fun i j a b => if a < lM ∧ b < lM then g0xY i j a b else 0)
    (fun i j a b => g0xDm i j a b + if a < lM ∧ b < lM then g0xY i j a b else 0) g0xal g0xbe tiny (fun _ _ _ => add_pos_of_nonneg_of_pos (abs_nonneg _) tiny_pos) (fun _ _ _ => add_pos_of_nonneg_of_pos (abs_nonneg _) tiny_pos) tiny_pos g0xsg g0xkap sg on
    (fun i j a b => ite_eq_right_iff.2 fun h => by simp [z h])
    (fun i j k l => by
      --> i j k l : ℕ
      --> ⊢ g0xG i j k l = ∑ c ∈ range g0xng, (ov (lc g0xne e (g0xff i j c))) (lc g0xne e (g0xff k l c))
      have k (c a) : g0xfS k l c a = ∑ b ∈ range g0xne, g0xff k l c b * g0xS a b := ite_eq_right_iff.2 fun h => by simp [z h]
      --> ⊢ g0xG i j k✝ l = ∑ c ∈ range g0xng, (ov (lc g0xne e (g0xff i j c))) (lc g0xne e (g0xff k✝ l c))
      simp only [ov_lc, S, g0xG, k]) (fun _ _ => rfl) (fun _ _ => rfl) (fun _ _ => by simp only [S]; rfl) (by simp only [ov_lc, S]; rfl) (fun _ _ _ _ => rfl)
  refine g.trans_eq (congrArg₂ (· + ·) (congrArg₂ (· + ·) ?_ ?_) ?_)
  --> ⊢ (S2 g0xne g0xOO fun a b => (ov (e a)) (e b)) / g0xsg + ∑ i ∈ range 5, ∑ j ∈ range 5, ∑ a ∈ range g0xne, ∑ b ∈ range g0xne, |g0xDm i j a b + if a < lM ∧ b < lM then g0xY i j a b else 0| * (4 * (√((ov (e a)) (e a)) * √((ov (e b)) (e b)))) = g0xc
  · simp only [S, g0xc, g0xerr, g0xnr, S2]
  --> ⊢ (S2 g0xne (fun a b => (1 + 4 * g0xkap / g0xsg) * ∑ c ∈ range g0xng, g0xX c a * g0xX c b + ∑ i ∈ range 5, ∑ j ∈ range 5, ∑ c ∈ range g0xng, g0xff i j c a * FK g0xff g0xal g0xbe tiny i j b c - g0xOO a b / g0xsg) fun a b => ((g1 Ψ) (e a)) (e b)) = …
  · have k (i j a b) : (if g0xuse i j = 0 then 0 else ∑ c ∈ range g0xng, g0xff i j c a * g0xf2 i j b c) = ∑ c ∈ range g0xng, g0xff i j c a * FK g0xff g0xal g0xbe tiny i j b c :=
      ite_eq_right_iff.2 fun h => by simp [z h]
    unfold g0xme; rw [emb i1 i2]; unfold g0xm; /-> ⊢ … = S2 g0xne (fun a b => ((1 + 4 * g0xkap / g0xsg) * ∑ c ∈ range g0xng, g0xX c a * g0xX c b + ∑ i ∈ range 5, ∑ j ∈ range 5, if g0xuse i j = 0 then 0 else ∑ c ∈ range g0xng, g0xff i j c a * g0xf2 i j b c) - g0xOO a b / g0xsg) fun a b => ((g1 Ψ) (hf (g0xix a))) (hf (g0xix b)) -/ simp only [he, k]
  --> ⊢ ∑ i ∈ range 5, ∑ j ∈ range 5, ((G2 Ψ) (lc g0xne e (g0xUe i) ⊗ₜ[ℝ] lc g0xne e (g0xUe j))) (Ten g0xne e (g0xt i j) + sw (Ten g0xne e (g0xt j i)) + Ten g0xne e fun a b => if a < lM ∧ b < lM then g0xY i j a b else 0) = …
  unfold g0xWe; simp only [S2_sum, S2_outer]
  --> ⊢ … = ∑ x ∈ range 5, ∑ x_1 ∈ range 5, ((G2 Ψ) (∑ i ∈ range nT, g0xXv i x x_1 • TT i)) (∑ i ∈ range nT, g0xYv i x x_1 • TT i)
  have t (i) (hi : i < 5) (j) (hj : j < 5) : Ten g0xne e (g0xt i j) = gem (0 + 5 * i + j) := by
    have : g0xt i j = fun a b => ∑ d ∈ range g0xnd, if a = g0xla d ∧ b = g0xlb d then tv (0 + 5 * i + j) d else 0 :=
      funext₂ fun a b => ite_eq_right_iff.2 fun h => (sum_eq_zero fun d hd => if_neg fun k => by
        --> a b : ℕ;  h : g0xhit a b = 0;  d : ℕ;  hd : d ∈ range g0xnd;  k : a = g0xla d ∧ b = g0xlb d  ⊢ False
        have := sum_eq_zero_iff.1 h d hd; rw [if_pos k] at this; omega).symm
    rw [this, Ten_sum, gem, sp, (tk i hi j hj).1]; refine sum_congr rfl fun d hd => ?_
    --> d : ℕ;  hd : d ∈ range g0xnd
    --> ⊢ (Ten g0xne e fun a b => if a = g0xla d ∧ b = g0xlb d then tv (0 + 5 * i + j) d else 0) = tv (0 + 5 * i + j) d • Dic (ti (0 + 5 * i + j) d)
    obtain ⟨a1, a2, a3, a4, a5, a6, a7, a8⟩ := dd d (mem_range.1 hd)
    --> a1 : g0xla d < g0xne;  a2 : g0xlb d < g0xne;  a3 : dfa (g0xdo + d) = g0xix (g0xla d)
    --> a4 : dfb (g0xdo + d) = g0xix (g0xlb d);  a5 : hfc (g0xix (g0xla d)) = 1
    --> a6 : hfc (g0xix (g0xlb d)) = 1;  a7 : hfv (g0xix (g0xla d)) 0 = 1;  a8 : hfv (g0xix (g0xlb d)) 0 = 1
    simp only [Ten, ite_and, ite_smul, zero_smul, sum_ite_irrel, sum_const_zero, sum_ite_eq', mem_range, a1, a2, if_true]
    --> ⊢ tv (0 + 5 * i + j) d • e (g0xla d) ⊗ₜ[ℝ] e (g0xlb d) = tv (0 + 5 * i + j) d • Dic (ti (0 + 5 * i + j) d)
    simp only [ti, (tk i hi j hj).2.1, Dic, dca, dcb, a3, a4, ← he, hf, sp, a5, a6, sum_range_one, a7, a8, one_smul]
  refine sum_congr rfl fun i hi => sum_congr rfl fun j hj => congrArg₂ (G2 Ψ · ·) ?_ ?_
  --> i : ℕ;  hi : i ∈ range 5;  j : ℕ;  hj : j ∈ range 5
  --> ⊢ lc g0xne e (g0xUe i) ⊗ₜ[ℝ] lc g0xne e (g0xUe j) = ∑ i_1 ∈ range nT, g0xXv i_1 i j • TT i_1
  · rw [← Ten_outer]; refine Eq.trans (congrArg _ (funext₂ fun a b => ?_)) (Ten_act le ea fun a b => g0xU i a * g0xU j b)
    --> a b : ℕ  ⊢ g0xUe i a * g0xUe j b = if a < lM ∧ b < lM then g0xU i a * g0xU j b else 0
    exact ite_zero_mul_ite_zero ..
  --> i : ℕ;  hi : i ∈ range 5;  j : ℕ;  hj : j ∈ range 5  ⊢ … = ∑ i_1 ∈ range nT, g0xYv i_1 i j • TT i_1
  rw [mem_range] at hi hj
  --> hi : i < 5;  hj : j < 5
  simp only [g0xYv, add_smul, sum_add_distrib]; rw [Ten_act le ea, t i hi j hj, t j hj i hi, add_left_inj]
  --> ⊢ gem (0 + 5 * i + j) + sw (gem (0 + 5 * j + i)) = ∑ x ∈ range nT, kdn x (M2 + (0 + 5 * i + j)) • TT x
  have : M2 + (0 + 5 * i + j) < nT := by unfold nT; /-> ⊢ M2 + (0 + 5 * i + j) < M2 + 100 -/ omega
  simp only [kdn, ite_smul, one_smul, zero_smul, sum_ite_eq', mem_range, this, if_true]
  --> ⊢ gem (0 + 5 * i + j) + sw (gem (0 + 5 * j + i)) = TT (M2 + (0 + 5 * i + j))
  rw [TT, if_neg (by omega), (tk i hi j hj).2.2, Nat.add_sub_cancel_left, Nat.add_sub_cancel_left]

theorem g1xnn (F : Grp.Facts) {Ψ : Fock} (h1 : inner ℝ Ψ Ψ = 1) :
    0 ≤ g1xc + S2 hnf g1xme (fun i j => g1 Ψ (hf i) (hf j)) + S2 nT g1xWe fun i j => G2 Ψ (TT i) (TT j) := by
  have gs := F.2.2.1
  --> gs : ∀ i < 5, 0 < g1xW i i
  obtain ⟨sg, i1, i2, tk, dd⟩ := F.2.2.2.1
  --> sg : 0 < g1xsg;  i1 : ∀ a < g1xne, g1xix a < hnf ∧ g1xiv (g1xix a) = a
  --> i2 : ∀ i < hnf, g1xne ≤ g1xiv i ∨ g1xix (g1xiv i) = i
  --> tk : ∀ i < 5, ∀ j < 5, tc (25 + 5 * i + j) = g1xnd ∧ «to» (25 + 5 * i + j) = g1xdo ∧ pw (M2 + (25 + 5 * i + j)) = M2 + (25 + 5 * j + i)
  --> dd : ∀ d < g1xnd, g1xla d < g1xne ∧ g1xlb d < g1xne ∧ dfa (g1xdo + d) = g1xix (g1xla d) ∧ dfb (g1xdo + d) = g1xix (g1xlb d) ∧ hfc (g1xix (g1xla d)) = 1 ∧ hfc (g1xix (g1xlb d)) = 1 ∧ hfv (g1xix (g1xla d)) 0 = 1 ∧ hfv (g1xix (g1xlb d)) 0 = 1
  clear F
  obtain ⟨e, he⟩ : ∃ e : ℕ → Orb, ∀ a, hf (g1xix a) = e a := ⟨_, fun _ => rfl⟩
  have le : lM ≤ g1xne := Nat.le_add_right ..
  have ea (a) (h : a < lM) : e a = lφ a := by rw [← he, g1xix, if_pos h, hf_act h]
  have S (a b) : ov (e a) (e b) = g1xS a b := by rw [g1xS, hFO_eq, he, he]
  have on : ON 5 fun i => lc g1xne e (g1xUe i) := by
    convert gsON hf hFO g1xC g1xW g1xU hFO_eq (fun i j => by rw [g1xW]) (fun i p => by rw [g1xU]) gs using 2 with i
    --> i : ℕ  ⊢ lc g1xne e (g1xUe i) = lc lM hf (g1xU i)
    simp only [lc, g1xUe, ite_smul, zero_smul, sum_lt le]
    --> ⊢ ∑ i_1 ∈ range lM, g1xU i i_1 • e i_1 = ∑ a ∈ range lM, g1xU i a • hf a
    exact sum_congr rfl fun a h => by rw [← he, g1xix, if_pos (mem_range.1 h)]
  have z {i j} (h : g1xuse i j = 0) (c a) : g1xff i j c a = 0 := if_pos (.inl h)
  have g := group h1 g1xne g1xng e g1xUe g1xX g1xs g1xSF g1xOm g1xOO g1xff g1xt g1xrep g1xG (fun i j a b => if a < lM ∧ b < lM then g1xY i j a b else 0)
    (fun i j a b => g1xDm i j a b + if a < lM ∧ b < lM then g1xY i j a b else 0) g1xal g1xbe tiny (fun _ _ _ => add_pos_of_nonneg_of_pos (abs_nonneg _) tiny_pos) (fun _ _ _ => add_pos_of_nonneg_of_pos (abs_nonneg _) tiny_pos) tiny_pos g1xsg g1xkap sg on
    (fun i j a b => ite_eq_right_iff.2 fun h => by simp [z h])
    (fun i j k l => by
      --> i j k l : ℕ
      --> ⊢ g1xG i j k l = ∑ c ∈ range g1xng, (ov (lc g1xne e (g1xff i j c))) (lc g1xne e (g1xff k l c))
      have k (c a) : g1xfS k l c a = ∑ b ∈ range g1xne, g1xff k l c b * g1xS a b := ite_eq_right_iff.2 fun h => by simp [z h]
      --> ⊢ g1xG i j k✝ l = ∑ c ∈ range g1xng, (ov (lc g1xne e (g1xff i j c))) (lc g1xne e (g1xff k✝ l c))
      simp only [ov_lc, S, g1xG, k]) (fun _ _ => rfl) (fun _ _ => rfl) (fun _ _ => by simp only [S]; rfl) (by simp only [ov_lc, S]; rfl) (fun _ _ _ _ => rfl)
  refine g.trans_eq (congrArg₂ (· + ·) (congrArg₂ (· + ·) ?_ ?_) ?_)
  --> ⊢ (S2 g1xne g1xOO fun a b => (ov (e a)) (e b)) / g1xsg + ∑ i ∈ range 5, ∑ j ∈ range 5, ∑ a ∈ range g1xne, ∑ b ∈ range g1xne, |g1xDm i j a b + if a < lM ∧ b < lM then g1xY i j a b else 0| * (4 * (√((ov (e a)) (e a)) * √((ov (e b)) (e b)))) = g1xc
  · simp only [S, g1xc, g1xerr, g1xnr, S2]
  --> ⊢ (S2 g1xne (fun a b => (1 + 4 * g1xkap / g1xsg) * ∑ c ∈ range g1xng, g1xX c a * g1xX c b + ∑ i ∈ range 5, ∑ j ∈ range 5, ∑ c ∈ range g1xng, g1xff i j c a * FK g1xff g1xal g1xbe tiny i j b c - g1xOO a b / g1xsg) fun a b => ((g1 Ψ) (e a)) (e b)) = …
  · have k (i j a b) : (if g1xuse i j = 0 then 0 else ∑ c ∈ range g1xng, g1xff i j c a * g1xf2 i j b c) = ∑ c ∈ range g1xng, g1xff i j c a * FK g1xff g1xal g1xbe tiny i j b c :=
      ite_eq_right_iff.2 fun h => by simp [z h]
    unfold g1xme; rw [emb i1 i2]; unfold g1xm; /-> ⊢ … = S2 g1xne (fun a b => ((1 + 4 * g1xkap / g1xsg) * ∑ c ∈ range g1xng, g1xX c a * g1xX c b + ∑ i ∈ range 5, ∑ j ∈ range 5, if g1xuse i j = 0 then 0 else ∑ c ∈ range g1xng, g1xff i j c a * g1xf2 i j b c) - g1xOO a b / g1xsg) fun a b => ((g1 Ψ) (hf (g1xix a))) (hf (g1xix b)) -/ simp only [he, k]
  --> ⊢ ∑ i ∈ range 5, ∑ j ∈ range 5, ((G2 Ψ) (lc g1xne e (g1xUe i) ⊗ₜ[ℝ] lc g1xne e (g1xUe j))) (Ten g1xne e (g1xt i j) + sw (Ten g1xne e (g1xt j i)) + Ten g1xne e fun a b => if a < lM ∧ b < lM then g1xY i j a b else 0) = …
  unfold g1xWe; simp only [S2_sum, S2_outer]
  --> ⊢ … = ∑ x ∈ range 5, ∑ x_1 ∈ range 5, ((G2 Ψ) (∑ i ∈ range nT, g1xXv i x x_1 • TT i)) (∑ i ∈ range nT, g1xYv i x x_1 • TT i)
  have t (i) (hi : i < 5) (j) (hj : j < 5) : Ten g1xne e (g1xt i j) = gem (25 + 5 * i + j) := by
    have : g1xt i j = fun a b => ∑ d ∈ range g1xnd, if a = g1xla d ∧ b = g1xlb d then tv (25 + 5 * i + j) d else 0 :=
      funext₂ fun a b => ite_eq_right_iff.2 fun h => (sum_eq_zero fun d hd => if_neg fun k => by
        --> a b : ℕ;  h : g1xhit a b = 0;  d : ℕ;  hd : d ∈ range g1xnd;  k : a = g1xla d ∧ b = g1xlb d  ⊢ False
        have := sum_eq_zero_iff.1 h d hd; rw [if_pos k] at this; omega).symm
    rw [this, Ten_sum, gem, sp, (tk i hi j hj).1]; refine sum_congr rfl fun d hd => ?_
    --> d : ℕ;  hd : d ∈ range g1xnd
    --> ⊢ (Ten g1xne e fun a b => if a = g1xla d ∧ b = g1xlb d then tv (25 + 5 * i + j) d else 0) = tv (25 + 5 * i + j) d • Dic (ti (25 + 5 * i + j) d)
    obtain ⟨a1, a2, a3, a4, a5, a6, a7, a8⟩ := dd d (mem_range.1 hd)
    --> a1 : g1xla d < g1xne;  a2 : g1xlb d < g1xne;  a3 : dfa (g1xdo + d) = g1xix (g1xla d)
    --> a4 : dfb (g1xdo + d) = g1xix (g1xlb d);  a5 : hfc (g1xix (g1xla d)) = 1
    --> a6 : hfc (g1xix (g1xlb d)) = 1;  a7 : hfv (g1xix (g1xla d)) 0 = 1;  a8 : hfv (g1xix (g1xlb d)) 0 = 1
    simp only [Ten, ite_and, ite_smul, zero_smul, sum_ite_irrel, sum_const_zero, sum_ite_eq', mem_range, a1, a2, if_true]
    --> ⊢ tv (25 + 5 * i + j) d • e (g1xla d) ⊗ₜ[ℝ] e (g1xlb d) = tv (25 + 5 * i + j) d • Dic (ti (25 + 5 * i + j) d)
    simp only [ti, (tk i hi j hj).2.1, Dic, dca, dcb, a3, a4, ← he, hf, sp, a5, a6, sum_range_one, a7, a8, one_smul]
  refine sum_congr rfl fun i hi => sum_congr rfl fun j hj => congrArg₂ (G2 Ψ · ·) ?_ ?_
  --> i : ℕ;  hi : i ∈ range 5;  j : ℕ;  hj : j ∈ range 5
  --> ⊢ lc g1xne e (g1xUe i) ⊗ₜ[ℝ] lc g1xne e (g1xUe j) = ∑ i_1 ∈ range nT, g1xXv i_1 i j • TT i_1
  · rw [← Ten_outer]; refine Eq.trans (congrArg _ (funext₂ fun a b => ?_)) (Ten_act le ea fun a b => g1xU i a * g1xU j b)
    --> a b : ℕ  ⊢ g1xUe i a * g1xUe j b = if a < lM ∧ b < lM then g1xU i a * g1xU j b else 0
    exact ite_zero_mul_ite_zero ..
  --> i : ℕ;  hi : i ∈ range 5;  j : ℕ;  hj : j ∈ range 5  ⊢ … = ∑ i_1 ∈ range nT, g1xYv i_1 i j • TT i_1
  rw [mem_range] at hi hj
  --> hi : i < 5;  hj : j < 5
  simp only [g1xYv, add_smul, sum_add_distrib]; rw [Ten_act le ea, t i hi j hj, t j hj i hi, add_left_inj]
  --> ⊢ gem (25 + 5 * i + j) + sw (gem (25 + 5 * j + i)) = ∑ x ∈ range nT, kdn x (M2 + (25 + 5 * i + j)) • TT x
  have : M2 + (25 + 5 * i + j) < nT := by unfold nT; /-> ⊢ M2 + (25 + 5 * i + j) < M2 + 100 -/ omega
  simp only [kdn, ite_smul, one_smul, zero_smul, sum_ite_eq', mem_range, this, if_true]
  --> ⊢ gem (25 + 5 * i + j) + sw (gem (25 + 5 * j + i)) = TT (M2 + (25 + 5 * i + j))
  rw [TT, if_neg (by omega), (tk i hi j hj).2.2, Nat.add_sub_cancel_left, Nat.add_sub_cancel_left]

theorem g2xnn (F : Grp.Facts) {Ψ : Fock} (h1 : inner ℝ Ψ Ψ = 1) :
    0 ≤ g2xc + S2 hnf g2xme (fun i j => g1 Ψ (hf i) (hf j)) + S2 nT g2xWe fun i j => G2 Ψ (TT i) (TT j) := …  -- left out, as it's much like another proof

theorem g3xnn (F : Grp.Facts) {Ψ : Fock} (h1 : inner ℝ Ψ Ψ = 1) :
    0 ≤ g3xc + S2 hnf g3xme (fun i j => g1 Ψ (hf i) (hf j)) + S2 nT g3xWe fun i j => G2 Ψ (TT i) (TT j) := …  -- left out, as it's much like another proof
end Y
end
end

-- Module Sys
section
noncomputable section
namespace Y
open Finset QM Numerics

def Sy := screened yuk 17 9 nuclei
theorem chg_nn (b) : 0 ≤ chg b := by unfold chg; positivity
def vN (y : Space) : ℝ := ∑ b ∈ range 4, chg b * yuk ‖y - pt (cen b)‖
theorem nuc_eq : nuclei = [(chg 0, pt (cen 0)), (chg 1, pt (cen 1)), (chg 2, pt (cen 2)), (chg 3, pt (cen 3))] := by
  have this (c : ℕ → ℝ) : pt c = !₂[c 0, c 1, c 2] := by ext k; /-> k : Fin 3  ⊢ (pt c).ofLp k = !₂[c 0, c 1, c 2].ofLp k -/ fin_cases k <;> rfl
  simp only [this]; /-> ⊢ nuclei = [(chg 0, !₂[cen 0 0, cen 0 1, cen 0 2]), (chg 1, !₂[cen 1 0, cen 1 1, cen 1 2]), (chg 2, !₂[cen 2 0, cen 2 1, cen 2 2]), (chg 3, !₂[cen 3 0, cen 3 1, cen 3 2])] -/ rfl
theorem pot_Sy (x) : Sy.potential x = Enn + ∑ i, (∑ j ∈ Iio i, yuk ‖x i - x j‖ - vN (x i)) := by
  simp only [Sy, screened, nuc_eq]; refine congrArg₂ (· + ·) ?_ ?_
  --> ⊢ screenedRepulsion yuk [(chg 0, pt (cen 0)), (chg 1, pt (cen 1)), (chg 2, pt (cen 2)), (chg 3, pt (cen 3))] = Enn
  · simp [screenedRepulsion, Enn, sum_range_succ, cd2_eq, yk_eq]; ring
  --> ⊢ ∑ x_1, (∑ j < x_1, yuk ‖x x_1 - x j‖ - (List.map (fun n => n.1 * yuk ‖x x_1 - n.2‖) [(chg 0, pt (cen 0)), (chg 1, pt (cen 1)), (chg 2, pt (cen 2)), (chg 3, pt (cen 3))]).sum) = …
  all_goals simp [vN, sum_range_succ, add_assoc]
theorem mY {N} {A : Config N → Space} (h : Energy.Separation A) (m : Measurable A) : Mild fun x => yuk ‖A x‖ :=
  (h.mild 1).mono (by unfold yuk; exact Measurable.aestronglyMeasurable (by fun_prop)) fun x => (yuk_le (norm_nonneg _)).trans (le_abs_self _)
theorem wvN : Weight vN := by
  have k (b) : Weight fun y => yuk ‖y - pt (cen b)‖ :=
    (Hardy.weight (pt (cen b))).1.mono (by unfold yuk; exact Measurable.aestronglyMeasurable (by fun_prop)) fun _ => yuk_le (norm_nonneg _)
  unfold vN; /-> ⊢ Weight fun y => ∑ b ∈ range 4, chg b * yuk ‖y - pt (cen b)‖ -/ exact Weight.sum _ fun b _ => (k b).const_mul _
theorem wpart {N} {v : Space → ℝ} (h : Weight v) (i : Fin N) : Weight fun x : Config N => v (x i) := by fun_prop
theorem reg : Regular Sy := by
  refine Mild.regular ?_ (fun _ => one_pos) (sector_pauli 9)
  rw [funext pot_Sy]; unfold vN
  exact (Mild.const _).add (.sum _ fun i => .sub (.sum _ fun j => mY (Energy.pair i j) (by fun_prop))
    (.sum _ fun b => (mY (Energy.nucleus i _) (by fun_prop)).const_mul _))
variable {N : ℕ} {ψ V W : Config N → ℝ} {a b : ℝ}
structure Mean (ψ V : Config N → ℝ) (a : ℝ) : Prop where
  i : Integrable fun x => V x * ψ x ^ 2
  e : ∫ x, V x * ψ x ^ 2 = a
theorem Mean.of (h : Trial ψ) (w : Weight V) : Mean ψ V (∫ x, V x * ψ x ^ 2) := ⟨Energy.integrable w h, rfl⟩
theorem Mean.const (h : Trial ψ) (n : ∫ x, ψ x ^ 2 = 1) (c) : Mean ψ (fun _ => c) c :=
  ⟨Energy.integrable (Tempered.const _).weight h, by rw [integral_const_mul, n, mul_one]⟩
theorem Mean.add (h : Mean ψ V a) (k : Mean ψ W b) : Mean ψ (fun x => V x + W x) (a + b) := by
  constructor <;> simp only [add_mul]
  --> ⊢ Integrable (fun x => V x * ψ x ^ 2 + W x * ψ x ^ 2) volume
  · exact h.i.add k.i
  --> ⊢ ∫ (x : Config N), V x * ψ x ^ 2 + W x * ψ x ^ 2 = a + b
  · rw [integral_add h.i k.i, h.e, k.e]
theorem Mean.mul (h : Mean ψ V a) (c) : Mean ψ (fun x => c * V x) (c * a) := by
  constructor <;> simp only [mul_assoc]
  --> ⊢ Integrable (fun x => c * (V x * ψ x ^ 2)) volume
  · exact h.i.const_mul c
  --> ⊢ ∫ (x : Config N), c * (V x * ψ x ^ 2) = c * a
  · rw [integral_const_mul, h.e]
theorem Mean.sum {ι : Type} (s : Finset ι) {V : ι → Config N → ℝ} {a : ι → ℝ} (h : ∀ i, Mean ψ (V i) (a i)) :
    Mean ψ (fun x => ∑ i ∈ s, V i x) (∑ i ∈ s, a i) := by
  constructor <;> simp only [sum_mul]
  --> ⊢ Integrable (fun x => ∑ i ∈ s, V i x * ψ x ^ 2) volume
  · exact integrable_finsetSum _ fun i _ => (h i).i
  --> ⊢ ∫ (x : Config N), ∑ i ∈ s, V i x * ψ x ^ 2 = ∑ i ∈ s, a i
  · rw [integral_finsetSum _ fun i _ => (h i).i]; /-> ⊢ ∑ i ∈ s, ∫ (a : Config N), V i a * ψ a ^ 2 = ∑ i ∈ s, a i -/ exact sum_congr rfl fun i _ => (h i).e
theorem Mean.eq (h : Mean ψ V a) (k : ∀ x, W x = V x) : ∫ x, W x * ψ x ^ 2 = a := by simp only [k, h.e]
theorem Mean.le (h : Mean ψ V a) (k : Mean ψ W b) (l : ∀ᵐ x, V x ≤ W x) : a ≤ b := by
  rw [← h.e, ← k.e]; /-> ⊢ ∫ (x : Config N), V x * ψ x ^ 2 ≤ ∫ (x : Config N), W x * ψ x ^ 2 -/ exact integral_mono_ae h.i k.i (l.mono fun _ p => mul_le_mul_of_nonneg_right p (sq_nonneg _))
end Y
end
end

-- Module Lower
def Lower.Facts : Prop :=
  ((∀ «m» : ℕ, «m» < (Numerics.«kn» (4 : ℕ)) → (((0 : ℝ) ≤ (Numerics.«kco» (4 : ℕ) «m»)) ∧ ((0 : ℝ) < (Numerics.«kex» (4 : ℕ) «m»)))) ∧ ((∀ «j» : ℕ, «j» < Numerics.«nS» → ((Numerics.«smi» «j») < (Numerics.«kn» (4 : ℕ)))) ∧ ((∀ «b» : ℕ, «b» < (4 : ℕ) → ((0 : ℝ) < … (the rest restates the numerics in Lean)
section
noncomputable section
namespace Y
open Finset QM Numerics

theorem gramP (n) (c k : ℕ → ℕ) (L : ℕ → ℕ → ℝ) {T : ℕ → ℕ → ℝ}
    (h : ∀ i j, T i j = if j ≤ i ∧ c i = c j then ∑ t ∈ range (k (c i)), L i t * L j t else 0) : psd n fun i j => T (max i j) (min i j) := by
  refine psd_congr (psd_sum (s := (range n).image c) fun a _ => psd_gram n (range (k a)) fun i t => if a = c i then L i t else 0) fun i hi j _ => ?_
  --> i : ℕ;  hi : i < n;  j : ℕ;  x✝ : j < n
  --> ⊢ (∑ a ∈ image c (range n), ∑ a_1 ∈ range (k a), (if a = c i then L i a_1 else 0) * if a = c j then L j a_1 else 0) = T (max i j) (min i j)
  rw [sum_eq_single_of_mem (c i) (mem_image_of_mem _ (mem_range.2 hi)) fun a _ h => by simp [h], h]
  --> ⊢ (∑ a ∈ range (k (c i)), (if c i = c i then L i a else 0) * if c i = c j then L j a else 0) = if min i j ≤ max i j ∧ c (max i j) = c (min i j) then ∑ t ∈ range (k (c (max i j))), L (max i j) t * L (min i j) t else 0
  by_cases e : c i = c j <;> rcases le_total i j with l | l <;> simp [l, e, eq_comm (a := c j), mul_comm]
theorem swd_pos (s) : 0 < swd s := by unfold swd; /-> ⊢ 0 < if 0 < swr s then swr s else 1 -/ split_ifs <;> simp [*]
theorem sgx_nn (j) : 0 ≤ sgx j := by have := swd_pos j; have := kex_nn 4 (smi j); unfold sgx kwd; /-> this✝ : 0 < swd j;  this : 0 ≤ kex 4 (smi j)  ⊢ 0 ≤ 1 / (1 / (2 * kex 4 (smi j)) + swd j) -/ positivity
def Gs (j : ℕ) (y : Space) : ℝ := sfc j * Real.exp (-sgx j * ‖y - pt (cen (sce j))‖ ^ 2)
theorem tGs (j) : Tempered (Gs j) := (Tempered.const _).mul (tG (sgx_nn j) _)
theorem kpos (h : ∀ m < kn 4, 0 ≤ kco 4 m ∧ 0 < kex 4 m) (hm : ∀ j < nS, smi j < kn 4) (x : Config 17) (a : ℝ) (t : ℕ → ℝ) :
    2 * ∑ j ∈ range nS, t j * ((∑ i, Gs j (x i)) * a) ≤ (∑ i, ∑ j, Kn 4 ‖x i - x j‖) * a ^ 2 + S2 nS sKK fun j k => t j * t k := by
  let p : Fin 17 ⊕ ℕ → Space := Sum.elim x fun j => pt (cen (sce j))
  let w (m : ℕ) : Fin 17 ⊕ ℕ → ℝ := Sum.elim (fun _ => kwd m) swd
  let e (m : ℕ) : Fin 17 ⊕ ℕ → ℝ := Sum.elim (fun _ => 1) fun j => if m = smi j then 1 else 0
  obtain ⟨K, hK⟩ : ∃ K : _ → _ → ℝ, K = fun u v => ∑ m ∈ range (kn 4), e m u * e m v * cld m (w m u + w m v) (‖p u - p v‖ ^ 2) := ⟨_, rfl⟩
  --> K : Fin 17 ⊕ ℕ → Fin 17 ⊕ ℕ → ℝ
  --> hK : K = fun u v => ∑ m ∈ range (kn 4), e m u * e m v * cld m (w m u + w m v) (‖p u - p v‖ ^ 2)
  have P : PosKernel K := hK ▸ PosKernel.sum fun m k => by
    --> m : ℕ;  k : m ∈ range (kn 4)
    --> ⊢ PosKernel fun u v => e m u * e m v * cld m (w m u + w m v) (‖p u - p v‖ ^ 2)
    obtain ⟨c, d⟩ := h m (mem_range.1 k)
    --> c : 0 ≤ kco 4 m;  d : 0 < kex 4 m
    refine (posKernel_rank_one (e m)).mul ((posKernel_cloud_overlap p (s := w m) ?_).const_mul (by positivity))
    --> ⊢ ∀ (x : Fin 17 ⊕ ℕ), 0 < w m x
    rintro (i | j)
    --> i : Fin 17  ⊢ 0 < w m (Sum.inl i)
    · change 0 < 1 / (2 * kex 4 m); positivity
    --> j : ℕ  ⊢ 0 < w m (Sum.inr j)
    · exact swd_pos j
  have k1 (i j) : K (.inl i) (.inl j) = Kn 4 ‖x i - x j‖ := by
    rw [hK]; refine sum_congr rfl fun m k => ?_
    --> m : ℕ;  k : m ∈ range (kn 4)
    --> ⊢ e m (Sum.inl i) * e m (Sum.inl j) * cld m (w m (Sum.inl i) + w m (Sum.inl j)) (‖p (Sum.inl i) - p (Sum.inl j)‖ ^ 2) = kco 4 m * Real.exp (-kex 4 m * ‖x i - x j‖ ^ 2)
    obtain ⟨c, d⟩ := h m (mem_range.1 k)
    --> c : 0 ≤ kco 4 m;  d : 0 < kex 4 m
    simp only [e, w, p, Sum.elim_inl, cld]
    --> ⊢ 1 * 1 * (kco 4 m * √(kwd m + kwd m) ^ 3 * (Real.exp (-‖x i - x j‖ ^ 2 / (kwd m + kwd m)) / √(kwd m + kwd m) ^ 3)) = …
    have : kwd m + kwd m = 1 / kex 4 m := by unfold kwd; /-> ⊢ 1 / (2 * kex 4 m) + 1 / (2 * kex 4 m) = 1 / kex 4 m -/ ring
    rw [this, show -‖x i - x j‖ ^ 2 / (1 / kex 4 m) = -kex 4 m * ‖x i - x j‖ ^ 2 by field_simp]; /-> ⊢ 1 * 1 * (kco 4 m * √(1 / kex 4 m) ^ 3 * (… / √(1 / kex 4 m) ^ 3)) = kco 4 m * Real.exp (-kex 4 m * ‖x i - x j‖ ^ 2) -/ field_simp
  have k2 (i j) (k : j ∈ range nS) : K (.inl i) (.inr j) = Gs j (x i) := by
    simp [hK, e, w, p, hm j (mem_range.1 k), Gs, sfc, cld, sgx]; /-> ⊢ kco 4 (smi j) * √(kwd (smi j) + kwd (smi j)) ^ 3 * (Real.exp (-‖x i - pt (cen (sce j))‖ ^ 2 / (kwd (smi j) + swd j)) / √(kwd (smi j) + swd j) ^ 3) = kco 4 (smi j) * √(kwd (smi j) + kwd (smi j)) ^ 3 * (√(kwd (smi j) + swd j) ^ 3)⁻¹ * Real.exp (-((kwd (smi j) + swd j)⁻¹ * ‖x i - pt (cen (sce j))‖ ^ 2)) -/ ring_nf
  have k3 (j l) (k : l ∈ range nS) : K (.inr j) (.inr l) = sKK j l := by
    simp [hK, e, w, p, hm l (mem_range.1 k), sKK, cd2_eq]
    --> ⊢ (if smi l = smi j then cld (smi l) (swd j + swd l) (‖pt (cen (sce j)) - pt (cen (sce l))‖ ^ 2) else 0) = if smi j = smi l then cld (smi j) (swd j + swd l) (‖pt (cen (sce j)) - pt (cen (sce l))‖ ^ 2) else 0
    by_cases z : smi j = smi l <;> simp [z, eq_comm (a := smi l)]
  have := P.sum_nonneg (univ.disjSum (range nS)) (Sum.elim (fun _ => -a) t) id
  --> this : 0 ≤ ∑ i ∈ univ.disjSum (range nS), ∑ j ∈ univ.disjSum (range nS), Sum.elim (fun x => -a) t i * K (id i) (id j) * Sum.elim (fun x => -a) t j
  simp only [sum_disjSum, id, Sum.elim_inl, Sum.elim_inr, sum_add_distrib, P.symm (.inr _) (.inl _)] at this
  --> this : 0 ≤ ∑ x, ∑ x_1, -a * K (Sum.inl x) (Sum.inl x_1) * -a + ∑ x ∈ range nS, ∑ x_1, t x * K (Sum.inl x_1) (Sum.inr x) * -a + (∑ x, ∑ x_1 ∈ range nS, -a * K (Sum.inl x) (Sum.inr x_1) * t x_1 + ∑ x ∈ range nS, ∑ x_1 ∈ range nS, t x * K (Sum.inr x) (Sum.inr x_1) * t x_1)
  have e1 : ∑ i, ∑ j, -a * K (.inl i) (.inl j) * -a = (∑ i, ∑ j, Kn 4 ‖x i - x j‖) * a ^ 2 := by
    simp only [sum_mul, k1]; congr! 2; /-> x✝¹ : Fin 17;  a✝¹ : x✝¹ ∈ univ;  x✝ : Fin 17;  a✝ : x✝ ∈ univ  ⊢ -a * Kn 4 ‖x x✝¹ - x x✝‖ * -a = Kn 4 ‖x x✝¹ - x x✝‖ * a ^ 2 -/ ring
  have e2 : ∑ j ∈ range nS, ∑ i, t j * K (.inl i) (.inr j) * -a = -∑ j ∈ range nS, t j * ((∑ i, Gs j (x i)) * a) := by
    simp only [sum_mul, mul_sum, ← sum_neg_distrib]; /-> ⊢ … = ∑ x_1 ∈ range nS, ∑ x_2, -(t x_1 * (Gs x_1 (x x_2) * a)) -/ exact sum_congr rfl fun j k => sum_congr rfl fun i _ => by rw [k2 i j k]; /-> j : ℕ;  k : j ∈ range nS;  i : Fin 17;  x✝ : i ∈ univ  ⊢ t j * Gs j (x i) * -a = -(t j * (Gs j (x i) * a)) -/ ring
  have e3 : ∑ i, ∑ j ∈ range nS, -a * K (.inl i) (.inr j) * t j = ∑ j ∈ range nS, ∑ i, t j * K (.inl i) (.inr j) * -a := by
    rw [sum_comm]; congr! 2; /-> x✝¹ : ℕ;  a✝¹ : x✝¹ ∈ range nS;  x✝ : Fin 17;  a✝ : x✝ ∈ univ  ⊢ -a * K (Sum.inl x✝) (Sum.inr x✝¹) * t x✝¹ = t x✝¹ * K (Sum.inl x✝) (Sum.inr x✝¹) * -a -/ ring
  have e4 : ∑ j ∈ range nS, ∑ l ∈ range nS, t j * K (.inr j) (.inr l) * t l = S2 nS sKK fun j k => t j * t k :=
    sum_congr rfl fun j _ => sum_congr rfl fun l k => by rw [k3 j l k]; /-> j : ℕ;  x✝ : j ∈ range nS;  l : ℕ;  k : l ∈ range nS  ⊢ t j * sKK j l * t l = sKK j l * (fun j k => t j * t k) j l -/ ring
  linarith
def zeta (p : ℕ) : Orb := ∑ j ∈ range nsA, ∑ a ∈ range (nap0 + 1), zY p j a • mulO _ (tGs j) (prim (acode a))
theorem zR_eq (p) : zR p = ov (hf (oZ + p) - zeta p) (hf (oZ + p) - zeta p) := by
  have I (j a k b) : zI j a k b = ov (mulO _ (tGs j) (prim (acode a))) (mulO _ (tGs k) (prim (acode b))) := by
    rw [zI, GI_eq _ _ _ (add_nonneg (sgx_nn j) (sgx_nn k)), ov_eq]; congr 1; ext x
    --> x : Space
    --> ⊢ zc j k * Real.exp (-(sgx j + sgx k) * ‖x - pt (zC j k)‖ ^ 2) * (fn (prim (acode a)) x * fn (prim (acode b)) x) = fn ((mulO (Gs j) ⋯) (prim (acode a))) x * fn ((mulO (Gs k) ⋯) (prim (acode b))) x
    unfold zc zC; rw [mul_assoc (sfc j * sfc k), gprod (sgx_nn j) (sgx_nn k)]; simp only [fn_mulO, Gs]; /-> ⊢ sfc j * sfc k * (Real.exp (-sgx j * ‖x - pt (cen (sce j))‖ ^ 2) * Real.exp (-sgx k * ‖x - pt (cen (sce k))‖ ^ 2)) * … = sfc j * Real.exp (-sgx j * ‖x - pt (cen (sce j))‖ ^ 2) * fn (prim (acode a)) x * (sfc k * Real.exp (-sgx k * ‖x - pt (cen (sce k))‖ ^ 2) * fn (prim (acode b)) x) -/ ring
  --> I : ∀ (j a k b : ℕ), zI j a k b = (ov ((mulO (Gs j) ⋯) (prim (acode a)))) ((mulO (Gs k) ⋯) (prim (acode b)))
  have J (j a i) : zJ j a i = ov (mulO _ (tGs j) (prim (acode a))) (prim (hcode i)) := by
    rw [zJ, GI_eq _ _ _ (sgx_nn j), ov_eq]; /-> ⊢ ∫ (x : Space), sfc j * Real.exp (-sgx j * ‖x - pt (cen (sce j))‖ ^ 2) * (fn (prim (acode a)) x * fn (prim (hcode i)) x) = ∫ (x : Space), fn ((mulO (Gs j) ⋯) (prim (acode a))) x * fn (prim (hcode i)) x -/ simp only [fn_mulO, Gs, mul_assoc]
  --> J : ∀ (j a i : ℕ), zJ j a i = (ov ((mulO (Gs j) ⋯) (prim (acode a)))) (prim (hcode i))
  have : zR p = ov (zeta p) (zeta p - (2 : ℝ) • hf (oZ + p)) + hFO (oZ + p) (oZ + p) := by
    nth_rw 1 [zeta, map_sum ov, LinearMap.sum_apply]; simp only [bl]
    --> ⊢ zR p = ∑ x ∈ range nsA, ∑ i ∈ range (nap0 + 1), zY p x i * (ov ((mulO (Gs x) ⋯) (prim (acode i)))) (zeta p - 2 • hf (oZ + p)) + hFO (oZ + p) (oZ + p)
    simp only [zR, I, J, map_sub, zeta, hf, sp, map_sum, map_smul, smul_eq_mul]
  simp only [this, hFO_eq, map_sub, map_smul, smul_eq_mul, LinearMap.sub_apply, ov_comm (hf _) (zeta _)]; /-> ⊢ (ov (zeta p)) (zeta p) - 2 * (ov (zeta p)) (hf (oZ + p)) + (ov (hf (oZ + p))) (hf (oZ + p)) = (ov (hf (oZ + p))) (hf (oZ + p)) - (ov (zeta p)) (hf (oZ + p)) - ((ov (zeta p)) (hf (oZ + p)) - (ov (zeta p)) (zeta p)) -/ ring
theorem zeta_le {Ψ : Fock} (h1 : inner ℝ Ψ Ψ = 1) (on : ON lM lφ) (le : oZ + lM ≤ hnf) :
    S2 hnf (fun i j => if i < lM then kdn j (oZ + i) else 0) (fun i j => g1 Ψ (hf i) (hf j)) - zE ≤
    ∑ j ∈ range nS, S2 lM (sA j) fun p r => g1 Ψ (lφ p) (mulO _ (tGs j) (lφ r)) := by
  rw [nS, sum_range_add, sum_eq_zero (s := range nsB) fun j _ => by simp [S2, sA], add_zero]
  --> ⊢ … ≤ ∑ x ∈ range nsA, S2 lM (sA x) fun p r => ((g1 Ψ) (lφ p)) ((mulO (Gs x) ⋯) (lφ r))
  simp only [S2, ite_mul, zero_mul, sum_ite_irrel, sum_const_zero, sum_lt (show lM ≤ hnf by omega)]
  --> ⊢ ∑ i ∈ range lM, ∑ x ∈ range hnf, kdn x (oZ + i) * ((g1 Ψ) (hf i)) (hf x) - zE ≤ ∑ x ∈ range nsA, ∑ x_1 ∈ range lM, ∑ x_2 ∈ range lM, sA x x_1 x_2 * ((g1 Ψ) (lφ x_1)) ((mulO (Gs x) ⋯) (lφ x_2))
  rw [sum_comm (s := range nsA), zE, ← sum_sub_distrib]; refine sum_le_sum fun p h => ?_
  --> p : ℕ;  h : p ∈ range lM
  --> ⊢ ∑ x ∈ range hnf, kdn x (oZ + p) * ((g1 Ψ) (hf p)) (hf x) - 2 * √(zR p) ≤ ∑ x ∈ range nsA, ∑ x_1 ∈ range lM, sA x p x_1 * ((g1 Ψ) (lφ p)) ((mulO (Gs x) ⋯) (lφ x_1))
  rw [mem_range] at h
  --> h : p < lM
  have := g1_le h1 (lφ p) (hf (oZ + p) - zeta p)
  --> this : ((g1 Ψ) (lφ p)) (hf (oZ + p) - zeta p) ≤ 2 * (√((ov (lφ p)) (lφ p)) * √((ov (hf (oZ + p) - zeta p)) (hf (oZ + p) - zeta p)))
  rw [← zR_eq, on p h p h, if_pos rfl, Real.sqrt_one, map_sub] at this
  --> this : ((g1 Ψ) (lφ p)) (hf (oZ + p)) - ((g1 Ψ) (lφ p)) (zeta p) ≤ 2 * (1 * √(zR p))
  have e : g1 Ψ (lφ p) (zeta p) = ∑ j ∈ range nsA, ∑ r ∈ range lM, sA j p r * g1 Ψ (lφ p) (mulO _ (tGs j) (lφ r)) := by
    generalize g1 Ψ (lφ p) = l
    --> l : Orb →ₗ[ℝ] ℝ
    --> ⊢ l (zeta p) = ∑ j ∈ range nsA, ∑ r ∈ range lM, sA j p r * l ((mulO (Gs j) ⋯) (lφ r))
    simp only [zeta, lφ_eq, map_sum, map_smul, smul_eq_mul, zY, sum_mul, mul_sum, mul_assoc]; /-> ⊢ ∑ x ∈ range nsA, ∑ x_1 ∈ range (nap0 + 1), ∑ x_2 ∈ range lM, sA x p x_2 * (Cd x_2 x_1 * l ((mulO (Gs x) ⋯) (prim (acode x_1)))) = ∑ x ∈ range nsA, ∑ x_1 ∈ range lM, ∑ i ∈ range (nap0 + 1), sA x p x_1 * (Cd x_1 i * l ((mulO (Gs x) ⋯) (prim (acode i)))) -/ exact sum_congr rfl fun _ _ => sum_comm
  --> e : ((g1 Ψ) (lφ p)) (zeta p) = ∑ j ∈ range nsA, ∑ r ∈ range lM, sA j p r * ((g1 Ψ) (lφ p)) ((mulO (Gs j) ⋯) (lφ r))
  simp only [kdn, ite_mul, zero_mul, sum_ite_eq', mem_range, show oZ + p < hnf by omega, if_true, hf_act h]; /-> ⊢ 1 * ((g1 Ψ) (lφ p)) (hf (oZ + p)) - 2 * √(zR p) ≤ … -/ linarith
def vK (y : Space) : ℝ := ∑ j ∈ range nS, sqq j * Gs j y - vN y
theorem wS : Weight fun y => ∑ j ∈ range nS, sqq j * Gs j y := (Tempered.sum _ fun j _ => (Tempered.const _).mul (tGs j)).weight
theorem wvK : Weight vK := wS.sub wvN
theorem vK_ge (O : One.Facts) (F : Lower.Facts) (u : Orb) (hu : Test (fn u)) : rho * ov u u + theta * F1 htV u u ≤ form₁ vK (fn u) (fn u) := by
  obtain ⟨⟨-, -, he, -, th, -⟩, pw, -⟩ := F
  --> he : ∀ b < 4, 0 < hep b;  th : theta + 8 * ∑ b ∈ range 4, chg b * hep b ≤ 1
  --> pw : ∀ b < 4, ∀ i < meshn 0 + 1, ∀ z < 2, 0 ≤ (∑ j ∈ range nS, if sce j = b then glow (sqq j * sfc j) (sgx j) (mesh 0 i) (mesh 0 (i + 1)) z else 0) + chg b * yneg (hep b) (mesh 0 i) (mesh 0 (i + 1)) z + klow b (-(theta * lam b)) (mesh 0 i) (mesh 0 (i + 1)) z + hof b
  have wH (b) := (Hardy.weight (pt (cen b))).2
  --> wH : ∀ (b : ℕ), Weight fun x => 1 / ‖x - pt (cen b)‖ ^ 2
  have l : lam 0 = 1 - lam 1 - lam 2 - lam 3 := by simp [lam]
  have i1 := iu wvK u
  --> i1 : Integrable (fun x => vK x * fn u x ^ 2) volume
  have wX : Weight fun y => ∑ b ∈ range 4, chg b * hep b * (1 / ‖y - pt (cen b)‖ ^ 2) := Weight.sum _ fun b _ => (wH b).const_mul _
  have i2 := iu wX u
  --> i2 : Integrable (fun x => (∑ b ∈ range 4, chg b * hep b * (1 / ‖x - pt (cen b)‖ ^ 2)) * fn u x ^ 2) volume
  have i3 := (iu htV.weight u).const_mul theta
  --> i3 : Integrable (fun x => theta * (GV hvn hvc hvg hvC x * fn u x ^ 2)) volume
  have i4 := iu (Tempered.const rho).weight u
  --> i4 : Integrable (fun x => rho * fn u x ^ 2) volume
  have := integral_mono_ae (i4.add i3) (i1.add i2) (by
    --> ⊢ ((fun x => rho * fn u x ^ 2) + fun x => theta * (GV hvn hvc hvg hvC x * fn u x ^ 2)) ≤ᵐ[volume] (fun x => vK x * fn u x ^ 2) + fun x => (∑ b ∈ range 4, chg b * hep b * (1 / ‖x - pt (cen b)‖ ^ 2)) * fn u x ^ 2
    filter_upwards [ae_all_iff.2 fun b : ℕ => volume.ae_ne (pt (cen b))] with y hy
    --> y : Space;  hy : ∀ (i : ℕ), y ≠ pt (cen i)  ⊢ … y ≤ ((fun x => vK x * fn u x ^ 2) + …) y
    simp only [Pi.add_apply, ← mul_assoc, ← add_mul]; refine mul_le_mul_of_nonneg_right ?_ (sq_nonneg _)
    --> ⊢ rho + theta * GV hvn hvc hvg hvC y ≤ vK y + ∑ b ∈ range 4, chg b * hep b * (1 / ‖y - pt (cen b)‖ ^ 2)
    have k (b) (hb : b ∈ range 4) : 0 ≤ ∑ j ∈ range nS, (if sce j = b then sqq j * Gs j y else 0) +
        chg b * (hep b * (1 / ‖y - pt (cen b)‖ ^ 2) - yuk ‖y - pt (cen b)‖) + -(theta * lam b) * VA b y + hof b := by
      rw [mem_range] at hb
      --> hb : b < 4
      obtain ⟨i, hi, c⟩ := cover 0 (norm_pos_iff.2 (sub_ne_zero.2 (hy b)))
      --> i : ℕ;  hi : i < meshn 0 + 1;  c : Cell (mesh 0 i) (mesh 0 (i + 1)) ‖y - pt (cen b)‖
      refine Low.nn ((((Low.sum _ fun j => ?_).add ((c.yn (he b hb)).mul (chg_nn b))).add (c.k b _)).add (.const _)) c (pw b hb i hi)
      --> j : ℕ
      --> ⊢ Low (mesh 0 i) (mesh 0 (i + 1)) ‖y - pt (cen b)‖ (fun z => if sce j = b then glow (sqq j * sfc j) (sgx j) (mesh 0 i) (mesh 0 (i + 1)) z else 0) (if sce j = b then sqq j * Gs j y else 0)
      by_cases e : sce j = b <;> simp only [e, if_true, if_false, Gs, ← mul_assoc]
      --> e : sce j = b
      --> ⊢ Low (mesh 0 i) (mesh 0 (i + 1)) ‖y - pt (cen b)‖ (fun z => …) (sqq j * sfc j * Real.exp (-sgx j * ‖y - pt (cen b)‖ ^ 2))
      · exact c.g _ (sgx_nn j)
      --> e : ¬sce j = b  ⊢ Low (mesh 0 i) (mesh 0 (i + 1)) ‖y - pt (cen b)‖ (fun z => 0) 0
      · exact .const _
    have s := sum_nonneg k
    --> s : 0 ≤ ∑ i ∈ range 4, ((∑ j ∈ range nS, if sce j = i then sqq j * Gs j y else 0) + chg i * (hep i * (1 / ‖y - pt (cen i)‖ ^ 2) - yuk ‖y - pt (cen i)‖) + -(theta * lam i) * VA i y + hof i)
    simp only [sum_add_distrib] at s
    --> s : 0 ≤ (∑ x ∈ range 4, ∑ j ∈ range nS, if sce j = x then sqq j * Gs j y else 0) + ∑ x ∈ range 4, chg x * (hep x * (1 / ‖y - pt (cen x)‖ ^ 2) - yuk ‖y - pt (cen x)‖) + ∑ x ∈ range 4, -(theta * lam x) * VA x y + ∑ x ∈ range 4, hof x
    rw [sum_comm, sum_congr rfl (s₁ := range nS) (g := fun j => sqq j * Gs j y) fun j _ => by
      --> s : 0 ≤ (∑ y_1 ∈ range nS, ∑ x ∈ range 4, if sce y_1 = x then sqq y_1 * Gs y_1 y else 0) + … + … + ∑ x ∈ range 4, hof x
      --> j : ℕ;  x✝ : j ∈ range nS
      --> ⊢ (∑ x ∈ range 4, if sce j = x then sqq j * Gs j y else 0) = sqq j * Gs j y
      rw [sum_ite_eq]; by_cases e : sce j < 4 <;> simp [sqq, e]] at s
    --> s : 0 ≤ ∑ j ∈ range nS, sqq j * Gs j y + … + … + ∑ x ∈ range 4, hof x
    simp only [hV_eq, vK, vN, rho, sum_range_succ _ 3, sum_range_succ _ 2, sum_range_succ _ 1, sum_range_one] at s ⊢; linarith)
  --> this : ∫ (x : Space), ((fun x => rho * fn u x ^ 2) + fun x => theta * (GV hvn hvc hvg hvC x * fn u x ^ 2)) x ≤ ∫ (x : Space), ((fun x => vK x * fn u x ^ 2) + fun x => (∑ b ∈ range 4, chg b * hep b * (1 / ‖x - pt (cen b)‖ ^ 2)) * fn u x ^ 2) x
  simp only [Pi.add_apply] at this
  --> this : ∫ (x : Space), rho * fn u x ^ 2 + … ≤ ∫ (x : Space), vK x * fn u x ^ 2 + …
  rw [integral_add i4 i3, integral_add i1 i2, integral_const_mul, integral_const_mul, Calculus.integral_sum_mul _ _ fun b _ => iu (wH b) u] at this
  --> this : (rho * ∫ (a : Space), fn u a ^ 2) + theta * ∫ (a : Space), GV hvn hvc hvg hvC a * fn u a ^ 2 ≤ (∫ (a : Space), vK a * fn u a ^ 2) + ∑ i ∈ range 4, chg i * hep i * ∫ (x : Space), 1 / ‖x - pt (cen i)‖ ^ 2 * fn u x ^ 2
  have h := sum_le_sum fun b (hb : b ∈ range 4) => mul_le_mul_of_nonneg_left (hardy hu (pt (cen b))) (mul_nonneg (chg_nn b) (he b (mem_range.1 hb)).le)
  --> h : ∑ i ∈ range 4, chg i * hep i * ∫ (x : Space), 1 / ‖x - pt (cen i)‖ ^ 2 * fn u x ^ 2 ≤ ∑ i ∈ range 4, chg i * hep i * (4 * ∫ (x : Space), gradSq (fn u) x)
  rw [← sum_mul] at h
  --> h : … ≤ (∑ i ∈ range 4, chg i * hep i) * …
  have g : 0 ≤ ∫ x, gradSq (fn u) x := integral_nonneg fun _ => by unfold gradSq; /-> x✝ : Space  ⊢ 0 x✝ ≤ ∑ k, pd (unit k) (fn u) x✝ ^ 2 -/ positivity
  rw [F1_eq, form₁_self htV.weight (tr u), form₁_self wvK (tr u), ov_eq]; simp only [← sq]
  --> ⊢ (rho * ∫ (x : Space), fn u x ^ 2) + theta * ((∫ (x : Space), gradSq (fn u) x) / 2 + ∫ (x : Space), GV hvn hvc hvg hvC x * fn u x ^ 2) ≤ (∫ (x : Space), gradSq (fn u) x) / 2 + ∫ (x : Space), vK x * fn u x ^ 2
  linarith [mul_le_mul_of_nonneg_left th g]
theorem hole_nn {Ψ : Fock} (h1 : inner ℝ Ψ Ψ = 1) {M φ L} (on : ON M φ) (h : psd M L) : S2 M L (fun p q => g1 Ψ (φ p) (φ q)) ≤ 2 * S2 M L kdn := by
  rw [← sub_nonneg]
  --> ⊢ 0 ≤ 2 * S2 M L kdn - S2 M L fun p q => ((g1 Ψ) (φ p)) (φ q)
  refine (add_nonneg (Fock.sum_inner_nonneg h fun p => cr 0 (φ p) Ψ) (Fock.sum_inner_nonneg h fun p => cr 1 (φ p) Ψ)).trans_eq ?_
  --> ⊢ ∑ i ∈ range M, ∑ j ∈ range M, L i j * inner ℝ (((cr 0) (φ i)) Ψ) (((cr 0) (φ j)) Ψ) + ∑ i ∈ range M, ∑ j ∈ range M, L i j * inner ℝ (((cr 1) (φ i)) Ψ) (((cr 1) (φ j)) Ψ) = …
  simp only [S2, mul_sum, ← sum_add_distrib, ← sum_sub_distrib]; congr! 2 with p a q b
  --> p : ℕ;  a : p ∈ range M;  q : ℕ;  b : q ∈ range M
  --> ⊢ L p q * inner ℝ (((cr 0) (φ p)) Ψ) (((cr 0) (φ q)) Ψ) + L p q * inner ℝ (((cr 1) (φ p)) Ψ) (((cr 1) (φ q)) Ψ) = 2 * (L p q * kdn p q) - L p q * ((g1 Ψ) (φ p)) (φ q)
  rw [g1_comm, kdn, ← on p (mem_range.1 a) q (mem_range.1 b)]; simp only [icc, h1, g1_eq]; simp [dl, sum_range_succ]; /-> ⊢ L p q * ((ov (φ p)) (φ q) - inner ℝ (((an 0) (φ q)) Ψ) (((an 0) (φ p)) Ψ)) + L p q * ((ov (φ p)) (φ q) - inner ℝ (((an 1) (φ q)) Ψ) (((an 1) (φ p)) Ψ)) = 2 * (L p q * (ov (φ p)) (φ q)) - L p q * (inner ℝ (((an 0) (φ q)) Ψ) (((an 0) (φ p)) Ψ) + inner ℝ (((an 1) (φ q)) Ψ) (((an 1) (φ p)) Ψ)) -/ ring
set_option maxHeartbeats 100000 in
theorem lower (P : Point.Facts) (O : One.Facts) (T : Two.Facts) (G : Grp.Facts) (F : Lower.Facts) : Elow + Enn ≤ quantity := by
  refine reg.le_groundEnergy_iff_states.2 fun ψ st => ?_
  --> ψ : (Fin 17 → Space) → ℝ;  st : Sy.IsState ψ  ⊢ Elow + Enn ≤ Sy.energy ψ
  have hψ := Energy.test st
  --> hψ : Test ψ
  have hP : Pauli 9 ψ := st.2.2.1
  have n1 := st.2.2.2
  --> n1 : ∫ (x : Fin 17 → Space), ψ x ^ 2 = 1
  have h1 : inner ℝ (Fock.embed 9 ψ) (Fock.embed 9 ψ) = 1 := by simpa only [Fock.inner_embed hP hψ.rapid hψ.rapid, sq] using n1
  have hN := NN_embed hψ.rapid
  --> hN : NN (Fock.embed 9 ψ) = 17 • Fock.embed 9 ψ
  have on := lon O.1
  --> on : ON lM lφ
  have vk := vK_ge O F
  --> vk : ∀ (u : Orb), Test (fn u) → rho * (ov u) u + theta * ((F1 htV) u) u ≤ form₁ vK (fn u) (fn u)
  obtain ⟨⟨k1, k2, -, th, -, le, pY, pZ, pH⟩, -, pu, w1, w2, m1, m2, -⟩ := F
  --> k1 : ∀ m < kn 4, 0 ≤ kco 4 m ∧ 0 < kex 4 m;  k2 : ∀ j < nS, smi j < kn 4;  th : 0 < theta
  --> le : oZ + lM ≤ hnf;  pY : psd lM fun p q => LY p q;  pZ : psd lM fun p q => LZ p q
  --> pH : psd lM fun p q => LH p q
  --> pu : ∀ i < meshn 1 + 1, ∀ z < 2, 0 < klow 5 1 (mesh 1 i) (mesh 1 (i + 1)) z ∧ 1 ≤ klow 5 1 (mesh 1 i) (mesh 1 (i + 1)) z * (ypos (mesh 1 i) (mesh 1 (i + 1)) z + klow 4 (-1) (mesh 1 i) (mesh 1 (i + 1)) z + Del)
  --> w1 : psd nT fun i j => (∑ t ∈ range (Kc i), Kv i t * ∑ s ∈ range (Kc j), Kv j s * if Ki i t / nB = Ki j s / nB then WL (Ki i t / nB) (Ki i t % nB) (Ki j s % nB) else 0) - WS i j
  --> w2 : ∀ c < 4, psd nB fun i j => if j ≤ i then ↑(if i = j then 1 else 2) * (UB c i j - ∑ k ∈ range nB, UB c i k * WU c j k) else 0
  --> m1 : psd hnf fun i j => GG i j - if i = j then tiny else 0
  --> m2 : psd hnf fun i j => if j ≤ i then ↑(if i = j then 1 else 2) * (GG i j - ∑ k ∈ range hnf, GG i k * MG j k) else 0
  have wK {N} (i j : Fin N) : Weight fun x : Config N => Kn 4 ‖x i - x j‖ := (slow_Kn 4 (by fun_prop)).weight
  have ww {N} (i j : Fin N) : Weight fun x : Config N => yuk ‖x i - x j‖ + -1 * Kn 4 ‖x i - x j‖ + Del :=
    ((mY (Energy.pair i j) (by fun_prop)).weight.add ((wK i j).const_mul _)).add (Tempered.const _).weight
  have wV : Weight fun x : Config 17 => ∑ i, ∑ j, Kn 4 ‖x i - x j‖ := Weight.sum _ fun i _ => Weight.sum _ fun j _ => wK i j
  have ons := onsager hP hψ.rapid h1 on nS Gs tGs (fun j => ⟨|sfc j|, fun y => by
    --> j : ℕ;  y : Space  ⊢ |Gs j y| ≤ |sfc j|
    rw [Gs, abs_mul]; exact mul_le_of_le_one_right (abs_nonneg _) (exp_bd (sgx_nn j) _)⟩) sKK wV (kpos k1 k2) sqq sA
    (fun j p r => by unfold sA; split_ifs <;> ring) sLA fun _ _ _ _ => rfl
  --> ons : 2 * ∑ j ∈ range nS, ((sqq j * ∫ (x : Config 17), (∑ i, Gs j (x i)) * ψ x ^ 2) + S2 lM (sA j) fun p r => ((g1 (Fock.embed 9 ψ)) (lφ p)) ((mulO (Gs j) ⋯) (lφ r))) ≤ ((∫ (x : Config 17), (∑ i, ∑ j, Kn 4 ‖x i - x j‖) * ψ x ^ 2) + S2 nS sKK fun j k => sqq j * sqq k) + Lin (Fock.embed 9 ψ) lM lφ 0 (fun p q => ∑ r ∈ range lM, ∑ s ∈ range lM, sLA p r q s * kd r s) fun p q r s => sLA p r s q
  have ob := one_lift hP hψ wvK hnf hf (fun i j => theta * MM i j) rho fun u hu => by
    --> u : Orb;  hu : Test (fn u)
    --> ⊢ (rho * (ov u) u + quad hnf (fun i j => theta * MM i j) fun i => (ov (hf i)) u) ≤ form₁ vK (fn u) (fn u)
    rw [quad_mul]; /-> ⊢ (rho * (ov u) u + theta * quad hnf MM fun i => (ov (hf i)) u) ≤ form₁ vK (fn u) (fn u) -/ linarith [vk u hu, mul_le_mul_of_nonneg_left (one_body P O (m := MM) m1 m2 u) th.le]
  --> ob : ((17 * rho * ∫ (x : Config 17), ψ x ^ 2) + S2 hnf (fun i j => theta * MM i j) fun i j => ((g1 (Fock.embed 9 ψ)) (hf i)) (hf j)) ≤ ∑ i, ((∫ (x : Config 17), gradSqOf i ψ x) / 2 + ∫ (x : Config 17), vK (x i) * ψ x ^ 2)
  have tb := two_lift (w := fun r => yuk r + -1 * Kn 4 r + Del) hP hψ (ww 0 1) nT TT WS fun u hu => by
    --> u : Config 2 → ℝ;  hu : Test u
    --> ⊢ (quad nT WS fun i => ∫ (y : Config 2), fn2 (TT i) y * u y) ≤ ∫ (y : Config 2), (yuk ‖y 0 - y 1‖ + -1 * Kn 4 ‖y 0 - y 1‖ + Del) * u y ^ 2
    have it (X : Pair) : Integrable fun y => fn2 X y * u y := hu.integrable_mul (tr2 X).continuous
    let l : Pair →ₗ[ℝ] ℝ := ⟨⟨fun X => ∫ y, fn2 X y * u y, fun X Y => by simp only [map_add, Pi.add_apply, add_mul, integral_add (it X) (it Y)]⟩,
      fun c X => by simp [mul_assoc, integral_const_mul]⟩
    obtain ⟨X, h⟩ := two_body T (L := WL) (W := WS) (fun c r s => congrArg (· / (2 : ℝ)) (add_comm _ _)) w1 w2 l
    --> X : Pair;  h : (quad nT WS fun i => l (TT i)) ≤ 2 * l X - ((UU 5) X) X
    refine h.trans ?_
    --> ⊢ 2 * l X - ((UU 5) X) X ≤ ∫ (y : Config 2), (yuk ‖y 0 - y 1‖ + -1 * Kn 4 ‖y 0 - y 1‖ + Del) * u y ^ 2
    have i2 := int3 (wK2 5) (tr2 X) (tr2 X)
    --> i2 : Integrable (fun x => Kn 5 ‖x 0 - x 1‖ * (fn2 X x * fn2 X x)) volume
    change 2 * (∫ y, fn2 X y * u y) - _ ≤ _
    --> ⊢ (2 * ∫ (y : Config 2), fn2 X y * u y) - ((UU 5) X) X ≤ …
    rw [UU_eq, ← integral_const_mul, ← integral_sub ((it X).const_mul 2) i2]
    --> ⊢ ∫ (a : Config 2), 2 * (fn2 X a * u a) - Kn 5 ‖a 0 - a 1‖ * (fn2 X a * fn2 X a) ≤ …
    refine integral_mono_ae (((it X).const_mul 2).sub i2) (Energy.integrable (ww 0 1) hu.trial) ?_
    --> ⊢ (fun a => …) ≤ᵐ[volume] fun y => …
    filter_upwards [ae_distinct] with y hy
    --> y : Config 2;  hy : ∀ (i j : Fin 2), i ≠ j → y i ≠ y j
    --> ⊢ 2 * (fn2 X y * u y) - Kn 5 ‖y 0 - y 1‖ * (fn2 X y * fn2 X y) ≤ …
    obtain ⟨i, hi, c⟩ := cover 1 (norm_pos_iff.2 (sub_ne_zero.2 (hy 0 1 (by decide))))
    --> i : ℕ;  hi : i < meshn 1 + 1;  c : Cell (mesh 1 i) (mesh 1 (i + 1)) ‖y 0 - y 1‖
    simpa only [one_mul] using (c.k 5 1).prod ((c.yp.add (c.k 4 (-1))).add (.const Del)) c (pu i hi) (fn2 X y) (u y)
  --> tb : (S2 nT WS fun i j => ((G2 (Fock.embed 9 ψ)) (TT i)) (TT j)) ≤ 2 * ∑ i, ∑ j < i, ∫ (x : Config 17), (yuk ‖x i - x j‖ + -1 * Kn 4 ‖x i - x j‖ + Del) * ψ x ^ 2
  have ze := zeta_le h1 on le
  --> ze : (S2 hnf (fun i j => if i < lM then kdn j (oZ + i) else 0) fun i j => ((g1 (Fock.embed 9 ψ)) (hf i)) (hf j)) - zE ≤ ∑ j ∈ range nS, S2 lM (sA j) fun p r => ((g1 (Fock.embed 9 ψ)) (lφ p)) ((mulO (Gs j) ⋯) (lφ r))
  have ho := hole_nn h1 on pH
  --> ho : (S2 lM (fun p q => LH p q) fun p q => ((g1 (Fock.embed 9 ψ)) (lφ p)) (lφ q)) ≤ 2 * S2 lM (fun p q => LH p q) kdn
  have a0 := g0xnn G h1; have a1 := g1xnn G h1; have a2 := g2xnn G h1; have a3 := g3xnn G h1
  --> a0 : 0 ≤ (g0xc + S2 hnf g0xme fun i j => ((g1 (Fock.embed 9 ψ)) (hf i)) (hf j)) + S2 nT g0xWe fun i j => ((G2 (Fock.embed 9 ψ)) (TT i)) (TT j)
  --> a1 : 0 ≤ (g1xc + S2 hnf g1xme fun i j => ((g1 (Fock.embed 9 ψ)) (hf i)) (hf j)) + S2 nT g1xWe fun i j => ((G2 (Fock.embed 9 ψ)) (TT i)) (TT j)
  --> a2 : 0 ≤ (g2xc + S2 hnf g2xme fun i j => ((g1 (Fock.embed 9 ψ)) (hf i)) (hf j)) + S2 nT g2xWe fun i j => ((G2 (Fock.embed 9 ψ)) (TT i)) (TT j)
  --> a3 : 0 ≤ (g3xc + S2 hnf g3xme fun i j => ((g1 (Fock.embed 9 ψ)) (hf i)) (hf j)) + S2 nT g3xWe fun i j => ((G2 (Fock.embed 9 ψ)) (TT i)) (TT j)
  have pG : P4 lM sGF := p4 (L := fun i j => sGT (max i j) (min i j)) (gramP _ pcl sGk sGL fun _ _ => rfl)
  have pT : P4 lM sHF := p4 (L := fun i j => sHT (max i j) (min i j)) (gramP _ pcl sHk sHL fun _ _ => rfl)
  have pQ : P4 lM sQF := p4 (L := fun i j => sQT (max i j) (min i j)) (gramP _ pcl sQk sQL fun _ _ => rfl)
  have s0 := pG fun p q => EE (Fock.embed 9 ψ) (lφ p) (lφ q) - gsh p q • Fock.embed 9 ψ
  --> s0 : 0 ≤ S4 (range lM) fun p q r s => sGF p q r s * inner ℝ (EE (Fock.embed 9 ψ) (lφ p) (lφ q) - gsh p q • Fock.embed 9 ψ) (EE (Fock.embed 9 ψ) (lφ r) (lφ s) - gsh r s • Fock.embed 9 ψ)
  rw [← G0_eq h1 on sGF gsh] at s0
  --> s0 : 0 ≤ Lin (Fock.embed 9 ψ) lM lφ (S4 (range lM) fun p q r s => sGF p q r s * gsh p q * gsh r s) (fun p q => ∑ r ∈ range lM, ∑ s ∈ range lM, (sGF p r q s * kd r s - sGF p q r s * gsh r s - sGF r s p q * gsh r s)) fun p q r s => sGF p r s q
  have sd := Lin_nn (Lin_nn (Lin_nn (Lin_nn s0 (G1_nn on pT)) (Q_nn h1 on pQ)) (Y_nn hN on pY)) (Z_nn h1 hN on pZ)
  generalize Fock.embed 9 ψ = Ψ at *
  --> Ψ : Fock;  h1 : inner ℝ Ψ Ψ = 1;  hN : NN Ψ = 17 • Ψ
  --> ons : 2 * ∑ j ∈ range nS, (… + S2 lM (sA j) fun p r => ((g1 Ψ) (lφ p)) ((mulO (Gs j) ⋯) (lφ r))) ≤ … + Lin Ψ lM lφ 0 … fun p q r s => sLA p r s q
  --> ob : (… + S2 hnf (fun i j => theta * MM i j) fun i j => ((g1 Ψ) (hf i)) (hf j)) ≤ …
  --> tb : (S2 nT WS fun i j => ((G2 Ψ) (TT i)) (TT j)) ≤ …
  --> ze : (S2 hnf … fun i j => ((g1 Ψ) (hf i)) (hf j)) - zE ≤ ∑ j ∈ range nS, S2 lM (sA j) fun p r => ((g1 Ψ) (lφ p)) ((mulO (Gs j) ⋯) (lφ r))
  --> ho : (S2 lM (fun p q => LH p q) fun p q => ((g1 Ψ) (lφ p)) (lφ q)) ≤ 2 * S2 lM (fun p q => LH p q) kdn
  --> a0 : 0 ≤ (g0xc + S2 hnf g0xme fun i j => ((g1 Ψ) (hf i)) (hf j)) + S2 nT g0xWe fun i j => ((G2 Ψ) (TT i)) (TT j)
  --> a1 : 0 ≤ (g1xc + S2 hnf g1xme fun i j => ((g1 Ψ) (hf i)) (hf j)) + S2 nT g1xWe fun i j => ((G2 Ψ) (TT i)) (TT j)
  --> a2 : 0 ≤ (g2xc + S2 hnf g2xme fun i j => ((g1 Ψ) (hf i)) (hf j)) + S2 nT g2xWe fun i j => ((G2 Ψ) (TT i)) (TT j)
  --> a3 : 0 ≤ (g3xc + S2 hnf g3xme fun i j => ((g1 Ψ) (hf i)) (hf j)) + S2 nT g3xWe fun i j => ((G2 Ψ) (TT i)) (TT j)
  --> s0 : 0 ≤ Lin Ψ lM lφ … … fun p q r s => sGF p r s q
  have sd2 : Lin Ψ lM lφ 0 (fun p q => ∑ r ∈ range lM, ∑ s ∈ range lM, sLA p r q s * kd r s) (fun p q r s => sLA p r s q) ≤ Lin Ψ lM lφ sdc sdh sdW :=
    (le_add_of_nonneg_left sd).trans_eq (Lin_add ..)
  clear sd
  have fl : S2 M2 (fun i j => sdW (i / lM) (i % lM) (j / lM) (j % lM)) (fun i j => G2 Ψ (TT i) (TT j)) =
      S4 (range lM) fun p q r s => sdW p q r s * G2 Ψ (lφ p ⊗ₜ lφ q) (lφ r ⊗ₜ lφ s) := by
    rw [S4, ← sum_range_div_mod]; refine sum_congr rfl fun i a => ?_
    --> i : ℕ;  a : i ∈ range (lM * lM)
    --> ⊢ ∑ j ∈ range M2, … i j * (fun i j => ((G2 Ψ) (TT i)) (TT j)) i j = ∑ r ∈ range lM, ∑ s ∈ range lM, sdW (i / lM) (i % lM) r s * ((G2 Ψ) (lφ (i / lM) ⊗ₜ[ℝ] lφ (i % lM))) (lφ r ⊗ₜ[ℝ] lφ s)
    rw [← sum_range_div_mod]; refine sum_congr rfl fun j b => ?_
    --> j : ℕ;  b : j ∈ range (lM * lM)
    --> ⊢ … = sdW (i / lM) (i % lM) (j / lM) (j % lM) * … (lφ (j / lM) ⊗ₜ[ℝ] lφ (j % lM))
    simp only [TT, if_pos (show i < M2 from mem_range.1 a), if_pos (show j < M2 from mem_range.1 b)]
  unfold WS at tb; rw [W_sym T] at tb; unfold WW at tb
  --> tb : (S2 nT (fun i j => (if i < M2 ∧ j < M2 then sdW (i / lM) (i % lM) (j / lM) (j % lM) else 0) + 2 * (g0xWe i j + g1xWe i j + g2xWe i j + g3xWe i j)) fun i j => ((G2 Ψ) (TT i)) (TT j)) ≤ …
  simp only [S2_add, S2_mul, S2_lt (show M2 ≤ nT from Nat.le_add_right ..), fl] at tb
  --> tb : (S4 (range lM) fun p q r s => sdW p q r s * ((G2 Ψ) (lφ p ⊗ₜ[ℝ] lφ q)) (lφ r ⊗ₜ[ℝ] lφ s)) + 2 * ((((S2 nT g0xWe fun i j => ((G2 Ψ) (TT i)) (TT j)) + S2 nT g1xWe fun i j => ((G2 Ψ) (TT i)) (TT j)) + S2 nT g2xWe fun i j => ((G2 Ψ) (TT i)) (TT j)) + S2 nT g3xWe fun i j => ((G2 Ψ) (TT i)) (TT j)) ≤ …
  have fa (A) : S2 lM A (fun i j => g1 Ψ (hf i) (hf j)) = S2 lM A fun i j => g1 Ψ (lφ i) (lφ j) :=
    sum_congr rfl fun i a => sum_congr rfl fun j b => by simp only [hf_act (mem_range.1 a), hf_act (mem_range.1 b)]
  have cn (x : ℝ) : theta * (1 / theta * x) = x := by field_simp
  simp only [MM, cn, S2_sub, S2_add, S2_mul, S2_lt (show lM ≤ hnf by omega), fa, n1] at ob
  --> ob : 17 * rho * 1 + (1 / 2 * ((S2 lM sdh fun i j => ((g1 Ψ) (lφ i)) (lφ j)) - S2 lM LH fun i j => ((g1 Ψ) (lφ i)) (lφ j)) + ((((S2 hnf g0xme fun i j => ((g1 Ψ) (hf i)) (hf j)) + S2 hnf g1xme fun i j => ((g1 Ψ) (hf i)) (hf j)) + S2 hnf g2xme fun i j => ((g1 Ψ) (hf i)) (hf j)) + S2 hnf g3xme fun i j => ((g1 Ψ) (hf i)) (hf j)) - S2 hnf (fun i j => if i < lM then kdn j (oZ + i) else 0) fun i j => ((g1 Ψ) (hf i)) (hf j)) ≤ …
  rw [Lin.eq_1 Ψ lM lφ sdc] at sd2
  --> sd2 : … ≤ (sdc + S2 lM sdh fun p q => ((g1 Ψ) (lφ p)) (lφ q)) + S4 (range lM) fun p q r s => sdW p q r s * ((G2 Ψ) (lφ p ⊗ₜ[ℝ] lφ q)) (lφ r ⊗ₜ[ℝ] lφ s)
  rw [sum_add_distrib] at ons
  --> ons : 2 * ((∑ x ∈ range nS, sqq x * ∫ (x_1 : Config 17), (∑ i, Gs x (x_1 i)) * ψ x_1 ^ 2) + ∑ x ∈ range nS, S2 lM (sA x) fun p r => ((g1 Ψ) (lφ p)) ((mulO (Gs x) ⋯) (lφ r))) ≤ …
  have wG (j) (i : Fin 17) : Weight fun x : Config 17 => Gs j (x i) := wpart (tGs j).weight i
  have en := ((((Mean.const hψ.trial n1 (Enn - 136 * Del - 17 * (∑ m ∈ range (kn 4), kco 4 m) / 2)).add (.sum univ fun i => .of hψ.trial (wpart wvK i))).add
    (.sum univ fun i => .sum (Iio i) fun j => .of hψ.trial (ww i j))).add (((Mean.of hψ.trial wV).mul (1 / 2)).add
    ((Mean.sum (range nS) fun j => (Mean.of hψ.trial (Weight.sum univ fun i _ => wG j i)).mul (sqq j)).mul (-1)))).eq (W := Sy.potential) fun x => by
      --> x : Config 17
      --> ⊢ Sy.potential x = Enn - 136 * Del - (17 * ∑ m ∈ range (kn 4), kco 4 m) / 2 + ∑ i, vK (x i) + ∑ i, ∑ i_1 < i, (yuk ‖x i - x i_1‖ + -1 * Kn 4 ‖x i - x i_1‖ + Del) + (1 / 2 * ∑ i, ∑ j, Kn 4 ‖x i - x j‖ + -1 * ∑ i ∈ range nS, sqq i * ∑ i_1, Gs i (x i_1))
      rw [pot_Sy, Kernel.sum_pairs (fun i j => Kn 4 ‖x i - x j‖) fun _ _ => by rw [norm_sub_rev]]
      --> ⊢ Enn + ∑ i, (∑ j < i, yuk ‖x i - x j‖ - vN (x i)) = … + (1 / 2 * (2 * ∑ i, ∑ j < i, Kn 4 ‖x i - x j‖ + ∑ i, Kn 4 ‖x i - x i‖) + …)
      have c : ∑ i : Fin 17, ∑ j ∈ Iio i, Del = 136 * Del := by
        simp only [sum_const, Fin.card_Iio, ← sum_smul]; rw [show ∑ i : Fin 17, (i : ℕ) = 136 by decide]; /-> ⊢ 136 • Del = 136 * Del -/ simp
      have d : ∑ i : Fin 17, Kn 4 ‖x i - x i‖ = 17 * ∑ m ∈ range (kn 4), kco 4 m := by simp [Kn, gs]
      have e : ∑ i, ∑ j ∈ range nS, sqq j * Gs j (x i) = ∑ j ∈ range nS, sqq j * ∑ i, Gs j (x i) := by rw [sum_comm]; /-> ⊢ ∑ y ∈ range nS, ∑ x_1, sqq y * Gs y (x x_1) = ∑ j ∈ range nS, sqq j * ∑ i, Gs j (x i) -/ simp only [mul_sum]
      simp only [vK, sum_add_distrib, sum_sub_distrib, c, d, e, ← mul_sum]; /-> ⊢ Enn + (∑ x_1, ∑ j < x_1, yuk ‖x x_1 - x j‖ - ∑ x_1, vN (x x_1)) = … + (∑ j ∈ range nS, sqq j * ∑ i, Gs j (x i) - ∑ x_1, vN (x x_1)) + (∑ x_1, ∑ j < x_1, yuk ‖x x_1 - x j‖ + -1 * ∑ i, ∑ i_1 < i, Kn 4 ‖x i - x i_1‖ + 136 * Del) + (1 / 2 * (2 * ∑ i, ∑ j < i, Kn 4 ‖x i - x j‖ + 17 * ∑ m ∈ range (kn 4), kco 4 m) + -1 * ∑ j ∈ range nS, sqq j * ∑ i, Gs j (x i)) -/ ring
  --> en : ∫ (x : Config 17), Sy.potential x * ψ x ^ 2 = ((Enn - 136 * Del - (17 * ∑ m ∈ range (kn 4), kco 4 m) / 2 + ∑ i, ∫ (x : Config 17), vK (x i) * ψ x ^ 2) + ∑ i, ∑ i_1 < i, ∫ (x : Config 17), (yuk ‖x i - x i_1‖ + -1 * Kn 4 ‖x i - x i_1‖ + Del) * ψ x ^ 2) + ((1 / 2 * ∫ (x : Config 17), (∑ i, ∑ j, Kn 4 ‖x i - x j‖) * ψ x ^ 2) + -1 * ∑ i ∈ range nS, sqq i * ∫ (x : Config 17), (∑ i_1, Gs i (x i_1)) * ψ x ^ 2)
  rw [energy_eq reg.weight hψ.trial, en]
  rw [sum_add_distrib] at ob
  --> ob : … ≤ ∑ x, (∫ (x_1 : Config 17), gradSqOf x ψ x_1) / 2 + ∑ x, ∫ (x_1 : Config 17), vK (x_1 x) * ψ x_1 ^ 2
  --> ⊢ (long)
  simp only [show ∀ i, Sy.mass i = 1 from fun _ => rfl, mul_one]
  have el : Elow = 17 * rho - 136 * Del - 17 * (∑ m ∈ range (kn 4), kco 4 m) / 2 - (S2 nS sKK fun j k => sqq j * sqq k) / 2 - zE - sdc / 2
    - S2 lM LH kdn - (g0xc + g1xc + g2xc + g3xc) := rfl
  linarith
end Y
end
end

-- Module Cid
section
noncomputable section
namespace Y.CID
open Finset QM QM.CI

theorem sum_half (n) (f : ℕ → ℕ → ℝ) (h : ∀ i j, f i j = f j i) (z : ∀ i, f i i = 0) :
    ∑ i ∈ range n, ∑ j ∈ range n, f i j = 2 * ∑ i ∈ range n, ∑ j ∈ range i, f i j := by
  induction n with
  | zero => simp
  | succ n k => simp only [sum_range_succ, sum_add_distrib, k, z, h _ n]; ring

/-- `n` fermionic modes. -/
structure Modes (m n : ℕ) (a c : ℕ → Module.End ℝ Vec) : Prop where
  adj : ∀ i < n, ∀ u v, dot m (c i u) v = dot m u (a i v)
  ac : ∀ i j v, a i (c j v) = (if i = j then v else 0) - c j (a i v)
def V1 (n : ℕ) (c : ℕ → Module.End ℝ Vec) (u : ℕ → Vec) : Vec := ∑ i ∈ range n, c i (u i)
def V2 (n : ℕ) (c : ℕ → Module.End ℝ Vec) (u : ℕ → ℕ → Vec) : Vec := (1 / 2 : ℝ) • V1 n c fun i => V1 n c (u i)
section
variable {m n : ℕ} {a c : ℕ → Module.End ℝ Vec} (H : Modes m n a c) {u v : ℕ → Vec} {Z Z' : ℕ → ℕ → Vec} {w : Vec}
def Kill (n : ℕ) (a : ℕ → Module.End ℝ Vec) (w : Vec) := ∀ i < n, a i w = 0
theorem anti1 {d : Module.End ℝ Vec} (h : ∀ i < n, ∀ v, d (c i v) = -c i (d v)) : d (V1 n c u) = -V1 n c fun i => d (u i) := by
  simp only [V1, map_sum, ← sum_neg_distrib]; exact sum_congr rfl fun i k => h i (mem_range.1 k) _
theorem V1_neg : (V1 n c fun i => -u i) = -V1 n c u := by simp [V1]
theorem anti2 {d : Module.End ℝ Vec} (h : ∀ i < n, ∀ v, d (c i v) = -c i (d v)) : d (V2 n c Z) = V2 n c fun i j => d (Z i j) := by
  simp only [V2, map_smul, anti1 h, V1_neg, neg_neg]
include H
theorem Modes.d1 : dot m (V1 n c u) w = ∑ i ∈ range n, dot m (u i) (a i w) := by
  rw [V1, map_sum, LinearMap.sum_apply]; /-> ⊢ ∑ d ∈ range n, ((dot m) ((c d) (u d))) w = ∑ i ∈ range n, ((dot m) (u i)) ((a i) w) -/ exact sum_congr rfl fun i k => H.adj i (mem_range.1 k) ..
theorem Modes.a1 (k : ∀ j, Kill n a (u j)) {i} (h : i < n) : a i (V1 n c u) = u i := by simp [V1, H.ac, k _ i h, h]
theorem Modes.a2 (k : ∀ i j, Kill n a (Z i j)) (s : ∀ i j, Z i j = -Z j i) {i} (h : i < n) : a i (V2 n c Z) = V1 n c (Z i) := by
  rw [V2, V1]; simp only [map_smul, map_sum, H.ac, H.a1 (k _) h, s _ i, map_neg, sub_neg_eq_add, sum_add_distrib, sum_ite_eq, mem_range, h, if_true]
  --> ⊢ (1 / 2) • (V1 n c (Z i) + ∑ x ∈ range n, (c x) (Z i x)) = V1 n c (Z i)
  rw [← V1]; /-> ⊢ (1 / 2) • (V1 n c (Z i) + V1 n c (Z i)) = V1 n c (Z i) -/ module
theorem Modes.d10 (k : Kill n a w) : dot m (V1 n c u) w = 0 := by rw [H.d1]; /-> ⊢ ∑ i ∈ range n, ((dot m) (u i)) ((a i) w) = 0 -/ exact sum_eq_zero fun i h => by simp [k i (mem_range.1 h)]
theorem Modes.d20 (k : Kill n a w) : dot m (V2 n c Z) w = 0 := by simp [V2, H.d10 k]
theorem Modes.d11 (k : ∀ j, Kill n a (v j)) : dot m (V1 n c u) (V1 n c v) = ∑ i ∈ range n, dot m (u i) (v i) := by
  rw [H.d1]; /-> ⊢ ∑ i ∈ range n, ((dot m) (u i)) ((a i) (V1 n c v)) = ∑ i ∈ range n, ((dot m) (u i)) (v i) -/ exact sum_congr rfl fun i h => by rw [H.a1 k (mem_range.1 h)]
theorem Modes.d21 (k : ∀ j, Kill n a (v j)) : dot m (V2 n c Z) (V1 n c v) = 0 := by simp [V2, H.d11 k, H.d10 (k _)]
theorem Modes.d22 (k : ∀ i j, Kill n a (Z i j)) (s : ∀ i j, Z i j = -Z j i) :
    dot m (V2 n c Z') (V2 n c Z) = 1 / 2 * ∑ i ∈ range n, ∑ j ∈ range n, dot m (Z' i j) (Z i j) := by
  rw [V2, map_smul, LinearMap.smul_apply, H.d1, smul_eq_mul]
  --> ⊢ 1 / 2 * ∑ i ∈ range n, ((dot m) (V1 n c (Z' i))) ((a i) (V2 n c Z)) = …
  exact congrArg _ (sum_congr rfl fun i h => by rw [H.a2 k s (mem_range.1 h), H.d11 (k i)])
theorem Modes.dd {w'} (z : Kill n a w) (z' : Kill n a w') (k : ∀ i j, Kill n a (Z i j)) (s : ∀ i j, Z i j = -Z j i) :
    dot m (w' + V2 n c Z') (w + V2 n c Z) = dot m w' w + 1 / 2 * ∑ i ∈ range n, ∑ j ∈ range n, dot m (Z' i j) (Z i j) := by
  simp only [map_add, LinearMap.add_apply, H.d22 k s, H.d20 z, dot_comm w' (V2 _ _ _), H.d20 z']; /-> ⊢ ((dot m) w') w + 0 + (0 + …) = ((dot m) w') w + 1 / 2 * ∑ i ∈ range n, ∑ j ∈ range n, ((dot m) (Z' i j)) (Z i j) -/ ring
end
def de (i j : ℕ) : ℝ := if i = j then 1 else 0
variable (n : ℕ) (t : ℕ → ℕ → ℕ → ℕ → ℝ)
def pp (a b c d : ℕ) := ∑ i ∈ range 17, ∑ j ∈ range i, t a b i j * t c d i j
def nr := 1 + 1 / 2 * ∑ a ∈ range n, ∑ b ∈ range n, pp t a b a b
def p1 (a c : ℕ) := ∑ b ∈ range n, pp t a b c b
def ph (a i c k : ℕ) := ∑ b ∈ range n, ∑ j ∈ range 17, t a b i j * t c b k j
def h1 (i k : ℕ) := 1 / 2 * ∑ a ∈ range n, ph n t a i a k
def hh (i j k l : ℕ) := 1 / 2 * ∑ a ∈ range n, ∑ b ∈ range n, t a b i j * t a b k l
def r1 (p q : ℕ) := if p < 17 then (if q < 17 then de p q * nr n t - h1 n t q p else 0) else if q < 17 then 0 else p1 n t (p - 17) (q - 17)
def r2 (p r q s : ℕ) := if p < 17 then (if q < 17 then (de p q * de r s - de p s * de r q) * nr n t - de r s * h1 n t q p - de p q * h1 n t s r
      + de p s * h1 n t q r + de r q * h1 n t s p + hh n t s q r p else if s < 17 then 0 else t (q - 17) (s - 17) r p)
  else if r < 17 then (if q < 17 then 0 else if s < 17 then de r s * p1 n t (p - 17) (q - 17) - ph n t (p - 17) s (q - 17) r else 0)
  else if q < 17 then t (p - 17) (r - 17) s q else if s < 17 then 0 else pp t (p - 17) (r - 17) (q - 17) (s - 17)

theorem state (s1 : ∀ a b i j, t a b i j = -t b a i j) (s2 : ∀ a b i j, t a b i j = -t a b j i)
    (sp : ∀ a b i j, (17 + a) % 2 + (17 + b) % 2 ≠ i % 2 + j % 2 → t a b i j = 0) :
    ∃ Ψ ∈ sector (17 + n) (· % 2) 9 8, dot (17 + n) Ψ Ψ = nr n t ∧ (∀ p < 17 + n, ∀ q < 17 + n, dot (17 + n) (ann p Ψ) (ann q Ψ) = r1 n t p q) ∧
      ∀ p < 17 + n, ∀ q < 17 + n, ∀ r < p, ∀ s < q, dot (17 + n) (ann r (ann p Ψ)) (ann s (ann q Ψ)) = r2 n t p r q s := by
  have P : Modes (17 + n) n (fun a => ann (17 + a)) (fun a => cre (17 + a)) :=
    ⟨fun i h => dot_cre (by omega), fun i j v => by simp [ann_cre]⟩
  have H : Modes (17 + n) 17 cre ann := ⟨fun i h u v => by rw [dot_comm, ← dot_cre (by omega), dot_comm],
    fun i j v => by simp [ann_cre, eq_comm (a := j)]⟩
  obtain ⟨Φ, hΦ⟩ : ∃ Φ, Φ = basis (range 17) := ⟨_, rfl⟩
  have sub : range 17 ⊆ range (17 + n) := by simp
  have m0 : Φ ∈ sector (17 + n) (· % 2) 9 8 := hΦ ▸ basis_mem ⟨sub, by decide, by decide, by decide⟩
  have n0 : dot (17 + n) Φ Φ = 1 := by rw [hΦ, dot_basis sub]; /-> ⊢ basis (range 17) (range 17) = 1 -/ simp [basis]
  have kp : Kill n (fun a => ann (17 + a)) Φ := fun i _ => by simp [hΦ, ann_basis]
  have kh : Kill 17 cre Φ := fun i h => by simp [hΦ, cre_basis, h]
  clear hΦ
  have kt (x : ℝ) : Kill 17 cre (x • Φ) := fun i h => by simp [kh i h]
  have ka {w} (i) (h : Kill n (fun a => ann (17 + a)) w) : Kill n (fun a => ann (17 + a)) (ann i w) := fun a k => by
    --> w : Vec;  i : ℕ;  h : Kill n (fun a => ann (17 + a)) w;  a : ℕ;  k : a < n
    --> ⊢ ((fun a => ann (17 + a)) a) ((ann i) w) = 0
    have := h a k; dsimp only at this ⊢; rw [ann_ann, this]; /-> this : (ann (17 + a)) w = 0  ⊢ -(ann i) 0 = 0 -/ simp
  have kc {w i} (hi : i < 17) (h : Kill n (fun a => ann (17 + a)) w) : Kill n (fun a => ann (17 + a)) (cre i w) := fun a k => by
    --> w : Vec;  i : ℕ;  hi : i < 17;  h : Kill n (fun a => ann (17 + a)) w;  a : ℕ;  k : a < n
    --> ⊢ ((fun a => ann (17 + a)) a) ((cre i) w) = 0
    have := h a k; dsimp only at this ⊢; rw [ann_cre, this, if_neg (by omega)]; /-> this : (ann (17 + a)) w = 0  ⊢ 0 - (cre i) 0 = 0 -/ simp
  obtain ⟨W, hW⟩ : ∃ W : ℕ → ℕ → Vec, ∀ a b, W a b = V2 17 ann fun i j => t a b i j • Φ := ⟨_, fun _ _ => rfl⟩
  have st (a b i j) : t a b i j • Φ = -(t a b j i • Φ) := by rw [s2, neg_smul]
  have sW (a b) : W a b = -W b a := by simp only [hW, V2, s1 a b, neg_smul, V1_neg, smul_neg]
  have kW (a b) : Kill n (fun a => ann (17 + a)) (W a b) := fun c k => by
    --> a b c : ℕ;  k : c < n  ⊢ ((fun a => ann (17 + a)) c) (W a b) = 0
    have := kp c k; dsimp only at this ⊢; rw [hW, anti2 fun _ _ _ => ann_ann ..]; /-> this : (ann (17 + c)) Φ = 0  ⊢ (V2 17 (fun x => ann x) fun i j => (ann (17 + c)) (t a b i j • Φ)) = 0 -/ simp [this, V2, V1]
  have W1 {i} (h : i < 17) (a b) : cre i (W a b) = V1 17 ann fun j => t a b i j • Φ := by rw [hW, H.a2 (fun _ _ => kt _) (st a b) h]
  have W2 {i j} (h : i < 17) (k : j < 17) (a b) : cre j (cre i (W a b)) = t a b i j • Φ := by rw [W1 h, H.a1 (fun _ => kt _) k]
  have dt (x y : ℝ) : dot (17 + n) (x • Φ) (y • Φ) = x * y := by simp [n0, mul_comm]
  have WW (a b c d) : dot (17 + n) (W a b) (W c d) = pp t a b c d := by
    rw [hW, hW, H.d22 (fun _ _ => kt _) (st c d), pp]; simp only [dt]
    --> ⊢ 1 / 2 * ∑ x ∈ range 17, ∑ x_1 ∈ range 17, t a b x x_1 * t c d x x_1 = ∑ i ∈ range 17, ∑ j ∈ range i, t a b i j * t c d i j
    rw [sum_half _ _ (fun i j => by rw [s2, s2 c d]; ring) fun i => by rw [show t a b i i = 0 by linarith [s2 a b i i], zero_mul]]; /-> ⊢ 1 / 2 * (2 * …) = ∑ i ∈ range 17, ∑ j ∈ range i, t a b i j * t c d i j -/ ring
  have XX {i k} (hi : i < 17) (hk : k < 17) (a c) : ∑ b ∈ range n, dot (17 + n) (cre i (W a b)) (cre k (W c b)) = ph n t a i c k := by
    simp only [W1 hi, W1 hk, H.d11 fun _ => kt _, dt, ph]
  obtain ⟨Ψ, hΨ⟩ : ∃ Ψ, Ψ = Φ + V2 n (fun a => cre (17 + a)) W := ⟨_, rfl⟩
  have A1 {a} (h : a < n) : ann (17 + a) Ψ = V1 n (fun a => cre (17 + a)) (W a) := by
    rw [hΨ, map_add]; /-> ⊢ (ann (17 + a)) Φ + (ann (17 + a)) (V2 n (fun a => cre (17 + a)) W) = V1 n (fun a => cre (17 + a)) (W a) -/ exact (congrArg₂ (· + ·) (kp a h) (P.a2 kW sW h)).trans (zero_add _)
  have A2 {a b} (h : a < n) (k : b < n) : ann (17 + b) (ann (17 + a) Ψ) = W a b := by rw [A1 h]; /-> ⊢ (ann (17 + b)) (V1 n (fun a => cre (17 + a)) (W a)) = W a b -/ exact P.a1 (kW a) k
  have aV (i Z) := anti2 (n := n) (c := fun a => cre (17 + a)) (Z := Z) (d := cre i) fun _ _ _ => cre_cre ..
  --> aV : ∀ (i : ℕ) (Z : ℕ → ℕ → Vec), (cre i) (V2 n (fun a => cre (17 + a)) Z) = V2 n (fun a => cre (17 + a)) fun i_1 j => (cre i) (Z i_1 j)
  have aU (i u) := anti1 (n := n) (c := fun a => cre (17 + a)) (u := u) (d := cre i) fun _ _ _ => cre_cre ..
  --> aU : ∀ (i : ℕ) (u : ℕ → Vec), (cre i) (V1 n (fun a => cre (17 + a)) u) = -V1 n (fun a => cre (17 + a)) fun i_1 => (cre i) (u i_1)
  have an {i} (h : i < 17) (a) (_ : a < n) (v) : ann i (cre (17 + a) v) = -cre (17 + a) (ann i v) := by rw [ann_cre, if_neg (by omega), zero_sub]
  have O1 {i} (h : i < 17) : ann i Ψ = ann i Φ + V2 n (fun a => cre (17 + a)) fun a b => ann i (W a b) := by rw [hΨ, map_add, anti2 (an h)]
  have O2 {i j} (h : i < 17) (k : j < 17) : ann j (ann i Ψ) = ann j (ann i Φ) + V2 n (fun a => cre (17 + a)) fun a b => ann j (ann i (W a b)) := by
    rw [O1 h, map_add, anti2 (an k)]
  have AO {a i} (h : a < n) (k : i < 17) : ann i (ann (17 + a) Ψ) = -V1 n (fun a => cre (17 + a)) fun b => ann i (W a b) := by rw [A1 h, anti1 (an k)]
  have N : dot (17 + n) Ψ Ψ = nr n t := by rw [hΨ, P.dd kp kp kW sW, n0]; /-> ⊢ 1 + 1 / 2 * ∑ i ∈ range n, ∑ j ∈ range n, ((dot (17 + n)) (W i j)) (W i j) = nr n t -/ simp only [WW, nr]
  have P1 {a c} (h : a < n) (k : c < n) : dot (17 + n) (ann (17 + a) Ψ) (ann (17 + c) Ψ) = p1 n t a c := by
    rw [A1 h, A1 k, P.d11 (kW c)]; /-> ⊢ ∑ i ∈ range n, ((dot (17 + n)) (W a i)) (W c i) = p1 n t a c -/ simp only [WW, p1]
  have H1 {i k} (hi : i < 17) (hk : k < 17) : dot (17 + n) (cre i Ψ) (cre k Ψ) = h1 n t i k := by
    simp only [hΨ, map_add (cre _), aV]
    --> ⊢ ((dot (17 + n)) ((cre i) Φ + V2 n (fun a => cre (17 + a)) fun i_1 j => (cre i) (W i_1 j))) ((cre k) Φ + V2 n (fun a => cre (17 + a)) fun i j => (cre k) (W i j)) = h1 n t i k
    rw [P.dd (kc hk kp) (kc hi kp) (fun _ _ => kc hk (kW _ _)) fun a b => by rw [sW, map_neg]]; /-> ⊢ ((dot (17 + n)) ((cre i) Φ)) ((cre k) Φ) + 1 / 2 * ∑ i_1 ∈ range n, ∑ j ∈ range n, ((dot (17 + n)) ((cre i) (W i_1 j))) ((cre k) (W i_1 j)) = h1 n t i k -/ simp [kh i hi, XX hi hk, h1]
  have H2 {i j k l} (hi : i < 17) (hj : j < 17) (hk : k < 17) (hl : l < 17) : dot (17 + n) (cre j (cre i Ψ)) (cre l (cre k Ψ)) = hh n t i j k l := by
    simp only [hΨ, map_add (cre _), aV]
    --> ⊢ ((dot (17 + n)) ((cre j) ((cre i) Φ) + V2 n (fun a => cre (17 + a)) fun i_1 j_1 => (cre j) ((cre i) (W i_1 j_1)))) ((cre l) ((cre k) Φ) + V2 n (fun a => cre (17 + a)) fun i j => (cre l) ((cre k) (W i j))) = hh n t i j k l
    rw [P.dd (kc hl (kc hk kp)) (kc hj (kc hi kp)) (fun _ _ => kc hl (kc hk (kW _ _))) fun a b => by rw [sW, map_neg, map_neg]]
    --> ⊢ ((dot (17 + n)) ((cre j) ((cre i) Φ))) ((cre l) ((cre k) Φ)) + 1 / 2 * ∑ i_1 ∈ range n, ∑ j_1 ∈ range n, ((dot (17 + n)) ((cre j) ((cre i) (W i_1 j_1)))) ((cre l) ((cre k) (W i_1 j_1))) = hh n t i j k l
    simp only [W2 hi hj, W2 hk hl, dt]; /-> ⊢ … + 1 / 2 * ∑ x ∈ range n, ∑ x_1 ∈ range n, t x x_1 i j * t x x_1 k l = hh n t i j k l -/ simp [kh i hi, hh]
  have cs (p) : p < 17 ∨ ∃ a, p = 17 + a := (lt_or_ge p 17).imp id Nat.exists_eq_add_of_le
  have nl (a) : ¬17 + a < 17 := by omega
  have ac (i j v) : cre i (ann j v) = de i j • v - ann j (cre i v) := by simp [H.ac, de]
  have ic {i j} (hi : i < 17) (hj : j < 17) (u v) : dot (17 + n) (ann i u) (ann j v) = de i j * dot (17 + n) u v - dot (17 + n) (cre j u) (cre i v) := by
    rw [H.adj i hi, ac, dot_cre (by omega)]; /-> ⊢ ((dot (17 + n)) u) (de i j • v - (ann j) ((cre i) v)) = de i j * ((dot (17 + n)) u) v - ((dot (17 + n)) u) ((ann j) ((cre i) v)) -/ simp
  refine ⟨Ψ, ?_, N, fun p hp q hq => ?_, fun p hp q hq r hr s hs => ?_⟩
  --> ⊢ Ψ ∈ sector (17 + n) (fun x => x % 2) 9 8
  · simp only [hΨ, V2, V1, hW, map_sum, map_smul]
    --> ⊢ Φ + (1 / 2) • ∑ x ∈ range n, ∑ x_1 ∈ range n, (1 / 2) • ∑ x_2 ∈ range 17, ∑ x_3 ∈ range 17, t x x_1 x_2 x_3 • (cre (17 + x)) ((cre (17 + x_1)) ((ann x_2) ((ann x_3) Φ))) ∈ …
    refine add_mem m0 (Submodule.smul_mem _ _ (sum_mem fun a ha => sum_mem fun b hb => Submodule.smul_mem _ _ (sum_mem fun i hi => sum_mem fun j hj => ?_)))
    --> a : ℕ;  ha : a ∈ range n;  b : ℕ;  hb : b ∈ range n;  i : ℕ;  hi : i ∈ range 17;  j : ℕ
    --> hj : j ∈ range 17
    --> ⊢ t a b i j • (cre (17 + a)) ((cre (17 + b)) ((ann i) ((ann j) Φ))) ∈ sector (17 + n) (fun x => x % 2) 9 8
    rw [mem_range] at ha hb hi hj
    --> ha : a < n;  hb : b < n;  hi : i < 17;  hj : j < 17
    by_cases e : (17 + a) % 2 + (17 + b) % 2 = i % 2 + j % 2
    swap; /-> e : ¬(17 + a) % 2 + (17 + b) % 2 = i % 2 + j % 2 -/ · simp [sp a b i j e]
    --> e : (17 + a) % 2 + (17 + b) % 2 = i % 2 + j % 2
    refine Submodule.smul_mem _ _ ?_
    --> ⊢ (cre (17 + a)) ((cre (17 + b)) ((ann i) ((ann j) Φ))) ∈ sector (17 + n) (fun x => x % 2) 9 8
    have k {i j} (hi : i < 17) (e : (17 + a) % 2 = i % 2) (f : (17 + b) % 2 = j % 2) : cre (17 + a) (cre (17 + b) (ann i (ann j Φ))) ∈ sector (17 + n) (· % 2) 9 8 := by
      have := excite_mem (p := 17 + a) (q := i) (excite_mem (p := 17 + b) (q := j) m0 (by omega) f) (by omega) e
      --> this : (cre (17 + a)) ((ann i) ((cre (17 + b)) ((ann j) Φ))) ∈ sector (17 + n) (fun x => x % 2) 9 8
      rwa [an hi b hb, map_neg, neg_mem_iff] at this
    by_cases f : (17 + a) % 2 = i % 2
    --> f : (17 + a) % 2 = i % 2
    · exact k hi f (by omega)
    --> f : ¬(17 + a) % 2 = i % 2
    · rw [ann_ann, map_neg, map_neg, neg_mem_iff]; /-> ⊢ (cre (17 + a)) ((cre (17 + b)) ((ann j) ((ann i) Φ))) ∈ sector (17 + n) (fun x => x % 2) 9 8 -/ exact k hj (by omega) (by omega)
  --> p : ℕ;  hp : p < 17 + n;  q : ℕ;  hq : q < 17 + n
  --> ⊢ ((dot (17 + n)) ((ann p) Ψ)) ((ann q) Ψ) = r1 n t p q
  · have z {i a} (h : i < 17) (k : a < n) : dot (17 + n) (ann i Ψ) (ann (17 + a) Ψ) = 0 := by
      rw [O1 h, A1 k, map_add, LinearMap.add_apply, P.d21 (kW a), dot_comm, P.d10 (ka _ kp), add_zero]
    rcases cs p with x | ⟨a, rfl⟩ <;> rcases cs q with y | ⟨c, rfl⟩
    --> x : p < 17;  y : q < 17
    · simp [r1, x, y, ic x y, N, H1 y x]
    --> x : p < 17;  c : ℕ;  hq : 17 + c < 17 + n
    --> ⊢ ((dot (17 + n)) ((ann p) Ψ)) ((ann (17 + c)) Ψ) = r1 n t p (17 + c)
    · rw [z x (by omega)]; /-> ⊢ 0 = r1 n t p (17 + c) -/ simp [r1, x]
    --> a : ℕ;  hp : 17 + a < 17 + n;  y : q < 17
    --> ⊢ ((dot (17 + n)) ((ann (17 + a)) Ψ)) ((ann q) Ψ) = r1 n t (17 + a) q
    · rw [dot_comm, z y (by omega)]; /-> ⊢ 0 = r1 n t (17 + a) q -/ simp [r1, y]
    --> a : ℕ;  hp : 17 + a < 17 + n;  c : ℕ;  hq : 17 + c < 17 + n
    --> ⊢ ((dot (17 + n)) ((ann (17 + a)) Ψ)) ((ann (17 + c)) Ψ) = r1 n t (17 + a) (17 + c)
    · rw [P1 (by omega) (by omega)]; /-> ⊢ p1 n t a c = r1 n t (17 + a) (17 + c) -/ simp [r1]
  --> p : ℕ;  hp : p < 17 + n;  q : ℕ;  hq : q < 17 + n;  r : ℕ;  hr : r < p;  s : ℕ;  hs : s < q
  have z1 {i j a k} (hi : i < 17) (hj : j < 17) (ha : a < n) (hk : k < 17) : dot (17 + n) (ann j (ann i Ψ)) (ann k (ann (17 + a) Ψ)) = 0 := by
    rw [O2 hi hj, AO ha hk, map_neg, map_add, LinearMap.add_apply, P.d21 fun _ => ka _ (kW _ _), dot_comm, P.d10 (ka _ (ka _ kp))]; /-> ⊢ -(0 + 0) = 0 -/ simp
  have z2 {i j a b} (hi : i < 17) (hj : j < 17) (ha : a < n) (hb : b < n) : dot (17 + n) (ann j (ann i Ψ)) (ann (17 + b) (ann (17 + a) Ψ)) = t a b j i := by
    rw [O2 hi hj, A2 ha hb, map_add, LinearMap.add_apply, P.d20 (kW _ _), H.adj j hj, H.adj i hi, W2 hj hi]; /-> ⊢ ((dot (17 + n)) Φ) (t a b j i • Φ) + 0 = t a b j i -/ simp [n0]
  have z3 {c i a b} (hc : c < n) (hi : i < 17) (ha : a < n) (hb : b < n) : dot (17 + n) (ann i (ann (17 + c) Ψ)) (ann (17 + b) (ann (17 + a) Ψ)) = 0 := by
    rw [AO hc hi, A2 ha hb]; /-> ⊢ ((dot (17 + n)) (-V1 n (fun a => cre (17 + a)) fun b => (ann i) (W c b))) (W a b) = 0 -/ simp [P.d10 (kW _ _)]
  have c3 {p r} (h : r < p) (k : p < 17 + n) : (p < 17 ∧ r < 17) ∨ (∃ a < n, p = 17 + a ∧ r < 17) ∨ ∃ a < n, ∃ b < n, p = 17 + a ∧ r = 17 + b := by
    rcases cs p with x | ⟨a, rfl⟩; /-> x : p < 17 -/ · exact .inl ⟨x, by omega⟩
    --> hp : p < 17 + n;  hr : r✝ < p;  a : ℕ;  h : r < 17 + a;  k : 17 + a < 17 + n
    --> ⊢ 17 + a < 17 ∧ r < 17 ∨ (∃ a_1 < n, 17 + a = 17 + a_1 ∧ r < 17) ∨ ∃ a_1 < n, ∃ b < n, 17 + a = 17 + a_1 ∧ r = 17 + b
    rcases cs r with x | ⟨b, rfl⟩; /-> x : r < 17 -/ · exact .inr (.inl ⟨a, by omega, rfl, x⟩)
    --> hr : r < p;  b : ℕ;  h : 17 + b < 17 + a
    --> ⊢ 17 + a < 17 ∧ 17 + b < 17 ∨ (∃ a_1 < n, 17 + a = 17 + a_1 ∧ 17 + b < 17) ∨ ∃ a_1 < n, ∃ b_1 < n, 17 + a = 17 + a_1 ∧ 17 + b = 17 + b_1
    exact .inr (.inr ⟨a, by omega, b, by omega, rfl, rfl⟩)
  rcases c3 hr hp with ⟨x, y⟩ | ⟨a, x, rfl, y⟩ | ⟨a, x, b, y, rfl, rfl⟩ <;> rcases c3 hs hq with ⟨u, v⟩ | ⟨c, u, rfl, v⟩ | ⟨c, u, d, v, rfl, rfl⟩ <;>
    simp only [r2, x, y, u, v, nl, if_true, if_false, Nat.add_sub_cancel_left]
  --> x : p < 17;  y : r < 17;  u : q < 17;  v : s < 17
  --> ⊢ … = (de p q * de r s - de p s * de r q) * nr n t - de r s * h1 n t q p - de p q * h1 n t s r + de p s * h1 n t q r + de r q * h1 n t s p + hh n t s q r p
  · rw [ic y v, ic x u, ac, ac]
    --> ⊢ de r s * (de p q * ((dot (17 + n)) Ψ) Ψ - ((dot (17 + n)) ((cre q) Ψ)) ((cre p) Ψ)) - ((dot (17 + n)) (de s p • Ψ - (ann p) ((cre s) Ψ))) (de r q • Ψ - (ann q) ((cre r) Ψ)) = …
    simp only [map_sub, map_smul, LinearMap.sub_apply, LinearMap.smul_apply, smul_eq_mul]
    --> ⊢ … - (de r q * (de s p * ((dot (17 + n)) Ψ) Ψ - ((dot (17 + n)) ((ann p) ((cre s) Ψ))) Ψ) - (de s p * ((dot (17 + n)) Ψ) ((ann q) ((cre r) Ψ)) - ((dot (17 + n)) ((ann p) ((cre s) Ψ))) ((ann q) ((cre r) Ψ)))) = …
    rw [ic x u, H.adj p x, ← dot_cre hq Ψ, N, H1 u x, H1 v y, H1 u y, H1 v x, H2 v u y x, show de s p = de p s by simp [de, eq_comm]]; /-> ⊢ de r s * (de p q * nr n t - h1 n t q p) - (de r q * (de p s * nr n t - h1 n t s p) - (de p s * h1 n t q r - (de p q * h1 n t s r - hh n t s q r p))) = … -/ ring
  --> x : p < 17;  y : r < 17;  c : ℕ;  u : c < n;  v : s < 17;  hq : 17 + c < 17 + n;  hs : s < 17 + c
  --> ⊢ ((dot (17 + n)) ((ann r) ((ann p) Ψ))) ((ann s) ((ann (17 + c)) Ψ)) = 0
  · exact z1 x y u v
  --> x : p < 17;  y : r < 17;  c : ℕ;  u : c < n;  d : ℕ;  v : d < n;  hq : 17 + c < 17 + n
  --> hs : 17 + d < 17 + c
  --> ⊢ ((dot (17 + n)) ((ann r) ((ann p) Ψ))) ((ann (17 + d)) ((ann (17 + c)) Ψ)) = t c d r p
  · exact z2 x y u v
  --> a : ℕ;  x : a < n;  y : r < 17;  hp : 17 + a < 17 + n;  hr : r < 17 + a;  u : q < 17;  v : s < 17
  --> ⊢ ((dot (17 + n)) ((ann r) ((ann (17 + a)) Ψ))) ((ann s) ((ann q) Ψ)) = 0
  · rw [dot_comm, z1 u v x y]
  --> a : ℕ;  x : a < n;  y : r < 17;  hp : 17 + a < 17 + n;  hr : r < 17 + a;  c : ℕ;  u : c < n
  --> v : s < 17;  hq : 17 + c < 17 + n;  hs : s < 17 + c
  --> ⊢ ((dot (17 + n)) ((ann r) ((ann (17 + a)) Ψ))) ((ann s) ((ann (17 + c)) Ψ)) = de r s * p1 n t a c - ph n t a s c r
  · rw [ic y v, P1 x u, A1 x, A1 u, aU, aU]; simp only [map_neg, LinearMap.neg_apply, neg_neg]
    --> ⊢ de r s * p1 n t a c - ((dot (17 + n)) (V1 n (fun a => cre (17 + a)) fun i => (cre s) (W a i))) (V1 n (fun a => cre (17 + a)) fun i => (cre r) (W c i)) = …
    rw [P.d11 fun _ => kc y (kW _ _), XX v y]
  --> a : ℕ;  x : a < n;  y : r < 17;  hp : 17 + a < 17 + n;  hr : r < 17 + a;  c : ℕ;  u : c < n;  d : ℕ
  --> v : d < n;  hq : 17 + c < 17 + n;  hs : 17 + d < 17 + c
  --> ⊢ ((dot (17 + n)) ((ann r) ((ann (17 + a)) Ψ))) ((ann (17 + d)) ((ann (17 + c)) Ψ)) = 0
  · exact z3 x y u v
  --> a : ℕ;  x : a < n;  b : ℕ;  y : b < n;  hp : 17 + a < 17 + n;  hr : 17 + b < 17 + a;  u : q < 17
  --> v : s < 17  ⊢ ((dot (17 + n)) ((ann (17 + b)) ((ann (17 + a)) Ψ))) ((ann s) ((ann q) Ψ)) = t a b s q
  · rw [dot_comm, z2 u v x y]
  --> a : ℕ;  x : a < n;  b : ℕ;  y : b < n;  hp : 17 + a < 17 + n;  hr : 17 + b < 17 + a;  c : ℕ
  --> u : c < n;  v : s < 17;  hq : 17 + c < 17 + n;  hs : s < 17 + c
  --> ⊢ ((dot (17 + n)) ((ann (17 + b)) ((ann (17 + a)) Ψ))) ((ann s) ((ann (17 + c)) Ψ)) = 0
  · rw [dot_comm, z3 u v x y]
  --> a : ℕ;  x : a < n;  b : ℕ;  y : b < n;  hp : 17 + a < 17 + n;  hr : 17 + b < 17 + a;  c : ℕ
  --> u : c < n;  d : ℕ;  v : d < n;  hq : 17 + c < 17 + n;  hs : 17 + d < 17 + c
  --> ⊢ ((dot (17 + n)) ((ann (17 + b)) ((ann (17 + a)) Ψ))) ((ann (17 + d)) ((ann (17 + c)) Ψ)) = pp t a b c d
  · rw [A2 x y, A2 u v, WW]

theorem ordered (m) (g G : ℕ → ℕ → ℕ → ℕ → ℝ) (a : ∀ p r q s, G p r q s = -G r p q s) (b : ∀ p r q s, G p r q s = -G p r s q)
    (c : ∀ p q r s, g p q r s = g r s p q) : (S4 (range m) fun p q r s => g p q r s * G p r q s) / 2 =
    ∑ p ∈ range m, ∑ r ∈ range p, ∑ q ∈ range m, ∑ s ∈ range q, (g p q r s - g p s r q) * G p r q s := by
  have e : (S4 (range m) fun p r q s => (g p q r s - g p s r q) * G p r q s) = 2 * S4 (range m) fun p q r s => g p q r s * G p r q s := by
    simp only [sub_mul, S4_sub]; rw [s34 _ fun p r q s => g p s r q * _, ← S4_sub, s23, ← S4_mul]
    --> ⊢ (S4 (range m) fun p q r s => g p q r s * G p r q s - g p q r s * G p r s q) = S4 (range m) fun p q r s => 2 * (g p q r s * G p r q s)
    exact S4_congr fun p _ q _ r _ s _ => by rw [b p r s q]; /-> p : ℕ;  x✝³ : p ∈ range m;  q : ℕ;  x✝² : q ∈ range m;  r : ℕ;  x✝¹ : r ∈ range m;  s : ℕ;  x✝ : s ∈ range m  ⊢ g p q r s * G p r q s - g p q r s * -G p r q s = 2 * (g p q r s * G p r q s) -/ ring
  have k (p r) := sum_half m (fun q s => (g p q r s - g p s r q) * G p r q s) (fun q s => by rw [b]; ring) (by simp)
  --> k : ∀ (p r : ℕ), ∑ i ∈ range m, ∑ j ∈ range m, (g p i r j - g p j r i) * G p r i j = 2 * ∑ i ∈ range m, ∑ j ∈ range i, (g p i r j - g p j r i) * G p r i j
  rw [S4, sum_half _ _ (fun p r => by congr! 2 with q _ s _; rw [a, c p q, c p s]; ring) fun p => by
    --> e : ∑ p ∈ range m, ∑ q ∈ range m, ∑ r ∈ range m, ∑ s ∈ range m, (g p r q s - g p s q r) * G p q r s = …
    --> p : ℕ  ⊢ ∑ r ∈ range m, ∑ s ∈ range m, (g p r p s - g p s p r) * G p p r s = 0
    exact sum_eq_zero fun q _ => sum_eq_zero fun s _ => by rw [c]; ring] at e
  --> e : 2 * ∑ i ∈ range m, ∑ j ∈ range i, ∑ r ∈ range m, ∑ s ∈ range m, (g i r j s - g i s j r) * G i j r s = …
  simp only [k, ← mul_sum] at e; /-> e : 2 * (2 * ∑ i ∈ range m, ∑ i_1 ∈ range i, ∑ i_2 ∈ range m, ∑ j ∈ range i_2, (g i i_2 i_1 j - g i j i_1 i_2) * G i i_1 i_2 j) = … -/ linarith
end Y.CID
end
end

-- Module Upper
def Upper.Facts : Prop :=
  (∀ «i» : ℕ, «i» < Numerics.«uM» → ((0 : ℝ) < (Numerics.«uW» «i» «i»))) ∧
  (((0 : ℝ) < (Numerics.«uep»)) ∧ ((((17 : ℕ) + Numerics.«unv») = ((2 : ℕ) * Numerics.«uM»)) ∧ (∀ «i» : ℕ, «i» < ((Numerics.«meshn» (2 : ℕ)) + (1 : ℕ)) → (∀ «z» : ℕ, «z» < (2 : ℕ) → (((0 : ℝ) ≤ ((Numerics.«ypos» (Numerics.«mesh» (2 : ℕ) «i») (Numerics.«mesh» (2 : ℕ) («i» + (1 : ℕ))) «z») + (Numerics.«klow» (6 : ℕ) (-Numerics.«uka») (Numerics.«mesh» (2 : ℕ) «i») (Numerics.«mesh» (2 : ℕ) («i» + (1 : ℕ))) «z»))) ∧ ((0 : ℝ) ≤ ((Numerics.«yneg» (Numerics.«uep») (Numerics.«mesh» (2 : ℕ) «i») (Numerics.«mesh» (2 : ℕ) («i» + (1 : ℕ))) «z») + (Numerics.«klow» (7 : ℕ) Numerics.«uka» (Numerics.«mesh» (2 : ℕ) «i») (Numerics.«mesh» (2 : ℕ) («i» + (1 : ℕ))) «z»)))))))) ∧
  True
section
noncomputable section
namespace Y
open Finset QM Numerics

def uao : ℕ → Orb := sp uoc uoi uov prim
def umo : ℕ → Orb := sp umc umi umv uao
def uφ : ℕ → Orb := sp (fun _ => uM) (fun _ t => t) uU umo
theorem uon (h : ∀ i < uM, 0 < uW i i) : ON uM uφ :=
  gsON umo uS4 uC uW uU (fun p q => by
    --> ⊢ uS4 p q = (ov (umo p)) (umo q)
    simp only [umo, spl]; simp only [spr]; simp only [uao, spl]; simp only [spr, ← OVc_eq]; rfl) (fun i j => by rw [uW]) (fun i p => by rw [uU]) h

theorem uFl_eq (a b c d n) : uFl a b c d n = FS 7 a b c d n := by
  unfold uFl; dsimp only; split_ifs with h
  --> h : uoff ≤ a ∧ uoff ≤ b ∧ uoff ≤ c ∧ uoff ≤ d ∧ n < uLm (max (tri (a - uoff) (b - uoff)) (tri (c - uoff) (d - uoff))) (min (tri (a - uoff) (b - uoff)) (tri (c - uoff) (d - uoff)))
  --> ⊢ uFt (max (tri (a - uoff) (b - uoff)) (tri (c - uoff) (d - uoff))) (min (tri (a - uoff) (b - uoff)) (tri (c - uoff) (d - uoff))) n = FS 7 a b c d n
  · rw [uFt, if_pos ⟨min_le_max, h.2.2.2.2⟩, FS_tri]; /-> ⊢ FS 7 (uoff + (a - uoff)) (uoff + (b - uoff)) (uoff + (c - uoff)) (uoff + (d - uoff)) n = FS 7 a b c d n -/ simp only [Nat.add_sub_cancel', h]
  --> h : ¬(uoff ≤ a ∧ uoff ≤ b ∧ uoff ≤ c ∧ uoff ≤ d ∧ n < uLm (max (tri (a - uoff) (b - uoff)) (tri (c - uoff) (d - uoff))) (min (tri (a - uoff) (b - uoff)) (tri (c - uoff) (d - uoff))))
  --> ⊢ FS 7 a b c d n = FS 7 a b c d n
  rfl
theorem uerj_eq (a b c e) : uerj a b c e = ER 7 (prim a) (prim b) (prim c) (prim e) := by
  simp only [eri_eq, ← uFl_eq]; /-> ⊢ uerj a b c e = ∑ x ∈ range (deg a b c e 0 + 1), cpo a b c e 0 x * ∑ x_1 ∈ range (deg a b c e 1 + 1), cpo a b c e 1 x_1 * ∑ x_2 ∈ range (deg a b c e 2 + 1), cpo a b c e 2 x_2 * uFl (a / 512) (b / 512) (c / 512) (e / 512) (x + x_1 + x_2) -/ rfl
theorem ueri_eq (a b c e) : ueri a b c e = ER 7 (prim a) (prim b) (prim c) (prim e) := by
  unfold ueri; split_ifs with h
  --> h : (cl a 2 + cl b 2 + cl c 2 + cl e 2) % 2 = 1 ∧ mok a a = 1 ∧ mok b b = 1 ∧ mok c c = 1 ∧ mok e e = 1
  --> ⊢ 0 = ER 7 (prim a) (prim b) (prim c) (prim e)
  · have := ER_mir 7 (mok_mir h.2.1) (mok_mir h.2.2.1) (mok_mir h.2.2.2.1) (mok_mir h.2.2.2.2)
    --> this : ER 7 (prim a) (prim b) (prim c) (prim e) = sgn (cl a 2 + cl b 2 + cl c 2 + cl e 2) (ER 7 (prim a) (prim b) (prim c) (prim e))
    rw [sgn, if_neg (by omega)] at this; /-> this : ER 7 (prim a) (prim b) (prim c) (prim e) = -ER 7 (prim a) (prim b) (prim c) (prim e) -/ linarith
  --> h : ¬((cl a 2 + cl b 2 + cl c 2 + cl e 2) % 2 = 1 ∧ mok a a = 1 ∧ mok b b = 1 ∧ mok c c = 1 ∧ mok e e = 1)
  --> ⊢ uerj a b c e = ER 7 (prim a) (prim b) (prim c) (prim e)
  · exact uerj_eq ..
theorem upk : Packed 7 uφ uq4 := by
  have e1 (a b c l) : ue1 a b c l = ER 7 (prim a) (prim b) (uao l) (prim c) := by rw [ER_34, uao, ER_sp]; /-> ⊢ ue1 a b c l = ∑ t ∈ range (uoc l), uov l t * ER 7 (prim a) (prim b) (prim c) (prim (uoi l t)) -/ simp only [ue1, ueri_eq]
  have e2 (a b k l) : ue2 a b k l = ER 7 (uao l) (uao k) (prim a) (prim b) := by rw [ER_sw]; simp only [ue2, e1]; /-> ⊢ ∑ x ∈ range (uoc k), uov k x * ER 7 (prim a) (prim b) (uao l) (prim (uoi k x)) = ER 7 (prim a) (prim b) (uao l) (uao k) -/ exact (ER_sp ..).symm
  have e3 (a j k l) : ue3 a j k l = ER 7 (uao l) (uao k) (uao j) (prim a) := by rw [ER_34]; simp only [ue3, e2]; /-> ⊢ ∑ x ∈ range (uoc j), uov j x * ER 7 (uao l) (uao k) (prim a) (prim (uoi j x)) = ER 7 (uao l) (uao k) (prim a) (uao j) -/ exact (ER_sp ..).symm
  have e4 (u v) (h : v ≤ u) : ue4 u v = ER 7 (uao (thi v)) (uao (tlo v)) (uao (thi u)) (uao (tlo u)) := by
    rw [ER_34, ER_12]; simp only [ue4, e3, h, if_true]; /-> ⊢ ∑ x ∈ range (uoc (thi u)), uov (thi u) x * ER 7 (uao (tlo v)) (uao (thi v)) (uao (tlo u)) (prim (uoi (thi u) x)) = ER 7 (uao (tlo v)) (uao (thi v)) (uao (tlo u)) (uao (thi u)) -/ exact (ER_sp ..).symm
  have e7 : Packed 7 uao ue7 := fun u v => by
    --> u v : ℕ  ⊢ ue7 u v = ER 7 (uao (thi u)) (uao (tlo u)) (uao (thi v)) (uao (tlo v))
    rw [ue7, ue6, cache]
    --> ⊢ ue4 (max u v) (min u v) = ER 7 (uao (thi u)) (uao (tlo u)) (uao (thi v)) (uao (tlo v))
    rcases le_total u v with h | h
    --> h : u ≤ v
    · rw [max_eq_right h, min_eq_left h, e4 _ _ h]
    --> h : v ≤ u
    · rw [max_eq_left h, min_eq_right h, e4 _ _ h, ER_sw]
  have e5 : Packed 7 uao ue8 := fun u v => by
    --> u v : ℕ  ⊢ ue8 u v = ER 7 (uao (thi u)) (uao (tlo u)) (uao (thi v)) (uao (tlo v))
    rw [ue8, ue5]; split_ifs with h
    --> h : uzk u v = 1 ∧ uzb (thi u) = 0 ∧ uzb (tlo u) = 0 ∧ uzb (thi v) = 0 ∧ uzb (tlo v) = 0
    --> ⊢ sgn (uzp (thi u) + uzp (tlo u) + uzp (thi v) + uzp (tlo v)) (ue7 (uzu u) (uzu v)) = …
    · rw [uzu, uzu, e7.get]; /-> ⊢ sgn … (ER 7 (uao (uzm (thi u))) (uao (uzm (tlo u))) (uao (uzm (thi v))) (uao (uzm (tlo v)))) = … -/ exact (ER_mir 7 (sp_mir h.2.1) (sp_mir h.2.2.1) (sp_mir h.2.2.2.1) (sp_mir h.2.2.2.2)).symm
    --> h : ¬(uzk u v = 1 ∧ uzb (thi u) = 0 ∧ uzb (tlo u) = 0 ∧ uzb (thi v) = 0 ∧ uzb (tlo v) = 0)
    --> ⊢ ue7 u v = ER 7 (uao (thi u)) (uao (tlo u)) (uao (thi v)) (uao (tlo v))
    · exact e7 u v
  have p2 (z u) : up2 z u = ER 7 (umo (thi z)) (umo (tlo z)) (uao (thi u)) (uao (tlo u)) := half 7 (n := umc) (x := umi) (v := umv) uao _ _ e5 u z
  have p4 : Packed 7 umo up4 := fun z u => half 7 (n := umc) (x := umi) (v := umv) uao _ _ p2 u z
  have q2 (z u) : uq2 z u = ER 7 (uφ (thi z)) (uφ (tlo z)) (umo (thi u)) (umo (tlo u)) := half 7 (n := ugc) (x := ugi) (v := ugv) umo _ _ p4 u z
  exact fun z u => half 7 (n := ugc) (x := ugi) (v := ugv) umo _ _ q2 u z

def vU : Space → ℝ := GV (4 * kn 6) (fun e => -(chg (e / kn 6) * kco 6 (e % kn 6))) (fun e => kex 6 (e % kn 6)) fun e => cen (e / kn 6)
theorem tvU : Tempered vU := tGV (fun _ => kex_nn ..) ..
theorem vU_eq (y) : vU y = -∑ b ∈ range 4, chg b * Kn 6 ‖y - pt (cen b)‖ := by
  simp only [Kn, gs, mul_sum, ← sum_neg_distrib]; rw [← sum_range_div_mod, vU, GV]; /-> ⊢ ∑ e ∈ range (4 * kn 6), -(chg (e / kn 6) * kco 6 (e % kn 6)) * Real.exp (-kex 6 (e % kn 6) * ‖y - pt (cen (e / kn 6))‖ ^ 2) = ∑ p ∈ range (4 * kn 6), -(chg (p / kn 6) * (kco 6 (p % kn 6) * Real.exp (-kex 6 (p % kn 6) * ‖y - pt (cen (p / kn 6))‖ ^ 2))) -/ exact sum_congr rfl fun _ _ => by ring
theorem uh_eq (i j) : uh i j = form₁ vU (fn (uφ i)) (fn (uφ j)) := by
  have k (x y) : F1 tvU (prim x) (prim y) = uh0 x y := by
    rw [F1_comm, hp_eq, ov_comm, prim, ← H1_eq tvU fun _ _ _ _ _ _ => pot_eq (fun _ => kex_nn ..) ..]; /-> ⊢ H1f (fun x_1 x_2 x_3 x_4 x_5 x_6 => HS (x / 512) x_1 x_2 x_3 (y / 512) x_4 x_5 x_6 (RR (4 * kn 6) (fun e => -(chg (e / kn 6) * kco 6 (e % kn 6))) (fun x => kex 6 (x % kn 6)) (fun e => cen (e / kn 6)) (x / 512) (y / 512))) (x / 512) (y / 512) (cl x 0) (cl x 1) (cl x 2) (cl y 0) (cl y 1) (cl y 2) = uh0 x y -/ rfl
  rw [← F1_eq tvU]
  --> ⊢ uh i j = ((F1 tvU) (uφ i)) (uφ j)
  simp only [uφ, spl]; simp only [spr]; simp only [umo, spl]; simp only [spr]; simp only [uao, spl]; simp only [spr, k]; /-> ⊢ uh i j = ∑ x ∈ range uM, uU i x * ∑ x_1 ∈ range uM, uU j x_1 * ∑ x_2 ∈ range (umc x), umv x x_2 * ∑ x_3 ∈ range (umc x_1), umv x_1 x_3 * ∑ x_4 ∈ range (uoc (umi x x_2)), uov (umi x x_2) x_4 * ∑ x_5 ∈ range (uoc (umi x_1 x_3)), uov (umi x_1 x_3) x_5 * uh0 (uoi (umi x x_2) x_4) (uoi (umi x_1 x_3) x_5) -/ rfl
def SU : Particles 17 := ⟨fun _ => 1, fun x => 0 + ∑ i, vU (x i) + ∑ i, ∑ j ∈ Iio i, Kn 7 ‖x i - x j‖, Pauli 9⟩
theorem tbU : TwoBody SU.potential 0 vU fun y z => Kn 7 ‖y - z‖ :=
  ⟨fun _ => rfl, fun y z => by rw [norm_sub_rev], tvU.weight, fun _ _ _ => (slow_Kn 7 (by fun_prop)).weight⟩
theorem cmpU (F : Upper.Facts) : AtLeast SU ((quantity - Enn) / uka) := by
  obtain ⟨-, ⟨he, -, pw⟩, -⟩ := F
  --> he : 0 < uep
  --> pw : ∀ i < meshn 2 + 1, ∀ z < 2, 0 ≤ ypos (mesh 2 i) (mesh 2 (i + 1)) z + klow 6 (-uka) (mesh 2 i) (mesh 2 (i + 1)) z ∧ 0 ≤ yneg uep (mesh 2 i) (mesh 2 (i + 1)) z + klow 7 uka (mesh 2 i) (mesh 2 (i + 1)) z
  intro ψ hψ hP
  --> ψ : (Fin 17 → Space) → ℝ;  hψ : Test ψ;  hP : SU.Allowed ψ
  --> ⊢ (quantity - Enn) / uka * ∫ (x : Fin 17 → Space), ψ x ^ 2 ≤ SU.energy ψ
  have a : quantity * _ ≤ _ := reg.atLeast ψ hψ hP
  --> a : quantity * ∫ (x : Fin 17 → Space), ψ x ^ 2 ≤ Sy.energy ψ
  have t := hψ.trial
  --> t : Trial ψ
  have k {r} (h : 0 < r) : uka * Kn 6 r ≤ yuk r ∧ yuk r ≤ uka * Kn 7 r + uep * (1 / r ^ 2) := by
    obtain ⟨i, hi, c⟩ := cover 2 h
    --> i : ℕ;  hi : i < meshn 2 + 1;  c : Cell (mesh 2 i) (mesh 2 (i + 1)) r
    constructor
    --> ⊢ uka * Kn 6 r ≤ yuk r
    · linarith [(c.yp.add (c.k 6 (-uka))).nn c fun z h => (pw i hi z h).1]
    --> ⊢ yuk r ≤ uka * Kn 7 r + uep * (1 / r ^ 2)
    · linarith [((c.yn he).add (c.k 7 uka)).nn c fun z h => (pw i hi z h).2]
  have b := (Mean.of t reg.weight).le (((Mean.of t (Tempered.const Enn).weight).add ((Mean.of t tbU.weight).mul uka)).add
      ((Mean.sum univ fun i : Fin 17 => .sum (Iio i) fun j => .of (V := fun x => 1 / ‖x i - x j‖ ^ 2) t (by fun_prop)).mul uep)) (by
    --> ⊢ ∀ᵐ (x : Config 17), Sy.potential x ≤ Enn + uka * SU.potential x + uep * ∑ i, ∑ i_1 < i, 1 / ‖x i - x i_1‖ ^ 2
    filter_upwards [ae_distinct, ae_all_iff.2 fun i => ae_particle (N := 17) (ae_all_iff.2 fun b : ℕ => volume.ae_ne (pt (cen b))) i] with x h1 h2
    --> x : Config 17;  h1 : ∀ (i j : Fin 17), i ≠ j → x i ≠ x j
    --> h2 : ∀ (i : Fin 17) (i_1 : ℕ), x i ≠ pt (cen i_1)
    have p := sum_le_sum fun i (_ : i ∈ univ) => sum_le_sum fun j (h : j ∈ Iio i) => (k (norm_pos_iff.2 (sub_ne_zero.2 (h1 i j (mem_Iio.1 h).ne')))).2
    --> p : ∑ i, ∑ i_1 < i, yuk ‖x i - x i_1‖ ≤ ∑ i, ∑ i_1 < i, (uka * Kn 7 ‖x i - x i_1‖ + uep * (1 / ‖x i - x i_1‖ ^ 2))
    have q := sum_le_sum fun i (_ : i ∈ univ) => sum_le_sum fun b (h : b ∈ range 4) =>
      mul_le_mul_of_nonneg_left (k (norm_pos_iff.2 (sub_ne_zero.2 (h2 i b)))).1 (chg_nn b)
    --> q : ∑ i, ∑ i_1 ∈ range 4, chg i_1 * (uka * Kn 6 ‖x i - pt (cen i_1)‖) ≤ ∑ i, ∑ i_1 ∈ range 4, chg i_1 * yuk ‖x i - pt (cen i_1)‖
    simp only [sum_add_distrib, mul_left_comm _ uka, ← mul_sum] at p q
    --> p : ∑ i, ∑ i_1 < i, yuk ‖x i - x i_1‖ ≤ uka * ∑ i, ∑ i_1 < i, Kn 7 ‖x i - x i_1‖ + uep * ∑ i, ∑ i_1 < i, 1 / ‖x i - x i_1‖ ^ 2
    --> q : uka * ∑ i, ∑ i_1 ∈ range 4, chg i_1 * Kn 6 ‖x i - pt (cen i_1)‖ ≤ …
    simp only [pot_Sy, SU, vU_eq, vN, sum_sub_distrib, sum_neg_distrib]; /-> ⊢ Enn + (∑ x_1, ∑ j < x_1, yuk ‖x x_1 - x j‖ - ∑ x_1, ∑ b ∈ range 4, chg b * yuk ‖x x_1 - pt (cen b)‖) ≤ Enn + uka * (0 + -∑ x_1, ∑ b ∈ range 4, chg b * Kn 6 ‖x x_1 - pt (cen b)‖ + ∑ i, ∑ j < i, Kn 7 ‖x i - x j‖) + … -/ linarith)
  --> b : ∫ (x : Config 17), Sy.potential x * ψ x ^ 2 ≤ ((∫ (x : Config 17), Enn * ψ x ^ 2) + uka * ∫ (x : Config 17), SU.potential x * ψ x ^ 2) + uep * ∑ i, ∑ i_1 < i, ∫ (x : Config 17), 1 / ‖x i - x i_1‖ ^ 2 * ψ x ^ 2
  have h : ∑ i : Fin 17, ∑ j ∈ Iio i, ∫ x, 1 / ‖x i - x j‖ ^ 2 * ψ x ^ 2 ≤ 64 * ∑ i, ∫ x, gradSqOf i ψ x := by
    rw [mul_sum]; refine sum_le_sum fun i _ => (sum_le_card_nsmul _ _ _ fun j h => hardy_pair hψ (mem_Iio.1 h).ne').trans ?_
    --> i : Fin 17;  x✝ : i ∈ univ
    --> ⊢ #(Iio i) • (4 * ∫ (x : Config 17), gradSqOf i ψ x) ≤ 64 * ∫ (x : Config 17), gradSqOf i ψ x
    rw [Fin.card_Iio, nsmul_eq_mul]
    --> ⊢ ↑↑i * (4 * ∫ (x : Config 17), gradSqOf i ψ x) ≤ 64 * ∫ (x : Config 17), gradSqOf i ψ x
    have : ((i : ℕ) : ℝ) ≤ 16 := by exact_mod_cast i.is_le
    nlinarith [Energy.gradient_nonneg i ψ]
  rw [energy_eq reg.weight t] at a
  --> a : … ≤ ∑ i, (∫ (x : Config 17), gradSqOf i ψ x) / (2 * Sy.mass i) + ∫ (x : Fin 17 → Space), Sy.potential x * ψ x ^ 2
  rw [energy_eq tbU.weight t, div_mul_eq_mul_div, div_le_iff₀ (by unfold uka; /-> ⊢ 0 < 1 + 128 * uep -/ positivity)]
  --> ⊢ (quantity - Enn) * ∫ (x : Fin 17 → Space), ψ x ^ 2 ≤ (∑ i, (∫ (x : Config 17), gradSqOf i ψ x) / (2 * SU.mass i) + ∫ (x : Fin 17 → Space), SU.potential x * ψ x ^ 2) * uka
  simp only [show ∀ i, Sy.mass i = 1 from fun _ => rfl, show ∀ i, SU.mass i = 1 from fun _ => rfl, ← sum_div, integral_const_mul] at a b ⊢
  --> a : … ≤ (∑ i, ∫ (x : Config 17), gradSqOf i ψ x) / (2 * 1) + …
  --> b : … ≤ ((Enn * ∫ (a : Config 17), ψ a ^ 2) + …) + …
  --> ⊢ … ≤ ((∑ i, ∫ (x : Config 17), gradSqOf i ψ x) / (2 * 1) + …) * uka
  unfold uka at b ⊢; /-> b : … ≤ ((Enn * ∫ (a : Config 17), ψ a ^ 2) + (1 + 128 * uep) * …) + …  ⊢ … ≤ … * (1 + 128 * uep) -/ linarith [mul_le_mul_of_nonneg_left h he.le]
theorem uall_eq : uall 0 = uval 0 := rfl
theorem upper (F : Upper.Facts) : quantity ≤ Eup + Enn := by
  obtain ⟨Ψ, mem, N, R1, R2⟩ := CID.state unv ut (fun a b i j => by simp only [ut, add_comm ((17 + b) % 2)]; /-> a b i j : ℕ  ⊢ (if (17 + a) % 2 + (17 + b) % 2 = i % 2 + j % 2 then utr a b i j - utr b a i j - utr a b j i + utr b a j i else 0) = -if (17 + a) % 2 + (17 + b) % 2 = i % 2 + j % 2 then utr b a i j - utr a b i j - utr b a j i + utr a b j i else 0 -/ split_ifs <;> ring)
    (fun a b i j => by simp only [ut, add_comm (j % 2)]; split_ifs <;> ring) fun _ _ _ _ h => if_neg h
  --> Ψ : CI.Vec;  mem : Ψ ∈ CI.sector (17 + unv) (fun x => x % 2) 9 8
  --> N : ((CI.dot (17 + unv)) Ψ) Ψ = CID.nr unv ut
  --> R1 : ∀ p < 17 + unv, ∀ q < 17 + unv, ((CI.dot (17 + unv)) ((CI.ann p) Ψ)) ((CI.ann q) Ψ) = CID.r1 unv ut p q
  --> R2 : ∀ p < 17 + unv, ∀ q < 17 + unv, ∀ r < p, ∀ s < q, ((CI.dot (17 + unv)) ((CI.ann r) ((CI.ann p) Ψ))) ((CI.ann s) ((CI.ann q) Ψ)) = CID.r2 unv ut p r q s
  have so : CI.SpinOrbitals (17 + unv) (· % 2) fun p => fn (uφ (p / 2)) := by
    rw [F.2.1.2.1]; /-> ⊢ CI.SpinOrbitals (2 * uM) (fun x => x % 2) fun p => fn (uφ (p / 2)) -/ exact CI.SpinOrbitals.interleave (φ := fun _ p => fn (uφ p)) fun _ _ => ⟨fun _ _ => tr _, fun i a j b => by rw [← ov_eq, uon F.1 i a j b]⟩
  have h := (cmpU F).admits tbU.weight ((smoothable_pauli 9).admits (CI.trial_wave (N := 17) (up := 9) (v := Ψ) so) CI.pauli_wave)
  --> h : (quantity - Enn) / uka * ∫ (x : Config 17), CI.wave 17 9 (17 + unv) (fun x => x % 2) (fun p => fn (uφ (p / 2))) Ψ x ^ 2 ≤ SU.energy (CI.wave 17 9 (17 + unv) (fun x => x % 2) (fun p => fn (uφ (p / 2))) Ψ)
  simp only [sq] at h
  --> h : (quantity - Enn) / uka * ∫ (x : Config 17), … * CI.wave 17 9 (17 + unv) (fun x => x % 2) (fun p => fn (uφ (p / 2))) Ψ x ≤ …
  rw [← form_self, CI.element_wave (elements_form (fun _ => rfl) tbU) so (show 9 + 8 = 17 from rfl) mem mem, CI.overlap_wave so (show 9 + 8 = 17 from rfl) mem mem, N] at h
  --> h : (quantity - Enn) / uka * CID.nr unv ut ≤ CI.element (17 + unv) (fun x => x % 2) 0 (fun p q => form₁ vU (fn (uφ (p / 2))) (fn (uφ (q / 2)))) (fun p q r s => ∫ (y : Space) (z : Space), (fn (uφ (p / 2)) * fn (uφ (q / 2))) y * (fn (uφ (r / 2)) * fn (uφ (s / 2))) z * Kn 7 ‖y - z‖) Ψ Ψ
  have pos : 0 < CID.nr unv ut := by unfold CID.nr CID.pp; simp only [← sq]; /-> ⊢ 0 < 1 + 1 / 2 * ∑ x ∈ range unv, ∑ x_1 ∈ range unv, ∑ x_2 ∈ range 17, ∑ x_3 ∈ range x_2, ut x x_1 x_2 x_3 ^ 2 -/ positivity
  have g (p q r s) : (if p % 2 = q % 2 ∧ r % 2 = s % 2 then ER 7 (uφ (p / 2)) (uφ (q / 2)) (uφ (r / 2)) (uφ (s / 2)) else 0) = ug p q r s := by rw [ug, upk.get]
  simp only [CI.element, Pi.mul_apply, ← ER_eq, g, ← uh_eq, zero_mul, zero_add] at h
  --> h : … ≤ ∑ x ∈ range (17 + unv), ∑ x_1 ∈ range (17 + unv), (if x % 2 = x_1 % 2 then uh (x / 2) (x_1 / 2) else 0) * ((CI.dot (17 + unv)) ((CI.ann x) Ψ)) ((CI.ann x_1) Ψ) + (∑ x ∈ range (17 + unv), ∑ x_1 ∈ range (17 + unv), ∑ x_2 ∈ range (17 + unv), ∑ x_3 ∈ range (17 + unv), ug x x_1 x_2 x_3 * ((CI.dot (17 + unv)) ((CI.ann x_2) ((CI.ann x) Ψ))) ((CI.ann x_3) ((CI.ann x_1) Ψ))) / 2
  rw [← S4, CID.ordered _ ug (fun p r q s => CI.dot (17 + unv) (CI.ann r (CI.ann p Ψ)) (CI.ann s (CI.ann q Ψ)))
    (fun p r q s => by rw [CI.ann_ann r p]; simp) (fun p r q s => by rw [CI.ann_ann s q]; /-> h : … ≤ … + (S4 (range (17 + unv)) fun x x_1 x_2 x_3 => …) / 2;  p r q s : ℕ  ⊢ ((CI.dot (17 + unv)) ((CI.ann r) ((CI.ann p) Ψ))) (-(CI.ann q) ((CI.ann s) Ψ)) = -((CI.dot (17 + unv)) ((CI.ann r) ((CI.ann p) Ψ))) ((CI.ann q) ((CI.ann s) Ψ)) -/ simp)
    (fun p q r s => by rw [← g, ← g, ER_sw]; simp only [and_comm]), ← le_div_iff₀ pos] at h
  --> h : (quantity - Enn) / uka ≤ (… + ∑ p ∈ range (17 + unv), ∑ r ∈ range p, ∑ q ∈ range (17 + unv), ∑ s ∈ range q, (ug p q r s - ug p s r q) * ((CI.dot (17 + unv)) ((CI.ann r) ((CI.ann p) Ψ))) ((CI.ann s) ((CI.ann q) Ψ))) / CID.nr unv ut
  rw [Eup, uall_eq, ← sub_le_iff_le_add, ← div_le_iff₀' (by have := F.2.1.1; unfold uka; /-> this : 0 < uep  ⊢ 0 < 1 + 128 * uep -/ positivity)]
  --> ⊢ (quantity - Enn) / uka ≤ uval 0
  refine h.trans_eq (congrArg₂ (· / ·) (congrArg₂ (· + ·) ?_ ?_) rfl)
  --> ⊢ ∑ x ∈ range (17 + unv), ∑ x_1 ∈ range (17 + unv), (if x % 2 = x_1 % 2 then uh (x / 2) (x_1 / 2) else 0) * ((CI.dot (17 + unv)) ((CI.ann x) Ψ)) ((CI.ann x_1) Ψ) = ∑ p ∈ range (17 + unv), ∑ q ∈ range (17 + unv), (if p % 2 = q % 2 then uh (p / 2) (q / 2) else 0) * ur1 p q
  · exact sum_congr rfl fun p a => sum_congr rfl fun q b => by rw [R1 p (mem_range.1 a) q (mem_range.1 b)]; /-> p : ℕ;  a : p ∈ range (17 + unv);  q : ℕ;  b : q ∈ range (17 + unv)  ⊢ … * CID.r1 unv ut p q = (if p % 2 = q % 2 then uh (p / 2) (q / 2) else 0) * ur1 p q -/ rfl
  --> ⊢ ∑ p ∈ range (17 + unv), ∑ r ∈ range p, ∑ q ∈ range (17 + unv), ∑ s ∈ range q, (ug p q r s - ug p s r q) * ((CI.dot (17 + unv)) ((CI.ann r) ((CI.ann p) Ψ))) ((CI.ann s) ((CI.ann q) Ψ)) = ∑ p ∈ range (17 + unv), ∑ r ∈ range p, urow p r
  refine sum_congr rfl fun p a => sum_congr rfl fun r b => ?_
  --> p : ℕ;  a : p ∈ range (17 + unv);  r : ℕ;  b : r ∈ range p  ⊢ … = urow p r
  rw [urow, if_pos (mem_range.1 b)]; refine sum_congr rfl fun q c => sum_congr rfl fun s d => ?_
  --> q : ℕ;  c : q ∈ range (17 + unv);  s : ℕ;  d : s ∈ range q
  --> ⊢ … = if p % 2 + r % 2 = q % 2 + s % 2 then (ug p q r s - ug p s r q) * ur2 p r q s else 0
  rw [mem_range] at a b c d
  --> a : p < 17 + unv;  b : r < p;  c : q < 17 + unv;  d : s < q
  rw [R2 p a q c r b s d]; split_ifs with e
  --> e : p % 2 + r % 2 = q % 2 + s % 2
  --> ⊢ (ug p q r s - ug p s r q) * CID.r2 unv ut p r q s = (ug p q r s - ug p s r q) * ur2 p r q s
  · rfl
  --> e : ¬p % 2 + r % 2 = q % 2 + s % 2  ⊢ (ug p q r s - ug p s r q) * CID.r2 unv ut p r q s = 0
  · rw [ug, ug, if_neg (by omega), if_neg (by omega)]; /-> ⊢ (0 - 0) * CID.r2 unv ut p r q s = 0 -/ simp
end Y
end
end

-- Module Main
def Main.Facts : Prop :=
  (((-(80.395 : ℝ)) ≤ ((Numerics.«Elow» + Numerics.«Enn»))) ∧ (((Numerics.«Eup» + Numerics.«Enn»)) < (-(78.124 : ℝ)))) ∧
  True
theorem Facts.Point (h : _root_.Facts) : Point.Facts :=
  ⟨h.1, h.2.1, trivial⟩
theorem Facts.One (h : _root_.Facts) : One.Facts := …  -- left out, as it's much like another proof
theorem Facts.Two (h : _root_.Facts) : Two.Facts := …  -- left out, as it's much like another proof
theorem Facts.Grp (h : _root_.Facts) : Grp.Facts := …  -- left out, as it's much like another proof
theorem Facts.Lower (h : _root_.Facts) : Lower.Facts := …  -- left out, as it's much like another proof
theorem Facts.Upper (h : _root_.Facts) : Upper.Facts :=
  ⟨h.2.2.2.2.2.2.2.2.2.2.2.2.2.2.2.2.2.2.2.2.2.2.2.2.2.2.2.2.2.2.2.2.1, h.2.2.2.2.2.2.2.2.2.2.2.2.2.2.2.2.2.2.2.2.2.2.2.2.2.2.2.2.2.2.2.2.2.1, trivial⟩
theorem Facts.Main (h : _root_.Facts) : Main.Facts :=
  ⟨h.2.2.2.2.2.2.2.2.2.2.2.2.2.2.2.2.2.2.2.2.2.2.2.2.2.2.2.2.2.2.2.2.2.2.1, trivial⟩
section
theorem main : Facts → Claim (-80.395) ∧ ¬Claim (-78.124) := fun h =>
  ⟨h.Main.1.1.trans (Y.lower h.Point h.One h.Two h.Grp h.Lower), not_le.2 ((Y.upper h.Upper).trans_lt h.Main.1.2)⟩
end
```
